# The two-dimensional Wigner crystal: bounds proved in Lean

## Problem

I want rigorous lower and upper bounds on the ground-state energy of the two-dimensional electron gas at a density low enough that it forms a Wigner crystal, in hartree per electron. There is one electron for each 60° rhombus of side 76.18 bohr, so the Wigner–Seitz radius is 40 bohr. You may not assume that the electrons form a lattice. The electrons are nonrelativistic, have spin 1/2 and repel as 1/r, and a rigid, uniform positive background makes the system neutral. The energy includes the background's own. The n² electrons move in a plane, and the background covers n × n cells of it, in the limit of large n.

## Result

The exact value is between -0.0255759 and -0.0205969. The bounds differ by 19% of the size of the lower one.

## The claim in Lean 4

```lean
import Mathlib

open MeasureTheory

abbrev Space := EuclideanSpace ℝ (Fin 2)

/-- `ψ` is a normalised state of `N` electrons, of which the first `up` have spin up. -/
def IsState (N up : ℕ) (ψ : (Fin N → Space) → ℝ) : Prop :=
  ContDiff ℝ (⊤ : ℕ∞) ψ ∧ HasCompactSupport ψ ∧
    (∀ i j : Fin N, i ≠ j → (i.val < up ↔ j.val < up) → ∀ x, ψ (x ∘ Equiv.swap i j) = -ψ x) ∧
    ∫ x, ψ x ^ 2 = 1

noncomputable def kinetic {N : ℕ} (ψ : (Fin N → Space) → ℝ) : ℝ :=
  1 / 2 * ∫ x, ∑ i, ∑ k, fderiv ℝ ψ x (Pi.single i (EuclideanSpace.single k 1)) ^ 2

/-- The mean energy of `ψ`, if particles at `x` have the potential energy `V x`. -/
noncomputable def energy {N : ℕ} (V ψ : (Fin N → Space) → ℝ) : ℝ :=
  kinetic ψ + ∫ x, V x * ψ x ^ 2

/-- The edges of a cell, which has one electron and a unit of uniform positive charge. -/
noncomputable def edge : Fin 2 → Space :=
  ![!₂[76.18, 0], !₂[38.09, 38.09 * √3]]

/-- The electric potential at `r` of the positive charge in `n` cells along each edge. -/
noncomputable def background (n : ℕ) (r : Space) : ℝ :=
  ∫ t in Set.Icc (0 : Fin 2 → ℝ) (fun _ => n), 1 / ‖r - ∑ k, t k • edge k‖

/-- The Coulomb energy of electrons at `x` and of that positive charge. -/
noncomputable def coulomb {N : ℕ} (n : ℕ) (x : Fin N → Space) : ℝ :=
  (∑ i, ∑ j ∈ Finset.Iio i, 1 / ‖x i - x j‖) - (∑ i, background n (x i)) +
    (∫ t in Set.Icc (0 : Fin 2 → ℝ) (fun _ => n), background n (∑ k, t k • edge k)) / 2

/-- At every large enough size, every state's energy per electron is at least `bound`. -/
def Claim (bound : ℝ) : Prop :=
  ∀ᶠ n : ℕ in Filter.atTop, ∀ ψ, IsState (n ^ 2) (n ^ 2 / 2) ψ →
    n ^ 2 * bound ≤ energy (coulomb n) ψ
```

## Numerical facts

These assertions were checked in ball arithmetic. The proof assumes them, as the proposition `Facts` about exact real numbers, with their definitions in the namespace `Numerics`. A body of `...` stands for an array in the certificate.

```python
# Python never runs this file: see the checker's manual. A body of `...` is an array in data.npz, and a difference of two Nats stops at 0.
# The assertions are all that the proof knows about the data. Its theorem `main` names them after their parts, and numbers them from 1.
# The bounds are at the end. Here are the parts, each with the main section of Solution.lean that explains it. That file also has a glossary.
#
#   volumes         Sea.VolumeFacts
#   balls           Sea.BallFacts
#   domes           Band.DomeFacts
#   rungs           SumRule.RungFacts
#   knots           Band.KnotFacts
#   operators       Band.OperatorFacts
#   shells          Band.ShellFacts
#   gains           SumRule.GainFacts
#   ascent          Band.AscentFacts
#   fock            Sea.FockFacts

# ===== volumes =====

# ---- The volume of the unit ball, in any dimension ----
def ball_dim() -> Nat: ...

assert 2 <= ball_dim()

@table(ball_dim() + 3)
def ball_volume(d: Nat) -> Real:
    return 1 if d == 0 else 2 if d == 1 else 2 * pi / d * ball_volume(d - 2)


# ===== balls =====

# needs: volumes
# ---- The lenses that two balls share ----
# The integral of sin^d from 0 to arccos u.
def ball_cap(d: Nat, u: Real) -> Real:
    return pi / 2 - arcsin(u) if d == 0 else 1 - u if d == 1 else ((d - 1) * ball_cap(d - 2, u) - u * sqrt(1 - u ** 2) ** (d - 1)) / d

# The part of a lens that the ball of radius a bounds, if the other has the radius b and is t away.
def ball_side(d: Nat, a: Real, b: Real, t: Real) -> Real:
    return ball_volume(d - 1) * (a ** d * ball_cap(d, (t ** 2 + a ** 2 - b ** 2) / (2 * t * a)))

def ball_lens(d: Nat, a: Real, b: Real, t: Real) -> Real:
    return 0 if a + b <= t else ball_volume(d) * min(a, b) ** d if t <= abs(a - b) else ball_side(d, a, b, t) + ball_side(d, b, a, t)


# ===== domes =====

# needs: balls
# ---- Integrals of max(a^2 - q^2, 0) ----
def dome_total(a: Real) -> Real:
    return 2 * ball_volume(ball_dim()) * a ** (ball_dim() + 2) / (ball_dim() + 2)

# The cosine of the angle at which a sphere of the radius b leaves one of the radius a, if their centres are t apart.
def dome_rim(a: Real, b: Real, t: Real) -> Real:
    return 1 if a <= abs(b - t) else -1 if b + t <= a else (t ** 2 + b ** 2 - a ** 2) / (2 * t * b)

# The integral over a ball of the radius b, whose centre is t away.
def dome_part(a: Real, b: Real, t: Real) -> Real:
    d = ball_dim()
    u = dome_rim(a, b, t)
    return ball_lens(d + 2, a, b, t) / pi + ball_volume(d - 1) * b ** d * (
        (a ** 2 - b ** 2 - t ** 2) * ball_cap(d, u) + 2 * t * b * sqrt(1 - u ** 2) ** (d + 1) / (d + 1))

# The integral of max(mu - p^2 / 2, 0) over a ball about the origin.
def dome_filling(mu: Real, radius: Real) -> Real:
    r = min(radius, sqrt(max(2 * mu, 0)))
    return ball_volume(ball_dim()) * r ** ball_dim() * (mu - ball_dim() / (ball_dim() + 2) * r ** 2 / 2)


# ===== rungs =====

# needs: volumes
# ---- The potential and the weights, as sums of Gaussians ----
# They all share one rising list of rates. A rung leads from one potential to another, with a kernel U and a weight G.
def rung_count() -> Nat: ...
def rung_size() -> Nat: ...
def rung_rate(i: Nat) -> Real: ...  # There are rung_size() + 1.
def rung_potential(j: Nat) -> Real: ...  # The heights of V, which lacks the first rate.
def rung_before(c: Nat, j: Nat) -> Real: ...  # So do the potentials before and after rung c.
def rung_after(c: Nat, j: Nat) -> Real: ...
def rung_height(kind: Nat, c: Nat, i: Nat) -> Real: ...  # Those of U (kind 0) and of G (kind 1), on rung c.

assert all(0 < rung_rate(i) for i in range(rung_size() + 1))

rung_alpha = sqrt(rung_rate(0))  # Ewald's parameter.

@table(rung_count(), 4)
def rung_moment(c: Nat, n: Nat) -> Real:
    return sum(rung_height(1, c, i) * rung_rate(i) ** n for i in range(rung_size() + 1))

def rung_share(c: Nat) -> Real:
    return 12 * (ball_dim() + 2) * rung_moment(c, 2)

assert all(rung_share(c) <= 1 for c in range(rung_count()))

# ---- Four kinds of function must be positive ----
# Kinds 0 and 1 are the spectra of U and G, in s = k^2. Kind 2 is the slope of r V - erfc(alpha r), and kind 3 is
# after - (1 - share) before - U - spring, in s = r^2. We divide each by its slowest exponential. That leaves a constant,
# and rows of terms (a + b s + c s^2) exp(-beta s). Only kind 3 has more than one row.
def rung_spectrum(kind: Nat, c: Nat, i: Nat) -> Real:
    return rung_height(kind, c, i) / sqrt(4 * pi * rung_rate(i)) ** ball_dim()

def sign_constant(kind: Nat, c: Nat) -> Real:
    return rung_spectrum(kind, c, rung_size()) if kind < 2 else 2 / sqrt(pi) * rung_alpha if kind == 2 else -rung_height(0, c, 0)

def sign_rows(kind: Nat) -> Nat:
    return rung_size() + 2 if kind == 3 else 1

@table(4, rung_size() + 2, rung_size())
def sign_beta(kind: Nat, row: Nat, j: Nat) -> Real:
    return (1 / (4 * rung_rate(j)) - 1 / (4 * rung_rate(rung_size())) if kind < 2
            else (0 if row == 0 else rung_rate(row - 1)) + rung_rate(j + 1) - rung_rate(0))

assert all(0 < sign_beta(kind, row, j) for kind in range(4) for row in range(sign_rows(kind)) for j in range(rung_size()))

# The coefficient of s^n in a term.
def sign_coefficient(kind: Nat, c: Nat, row: Nat, j: Nat, n: Nat) -> Real:
    def pick(constant: Real, linear: Real, quadratic: Real) -> Real:
        return constant if n == 0 else linear if n == 1 else quadratic
    a = rung_rate(row - 1)
    b = rung_rate(j + 1)
    v = rung_after(c, j)
    left = v - (1 - rung_share(c)) * rung_before(c, j) - rung_height(0, c, j + 1)
    return (pick(rung_spectrum(kind, c, j), 0, 0) if kind < 2
            else rung_potential(j) * pick(1, -2 * b, 0) if kind == 2
            else pick(left, 0, 0) + 4 * b * v * rung_moment(c, 1) * pick(ball_dim(), -2 * b, 0) if row == 0
            else -4 * a * b * v * rung_height(1, c, row - 1) * pick(ball_dim(), -2 * (a + b), 4 * a * b))

# ---- The test ----
sign_order = 12
sign_reach = real(2) ** 50  # Far beyond the decay of any term.

# The same coefficient in the term's mth derivative.
@table(4, rung_count(), sign_order + 2, rung_size() + 2, rung_size(), 3)
def sign_jet(kind: Nat, c: Nat, m: Nat, row: Nat, j: Nat, n: Nat) -> Real:
    return (sign_coefficient(kind, c, row, j, n) if m == 0
            else ((n + 1) * sign_jet(kind, c, m - 1, row, j, n + 1) if n < 2 else 0) - sign_beta(kind, row, j) * sign_jet(kind, c, m - 1, row, j, n))

# A bound on the mth derivative of all the terms, from s to infinity.
def sign_size(kind: Nat, c: Nat, m: Nat, s: Real) -> Real:
    def size(row: Nat, j: Nat) -> Real:
        far = s + 2 / sign_beta(kind, row, j)
        return ((abs(sign_jet(kind, c, m, row, j, 0)) + far * (abs(sign_jet(kind, c, m, row, j, 1)) + far * abs(sign_jet(kind, c, m, row, j, 2))))
                * exp(-sign_beta(kind, row, j) * s))
    return sum(size(row, j) for row in range(sign_rows(kind)) for j in range(rung_size()))

# A lower bound from lo to hi, by Taylor's series.
def sign_least(kind: Nat, c: Nat, order: Nat, lo: Real, hi: Real) -> Real:
    @table(sign_rows(kind), rung_size())
    def decay(row: Nat, j: Nat) -> Real:
        return exp(-sign_beta(kind, row, j) * lo)
    def derivative(m: Nat) -> Real:
        return sum((sign_jet(kind, c, m, row, j, 0) + lo * (sign_jet(kind, c, m, row, j, 1) + lo * sign_jet(kind, c, m, row, j, 2))) * decay(row, j)
                   for row in range(sign_rows(kind)) for j in range(rung_size()))
    def power(m: Nat) -> Real:
        return (hi - lo) ** m / factorial(m)
    return sign_constant(kind, c) + (derivative(0) + sum(min(derivative(m + 1), 0) * power(m + 1) for m in range(order))
                                     - sign_size(kind, c, order + 1, lo) * power(order + 1))

# This is 1 if bisection proves that the function is positive from lo to hi.
def sign_holds(kind: Nat, c: Nat, depth: Nat, lo: Real, hi: Real) -> Nat:
    return (0 if depth == 0 else 1 if 0 < sign_least(kind, c, sign_order, lo, hi)
            else sign_holds(kind, c, depth - 1, (lo + hi) / 2, hi) if sign_holds(kind, c, depth - 1, lo, (lo + hi) / 2) == 1 else 0)

assert all(sign_holds(kind, c, 100, 0, sign_reach) == 1 and sign_size(kind, c, 0, sign_reach) < sign_constant(kind, c)
           for c in range(rung_count()) for kind in range(4))


# ===== knots =====

# needs: rungs
# ---- The potential before the first rung ----
# Half of it is a soft part plus some cores, which are nonnegative.
def core_count() -> Nat: ...
def core_height(i: Nat, n: Nat) -> Real: ...

assert all(0 <= core_height(i, n) for i in range(core_count()) for n in range(rung_size()))

# Part 0 is the soft one. Part 2 i + 1 is core i, and part 2 i + 2 is its negative.
part_count = 2 * core_count() + 1

def part_height(t: Nat, n: Nat) -> Real:
    return (rung_before(0, n) / 2 - sum(core_height(i, n) for i in range(core_count())) if t == 0
            else core_height(t // 2, n) if t % 2 == 1 else -core_height(t // 2 - 1, n))

@table(rung_size() + 1)
def part_decay(n: Nat) -> Real:
    return 1 / (4 * rung_rate(n))

@table(part_count, 4, rung_size())
def part_jet(t: Nat, m: Nat, n: Nat) -> Real:
    return part_height(t, n) / sqrt(4 * pi * rung_rate(n + 1)) ** ball_dim() * (-part_decay(n + 1)) ** m

def part_term(t: Nat, m: Nat, n: Nat, s: Real) -> Real:
    return part_jet(t, m, n) * exp(-part_decay(n + 1) * s)

# The mth derivative of a part's spectrum, by s = q^2.
def part_spectrum(t: Nat, m: Nat, s: Real) -> Real:
    return sum(part_term(t, m, n, s) for n in range(rung_size()))

# ---- Lines below those spectra ----
# They are straight in q^2 between the knots. After the last, they decay like the slowest term.
def knot_last() -> Nat: ...
def knot_wave(j: Nat) -> Real: ...
def knot_under(t: Nat, j: Nat) -> Real: ...

def knot_square(j: Nat) -> Real:
    return knot_wave(j) ** 2

assert knot_wave(0) == 0 and all(0 <= knot_wave(j) and knot_wave(j) < knot_wave(j + 1) for j in range(knot_last()))
assert 1 <= part_decay(rung_size()) * knot_square(knot_last())

# A lower bound on a spectrum from s to s + width, less a line that rises there from 0.
def knot_least(t: Nat, s: Real, width: Real, rise: Real) -> Real:
    return (part_spectrum(t, 0, s) + min(part_spectrum(t, 1, s) * width - rise, 0) + min(part_spectrum(t, 2, s), 0) * (width ** 2 / 2)
            - sum(abs(part_term(t, 3, n, s)) for n in range(rung_size())) * (width ** 3 / 6))

knot_cuts = 128

def knot_slack(t: Nat, j: Nat, c: Nat) -> Real:
    width = (knot_square(j + 1) - knot_square(j)) / knot_cuts
    rise = (knot_under(t, j + 1) - knot_under(t, j)) / knot_cuts
    return knot_least(t, knot_square(j) + c * width, width, rise) - (knot_under(t, j) + c * rise)

def knot_tail(t: Nat, n: Nat) -> Real:
    term = part_term(t, 0, n, knot_square(knot_last()))
    return term if n + 1 == rung_size() else min(term, 0)

assert all(0 <= knot_slack(t, j, c) for j in range(knot_last()) for t in range(part_count) for c in range(knot_cuts))
assert all(knot_under(t, knot_last()) <= sum(knot_tail(t, n) for n in range(rung_size())) for t in range(part_count))


# ===== operators =====

# needs: knots
# ---- Matrices on pairs of modes ----
# Mode 0 is the constant 1, and the others are local orbitals. The entry (x, y, z, w) is in the row (x, y) and the column (z, w).
def orbital_count() -> Nat: ...

modes = orbital_count() + 1

def density_matrix(x: Nat, y: Nat, z: Nat, w: Nat) -> Real:
    return 1 if x == 0 and y == 0 and z == 0 and w == 0 else 0

# The frame moves particles only into local orbitals. It is positive, and it attracts two fermions.
# The filler vanishes on the vectors that matter, and only makes these two matrices definite.
def frame_entry(x: Nat, y: Nat, z: Nat, w: Nat) -> Real: ...
def frame_filler() -> Real: ...

def frame_matrix(x: Nat, y: Nat, z: Nat, w: Nat) -> Real:
    return 0 if y == 0 or w == 0 else frame_entry(x, y, z, w)

def frame_unit(x: Nat, y: Nat, z: Nat, w: Nat) -> Real:
    return frame_filler() if x == z and y == w else 0

def frame_filled(x: Nat, y: Nat, z: Nat, w: Nat) -> Real:
    return frame_unit(x, y, z, w) if y == 0 else frame_matrix(x, y, z, w)

def frame_attraction(x: Nat, y: Nat, z: Nat, w: Nat) -> Real:
    return frame_unit(x, y, z, w) + frame_unit(y, x, z, w) - frame_matrix(x, z, w, y)

assert psd(modes * modes, lambda r, s: frame_filled(r // modes, r % modes, s // modes, s % modes))
assert psd(modes * modes, lambda r, s: frame_attraction(r // modes, r % modes, s // modes, s % modes))

# Each core has a matrix, which is the difference of two positive ones. On two particles, it lies below the density's matrix.
def core_entry(sign: Nat, i: Nat, x: Nat, y: Nat, z: Nat, w: Nat) -> Real: ...

def core_matrix(i: Nat, x: Nat, y: Nat, z: Nat, w: Nat) -> Real:
    return core_entry(0, i, x, y, z, w) - core_entry(1, i, x, y, z, w)

def core_slack(i: Nat, x: Nat, y: Nat, z: Nat, w: Nat) -> Real:
    return density_matrix(x, y, z, w) - core_matrix(i, x, z, w, y)

assert all(psd(modes * modes, lambda r, s: core_entry(sign, i, r // modes, r % modes, s // modes, s % modes)) for i in range(core_count()) for sign in range(2))
assert all(psd(modes * modes, lambda r, s: core_slack(i, r // modes, r % modes, s // modes, s % modes)) for i in range(core_count()))

# Each knot has commutators, which don't act on two particles at all.
def twist_entry(j: Nat, x: Nat, y: Nat, z: Nat, w: Nat) -> Real: ...

def twist_matrix(j: Nat, x: Nat, y: Nat, z: Nat, w: Nat) -> Real:
    return twist_entry(j, x, y, z, w) - twist_entry(j, y, x, w, z)

# ---- The kernel is the sum of those matrices, each times its spectrum ----
# These two bound it at a knot, except that the ceiling omits the soft part.
def kernel_floor(j: Nat, x: Nat, y: Nat, z: Nat, w: Nat) -> Real:
    return twist_matrix(j, x, y, z, w) + knot_under(0, j) * density_matrix(x, y, z, w) + sum(
        knot_under(2 * i + 1, j) * core_entry(0, i, x, y, z, w) + knot_under(2 * i + 2, j) * core_entry(1, i, x, y, z, w) for i in range(core_count()))

def kernel_ceiling(j: Nat, x: Nat, y: Nat, z: Nat, w: Nat) -> Real:
    return twist_matrix(j, x, y, z, w) - sum(
        knot_under(2 * i + 2, j) * core_entry(0, i, x, y, z, w) + knot_under(2 * i + 1, j) * core_entry(1, i, x, y, z, w) for i in range(core_count()))

def kernel_slack(j: Nat, x: Nat, y: Nat, z: Nat, w: Nat) -> Real:
    return kernel_floor(j, x, y, z, w) + frame_matrix(x, y, z, w)

assert all(psd(modes * modes, lambda r, s: kernel_slack(j, r // modes, r % modes, s // modes, s % modes)) for j in range(knot_last() + 1))

# The kernel at q = 0, plus the frame.
@table(modes, modes, modes, modes)
def kernel_peak(x: Nat, y: Nat, z: Nat, w: Nat) -> Real:
    return twist_matrix(0, x, y, z, w) + part_spectrum(0, 0, 0) * density_matrix(x, y, z, w) + sum(
        part_spectrum(2 * i + 1, 0, 0) * core_matrix(i, x, y, z, w) for i in range(core_count())) + frame_matrix(x, y, z, w)


# ===== shells =====

# needs: operators domes
# ---- The band, for orbitals that are constant in shells of momentum space ----
# The shell a ends at shell_radius(a). The orbitals vanish in the shell after the last.
def shell_count() -> Nat: ...
def shell_radius(a: Nat) -> Real: ...
def shell_entry(x: Nat, a: Nat) -> Real: ...
def shell_mean(x: Nat, y: Nat) -> Real: ...  # Our guess at the mean of the row (x, y).

assert all(0 < shell_radius(a) and all(shell_radius(b) <= shell_radius(a) for b in range(a)) for a in range(shell_count()))

def shell_mode(x: Nat, a: Nat) -> Real:
    return 1 if x == 0 else shell_entry(x - 1, a) if a < shell_count() else 0

@table(shell_count() + 1, modes, modes)
def shell_square(a: Nat, x: Nat, y: Nat) -> Real:
    return shell_mode(x, a) * shell_mode(y, a)

@table(shell_count() + 1)
def shell_field(a: Nat) -> Real:
    return sum(kernel_peak(x, y, z, w) * (shell_mean(x, y) * shell_square(a, z, w) + shell_mean(z, w) * shell_square(a, x, y) - shell_mean(x, y) * shell_mean(z, w))
               for x in range(modes) for y in range(modes) for z in range(modes) for w in range(modes))

# The ceiling at each knot, and then the frame.
@table(knot_last() + 2, modes, modes, modes, modes)
def shell_matrix(j: Nat, x: Nat, y: Nat, z: Nat, w: Nat) -> Real:
    return kernel_ceiling(j, x, y, z, w) if j <= knot_last() else frame_matrix(x, y, z, w)

@table(knot_last() + 2, shell_count() + 1, modes, modes)
def shell_half(j: Nat, b: Nat, x: Nat, z: Nat) -> Real:
    return sum(shell_matrix(j, x, y, z, w) * shell_square(b, y, w) for y in range(modes) for w in range(modes))

# Their values for a particle that goes from the shell a to the shell b.
@table(knot_last() + 2, shell_count() + 1, shell_count() + 1)
def shell_form(j: Nat, a: Nat, b: Nat) -> Real:
    return sum(shell_square(a, x, z) * shell_half(j, b, x, z) for x in range(modes) for z in range(modes))

# So little is left at the last knot that one bound serves for all the shells.
def shell_tail() -> Real: ...

assert 0 <= shell_tail() and all(shell_form(knot_last(), a, b) <= shell_tail() for a in range(shell_count() + 1) for b in range(shell_count() + 1))

# We integrate a function of the shell b as a constant and a sum of balls, whose weights are its jumps.
@table(shell_count() + 1)
def shell_frame(a: Nat) -> Real:
    return sum((shell_form(knot_last() + 1, a, b) - shell_form(knot_last() + 1, a, b + 1)) * (ball_volume(ball_dim()) * shell_radius(b) ** ball_dim())
               for b in range(shell_count()))

def shell_fall(j: Nat, a: Nat, b: Nat) -> Real:
    return shell_form(j, a, b) - shell_form(j + 1, a, b)

@table(knot_last())
def shell_width(j: Nat) -> Real:
    return knot_square(j + 1) - knot_square(j)

@table(shell_count() + 1)
def shell_constant(a: Nat) -> Real:
    return (sum(part_height(0, n) for n in range(rung_size())) + exp(1) * sqrt(pi * knot_square(knot_last())) ** ball_dim() * shell_tail()
            + sum((dome_total(knot_wave(j + 1)) - dome_total(knot_wave(j))) / shell_width(j) * shell_fall(j, a, shell_count()) for j in range(knot_last())))

# What the band adds to the kinetic energy, apart from the kernel's balls.
def shell_level(spins: Nat, volume: Real, a: Nat) -> Real:
    return (2 * pi) ** ball_dim() / volume * shell_field(a) - shell_constant(a) - spins * shell_frame(a)

# We cut the shells into pieces. On each of these, the integral of a ramp over a ball is between its values at the two ends.
def piece_count() -> Nat: ...
def piece_cut(i: Nat) -> Real: ...
def piece_shell(i: Nat) -> Nat: ...

assert piece_cut(0) == 0 and all(0 <= piece_cut(i) and piece_cut(i) <= piece_cut(i + 1) for i in range(piece_count()))
assert all((piece_shell(i) == shell_count() or piece_shell(i) < shell_count() and piece_cut(i + 1) <= shell_radius(piece_shell(i)))
           and all(shell_radius(b) <= piece_cut(i) for b in range(piece_shell(i))) for i in range(piece_count()))
assert all(shell_radius(b) + knot_wave(j) <= piece_cut(piece_count()) for b in range(shell_count()) for j in range(knot_last() + 1))

@table(piece_count())
def piece_cost(i: Nat) -> Real:
    @table(knot_last() + 1, shell_count(), 2)
    def dome(j: Nat, b: Nat, end: Nat) -> Real:
        return dome_part(knot_wave(j), shell_radius(b), piece_cut(i + end))
    def cost(j: Nat, b: Nat, end: Nat) -> Real:
        return (shell_fall(j, piece_shell(i), b) - shell_fall(j, piece_shell(i), b + 1)) * ((dome(j + 1, b, end) - dome(j, b, end)) / shell_width(j))
    return sum(max(cost(j, b, 0), cost(j, b, 1)) for j in range(knot_last()) for b in range(shell_count()))


# ===== gains =====

# needs: rungs
# ---- What each rung gains ----
def gain_volume() -> Real: ...  # A little more than the volume per electron.
def gain_fermi() -> Real: ...  # The Fermi wave number.
def gain_shells() -> Nat: ...

@table(gain_shells() + 1)
def gain_radius(j: Nat) -> Real:
    return 2 * gain_fermi() * j / sqrt((gain_shells() + 1) ** 2 - j ** 2)

assert 0 <= gain_fermi() and 0 < gain_volume()
assert all(0 <= gain_radius(j) and gain_radius(j) <= gain_radius(j + 1) for j in range(gain_shells()))

# A lower bound on a spectrum, for k^2 from lo to hi.
def gain_spectrum(kind: Nat, c: Nat, lo: Real, hi: Real) -> Real:
    return max(sign_least(kind, c, 2, lo, hi), 0) * exp(-(1 / (4 * rung_rate(rung_size()))) * hi)

# The same for gamma omega^2.
def gain_integrand(c: Nat, lo: Real, hi: Real) -> Real:
    cube = gain_spectrum(0, c, lo, hi) ** 2 * gain_spectrum(1, c, lo, hi) / 16
    return exp(log(cube) / 3) if 0 < cube else 0

@table(rung_count())
def gain_waves(c: Nat) -> Real:
    d = ball_dim()
    return 3 / 2 * (d * ball_volume(d) / (d + 2) * sum(
        gain_integrand(c, gain_radius(j) ** 2, gain_radius(j + 1) ** 2) * (gain_radius(j + 1) ** (d + 2) - gain_radius(j) ** (d + 2))
        for j in range(gain_shells())))

@table(rung_count())
def gain_static(c: Nat) -> Real:
    return sum(rung_height(0, c, i) * (sqrt(pi / rung_rate(i)) ** ball_dim() / gain_volume() - 1) for i in range(rung_size() + 1)) / 2

def gain_recoil(c: Nat) -> Real:
    return ball_dim() * (ball_dim() + 2) * (ball_dim() + 4) * rung_moment(c, 3)

# The bound for the electron gas, from one for the potential V. The rest is what Ewald's split subtracts.
def gain_bound(energy: Real, volume: Real) -> Real:
    return energy - rung_alpha / sqrt(pi) - (sqrt(pi) / rung_alpha) ** (ball_dim() - 1) / (ball_dim() - 1) / volume


# ===== ascent =====

# needs: gains shells
# ---- We fill the band, and then go up the rungs ----
def sea_spins() -> Nat: ...
def sea_potential() -> Real: ...

def sea_depth(a: Nat) -> Real:
    return sea_potential() - shell_level(sea_spins(), gain_volume(), a)

# Beyond the last piece, the band lies above the chemical potential.
assert 0 <= piece_cut(piece_count()) and sea_depth(shell_count()) <= piece_cut(piece_count()) ** 2 / 2

def sea_filling(i: Nat, end: Nat) -> Real:
    return dome_filling(sea_depth(piece_shell(i)) + piece_cost(i), piece_cut(end))

sea_energy = sea_potential() - sea_spins() * (gain_volume() / (2 * pi) ** ball_dim()) * sum(sea_filling(i, i + 1) - sea_filling(i, i) for i in range(piece_count()))

# The potential after c rungs, and the bound for its fluid.
def ascent_height(c: Nat, j: Nat) -> Real:
    return rung_before(c, j) if c < rung_count() else rung_potential(j)

assert 0 < rung_count() and all(rung_after(c, j) == ascent_height(c + 1, j) for c in range(rung_count()) for j in range(rung_size()))

def ascent_energy(c: Nat) -> Real:
    return sea_energy if c == 0 else (1 - rung_share(c - 1)) * ascent_energy(c - 1) + (gain_static(c - 1) + gain_waves(c - 1) - gain_recoil(c - 1))


# ===== fock =====

# needs: volumes
# ---- The Hartree-Fock energy of plane waves, which fill one Fermi sea for each spin ----
def fock_radius(spins: Nat, volume: Real) -> Real:
    return exp(-log(spins * (volume / (2 * pi) ** ball_dim() * ball_volume(ball_dim()))) / ball_dim())

def fock_bound(spins: Nat, volume: Real) -> Real:
    d = real(ball_dim())
    radius = fock_radius(spins, volume)
    return d / (d + 2) * radius ** 2 / 2 - 2 * d * radius / (pi * (d - 1) * (d + 1))


# ===== Our system =====

def cell_det(a: Real, b: Real, c: Real, d: Real) -> Real:
    return a * d - b * c

cell_volume = abs(cell_det(76.18, 0, 38.09, 38.09 * sqrt(3)))

assert 0 < cell_volume
assert sea_spins() == 2
assert ball_dim() == 2
assert cell_volume < gain_volume()
assert -0.0255759 < gain_bound(ascent_energy(rung_count()), cell_volume)
assert fock_bound(1, cell_volume) < -0.0205969
```

The certificate's arrays, by value or by size: core_count = 5; core_height: 5 × 29; core_entry: 2 × 5 × 6 × 6 × 6 × 6; knot_last = 108; knot_wave: 109; knot_under: 11 × 109; orbital_count = 5; frame_entry: 6 × 6 × 6 × 6; frame_filler = 2262.2547395920433; twist_entry: 109 × 6 × 6 × 6 × 6; shell_count = 300; shell_radius: 300; shell_entry: 5 × 300; shell_mean: 6 × 6; shell_tail = 1.2658831145249916e-11; piece_count = 710; piece_cut: 711; piece_shell: 710; sea_spins = 2; sea_potential = -0.0002698716415895365; ball_dim = 2; rung_count = 32; rung_size = 29; rung_rate: 30; rung_potential: 29; rung_before: 32 × 29; rung_after: 32 × 29; rung_height: 2 × 32 × 30; gain_volume = 5025.885246534569; gain_fermi = 0.03535767096583351; gain_shells = 20000.

## Proof

Comments that start with `-->` or `/->` are Lean's own output: what is new in the first goal and its hypotheses before the next tactic, apart from very long entries. In them, … is a subterm that hasn't changed since that goal or hypothesis was last shown.

```lean
-- Left out here: 113 repetitive declarations (Point, Config, IsFermiState, …, exists_enthalpy_le_coulombEnergy).
section SumRule.Moments
open Filter Module Set Topology
open scoped RealInnerProductSpace
namespace Jellium.SumRule
variable {𝓗 : Type*} [NormedAddCommGroup 𝓗] [InnerProductSpace ℝ 𝓗] {H F T W : End ℝ 𝓗}
  {S : Submodule ℝ 𝓗} {E ω ε : ℝ}

/-- The mean energy, measured from `E`. -/
theorem inner_sub_smul (ψ : 𝓗) : ⟪ψ, (H - E • 1) ψ⟫ = ⟪ψ, H ψ⟫ - E * ‖ψ‖ ^ 2 := by
  simp [inner_sub_right, real_inner_smul_right]

/-- An operator stays symmetric when we move the zero of energy. -/
theorem isSymmetric_sub_smul (h : H.IsSymmetric) (E : ℝ) : (H - E • 1).IsSymmetric :=
  h.sub (.smul rfl .id)

/-- Every allowed state has a mean energy of at least `E`. -/
def EnergyGe (H : End ℝ 𝓗) (S : Submodule ℝ 𝓗) (E : ℝ) : Prop := ∀ ψ ∈ S, ‖ψ‖ = 1 → E ≤ ⟪ψ, H ψ⟫

/-- A lower bound may be lowered. -/
theorem EnergyGe.mono {E' : ℝ} (h : EnergyGe H S E) (le : E' ≤ E) : EnergyGe H S E' :=
  fun ψ mem norm => le.trans (h ψ mem norm)

/-- What a lower bound says about states that are not normalised. -/
theorem EnergyGe.nonneg (h : EnergyGe H S E) {ψ : 𝓗} (mem : ψ ∈ S) : 0 ≤ ⟪ψ, (H - E • 1) ψ⟫ := by
  rcases eq_or_ne ψ 0 with rfl | ne
  --> mem : 0 ∈ S  ⊢ 0 ≤ ⟪0, (H - E • 1) 0⟫
  · simp
  --> ne : ψ ≠ 0
  have := h _ (S.smul_mem ‖ψ‖⁻¹ mem) (norm_smul_inv_norm ne)
  --> this : E ≤ ⟪‖ψ‖⁻¹ • ψ, H (‖ψ‖⁻¹ • ψ)⟫
  simp only [map_smul, real_inner_smul_left, real_inner_smul_right] at this
  --> this : E ≤ ‖ψ‖⁻¹ * (‖ψ‖⁻¹ * ⟪ψ, H ψ⟫)
  field_simp at this
  --> this : E * ‖ψ‖ ^ 2 ≤ ⟪ψ, H ψ⟫
  rwa [inner_sub_smul, sub_nonneg]

/-- A potential need not bind, so a ground state is a sequence of states, which obey Schrödinger's
equation better and better. -/
structure GroundState (H : End ℝ 𝓗) (S : Submodule ℝ 𝓗) where
  /-- The lowest energy. -/
  energy : ℝ
  /-- The states. -/
  ψ : ℕ → 𝓗
  mem (n : ℕ) : ψ n ∈ S
  norm (n : ℕ) : ‖ψ n‖ = 1
  lowest : EnergyGe H S energy
  schrodinger : Tendsto (fun n => (H - energy • 1) (ψ n)) atTop (𝓝 0)

/-- The mean energies of the sequence tend to that of the ground state. -/
theorem GroundState.tendsto_energy (G : GroundState H S) :
    Tendsto (fun n => ⟪G.ψ n, H (G.ψ n)⟫) atTop (𝓝 G.energy) := by
  rw [← tendsto_sub_nhds_zero_iff]
  --> ⊢ Tendsto (fun x => ⟪G.ψ x, H (G.ψ x)⟫ - G.energy) atTop (𝓝 0)
  refine squeeze_zero_norm (fun n => ?_) (tendsto_norm_zero.comp G.schrodinger)
  --> n : ℕ  ⊢ ‖⟪G.ψ n, H (G.ψ n)⟫ - G.energy‖ ≤ ((fun a => ‖a‖) ∘ fun n => (H - G.energy • 1) (G.ψ n)) n
  simpa [G.norm, inner_sub_right, real_inner_smul_right] using
    abs_real_inner_le_norm (G.ψ n) ((H - G.energy • 1) (G.ψ n))

/-! ## Mihara and Puff's inequality -/

/-- Mathlib writes the commutator as `⁅A, B⁆`. -/
theorem lie_apply (A B : End ℝ 𝓗) (ψ : 𝓗) : ⁅A, B⁆ ψ = A (B ψ) - B (A ψ) := rfl

/-- In an eigenstate, this has the mean `2 m₁`. -/
def firstMoment (H F : End ℝ 𝓗) : End ℝ 𝓗 := ⁅F, ⁅H, F⁆⁆

/-- In an eigenstate, this has the mean `2 m₃`. -/
def thirdMoment (H F : End ℝ 𝓗) : End ℝ 𝓗 := ⁅⁅H, ⁅H, F⁆⁆, ⁅H, F⁆⁆

/-- In an eigenstate, this has the mean `2 (m₃ - 3 ω² m₁ + 2 ω³ m₀)`. -/
def cubic (H F : End ℝ 𝓗) (ω : ℝ) : End ℝ 𝓗 :=
  thirdMoment H F - (3 * ω ^ 2) • firstMoment H F + (4 * ω ^ 3) • F * F

/-- Outside an eigenstate, this operator multiplies the error of Schrödinger's equation. -/
def remainder (H F : End ℝ 𝓗) (ω : ℝ) : End ℝ 𝓗 :=
  ⁅H, F⁆ * ⁅H, F⁆ + (2 * ω) • F * ⁅H, F⁆ - ω ^ 2 • F * F

/-- The trial state is `χ`. If `H ψ = 0`, then it is `(H - ω) F ψ`, and the last term vanishes. -/
theorem inner_cubic (hH : H.IsSymmetric) (hF : F.IsSymmetric) (ω : ℝ) (ψ : 𝓗) :
    letI χ := ⁅H, F⁆ ψ - ω • F ψ
    ⟪ψ, cubic H F ω ψ⟫ = 2 * (⟪χ, H χ⟫ + 2 * ω * ⟪χ, χ⟫ + ⟪H ψ, remainder H F ω ψ⟫) := by
  unfold cubic firstMoment thirdMoment remainder
  --> ⊢ ⟪ψ, (⁅⁅H, ⁅H, F⁆⁆, ⁅H, F⁆⁆ - (3 * ω ^ 2) • ⁅F, ⁅H, F⁆⁆ + (4 * ω ^ 3) • F * F) ψ⟫ = 2 * (… + ⟪H ψ, (⁅H, F⁆ * ⁅H, F⁆ + (2 * ω) • F * ⁅H, F⁆ - ω ^ 2 • F * F) ψ⟫)
  generalize hJ : ⁅H, F⁆ = J
  --> J : End ℝ 𝓗;  hJ : ⁅H, F⁆ = J
  --> ⊢ ⟪ψ, (⁅⁅H, J⁆, J⁆ - (3 * ω ^ 2) • ⁅F, J⁆ + (4 * ω ^ 3) • F * F) ψ⟫ = 2 * (⟪J ψ - ω • F ψ, H (J ψ - ω • F ψ)⟫ + 2 * ω * ⟪J ψ - ω • F ψ, J ψ - ω • F ψ⟫ + ⟪H ψ, (J * J + (2 * ω) • F * J - ω ^ 2 • F * F) ψ⟫)
  have skew (a b) : ⟪a, J b⟫ = -⟪J a, b⟫ := by
    simp [← hJ, lie_apply, inner_sub_left, inner_sub_right, hH _, hF _]
  have commute : H (F ψ) = J ψ + F (H ψ) := by simp [← hJ, lie_apply]
  have cross := hH (F ψ) (J ψ)
  --> cross : ⟪H (F ψ), J ψ⟫ = ⟪F ψ, H (J ψ)⟫
  simp only [lie_apply, commute, LinearMap.add_apply, LinearMap.sub_apply, LinearMap.smul_apply,
    End.mul_apply, map_sub, map_smul, inner_add_left, inner_add_right, inner_sub_left,
    inner_sub_right, real_inner_smul_left, real_inner_smul_right] at cross ⊢
  --> cross : ⟪J ψ, J ψ⟫ + ⟪F (H ψ), J ψ⟫ = ⟪F ψ, H (J ψ)⟫  ⊢ (long)
  grind [real_inner_comm, LinearMap.IsSymmetric]

/-- **Mihara and Puff's inequality**, for any symmetric operator that respects the statistics. -/
theorem GroundState.cubic_nonneg (G : GroundState H S) (hH : H.IsSymmetric) (hF : F.IsSymmetric)
    (mapsH : MapsTo H S S) (mapsF : MapsTo F S S) (hω : 0 ≤ ω)
    (bounded : ∃ C, ∀ n, ‖remainder H F ω (G.ψ n)‖ ≤ C) (hε : 0 < ε) :
    ∀ᶠ n in atTop, -ε ≤ ⟪G.ψ n, cubic H F ω (G.ψ n)⟫ := by
  have small := G.schrodinger.op_zero_isBoundedUnder_le (isBoundedUnder_of bounded) (inner ℝ)
    norm_inner_le_norm
  --> small : Tendsto (fun x => ⟪(H - G.energy • 1) (G.ψ x), (remainder H F ω) (G.ψ x)⟫) atTop (𝓝 0)
  filter_upwards [small.eventually_const_le (neg_lt_zero.2 (half_pos hε))] with n small
  --> n : ℕ;  small : -(ε / 2) ≤ ⟪(H - G.energy • 1) (G.ψ n), (remainder H F ω) (G.ψ n)⟫
  set χ := ⁅H, F⁆ (G.ψ n) - ω • F (G.ψ n)
  have allowed : χ ∈ S := have mem := G.mem n
    sub_mem (sub_mem (mapsH (mapsF mem)) (mapsF (mapsH mem))) (S.smul_mem _ (mapsF mem))
  -- Counting the energy from that of the ground state changes no commutator.
  have shift (A : End ℝ 𝓗) : ⁅H - G.energy • 1, A⁆ = ⁅H, A⁆ := by ext; /-> ⊢ ⁅H - G.energy • 1, A⁆ x✝ = ⁅H, A⁆ x✝ -/ simp [lie_apply]
  have identity := inner_cubic (isSymmetric_sub_smul hH G.energy) hF ω (G.ψ n)
  --> identity : ⟪G.ψ n, (cubic (H - G.energy • 1) F ω) (G.ψ n)⟫ = 2 * (⟪⁅H - G.energy • 1, F⁆ (G.ψ n) - ω • F (G.ψ n), (H - G.energy • 1) (⁅H - G.energy • 1, F⁆ (G.ψ n) - ω • F (G.ψ n))⟫ + 2 * ω * ⟪⁅H - G.energy • 1, F⁆ (G.ψ n) - ω • F (G.ψ n), ⁅H - G.energy • 1, F⁆ (G.ψ n) - ω • F (G.ψ n)⟫ + ⟪(H - G.energy • 1) (G.ψ n), (remainder (H - G.energy • 1) F ω) (G.ψ n)⟫)
  simp only [cubic, firstMoment, thirdMoment, remainder, shift] at identity small ⊢
  --> small : -(ε / 2) ≤ ⟪(H - G.energy • 1) (G.ψ n), (⁅H, F⁆ * ⁅H, F⁆ + (2 * ω) • F * ⁅H, F⁆ - ω ^ 2 • F * F) (G.ψ n)⟫
  --> identity : ⟪G.ψ n, (⁅⁅H, ⁅H, F⁆⁆, ⁅H, F⁆⁆ - (3 * ω ^ 2) • ⁅F, ⁅H, F⁆⁆ + (4 * ω ^ 3) • F * F) (G.ψ n)⟫ = 2 * (⟪⁅H, F⁆ (G.ψ n) - ω • F (G.ψ n), (H - G.energy • 1) (⁅H, F⁆ (G.ψ n) - ω • F (G.ψ n))⟫ + 2 * ω * ⟪⁅H, F⁆ (G.ψ n) - ω • F (G.ψ n), ⁅H, F⁆ (G.ψ n) - ω • F (G.ψ n)⟫ + ⟪(H - G.energy • 1) (G.ψ n), (⁅H, F⁆ * ⁅H, F⁆ + (2 * ω) • F * ⁅H, F⁆ - ω ^ 2 • F * F) (G.ψ n)⟫)
  --> ⊢ -ε ≤ ⟪G.ψ n, (⁅⁅H, ⁅H, F⁆⁆, ⁅H, F⁆⁆ - (3 * ω ^ 2) • ⁅F, ⁅H, F⁆⁆ + (4 * ω ^ 3) • F * F) (G.ψ n)⟫
  linarith [G.lowest.nonneg allowed, mul_nonneg hω (real_inner_self_nonneg (x := χ))]

/-! ## There is a ground state -/

/-- `T` is like a kinetic energy, and `W` like a bounded potential. -/
structure IsHamiltonian (T W : End ℝ 𝓗) (S : Submodule ℝ 𝓗) : Prop where
  positive : T.IsPositive
  symmetric : W.IsSymmetric
  bounded : ∃ C, ∀ φ, ‖W φ‖ ≤ C * ‖φ‖
  maps : MapsTo (T + W) S S
  invertible : ∀ M > (0 : ℝ), ∀ φ ∈ S, ∃ r ∈ S, T r + M • r = φ

/-- A state `φ` of nearly the lowest energy may have ripples, which spoil Schrödinger's equation.
One step of descent removes them. That step `r` is small, since it gains the energy `‖r‖ ^ 2`. -/
theorem IsHamiltonian.exists_step (h : IsHamiltonian T W S) (lowest : EnergyGe (T + W) S E) :
    ∃ M : ℝ, ∀ φ ∈ S, ∃ r ∈ S,
      ‖r‖ ^ 2 ≤ ⟪φ, (T + W - E • 1) φ⟫ ∧ (T + W - E • 1) (φ - r) = M • r - W r := by
  obtain ⟨C, bounded⟩ := h.bounded
  --> C : ℝ;  bounded : ∀ (φ : 𝓗), ‖W φ‖ ≤ C * ‖φ‖
  obtain ⟨M, hM, large⟩ := exists_pos_lt_mul two_pos (C - E + 1)
  --> M : ℝ;  hM : 0 < M;  large : C - E + 1 < M * 2
  refine ⟨M + E, fun φ hφ => ?_⟩
  --> φ : 𝓗;  hφ : φ ∈ S
  --> ⊢ ∃ r ∈ S, ‖r‖ ^ 2 ≤ ⟪φ, (T + W - E • 1) φ⟫ ∧ (T + W - E • 1) (φ - r) = (M + E) • r - W r
  obtain ⟨r, hr, step⟩ :=
    h.invertible M hM ((T + W - E • 1) φ) (sub_mem (h.maps hφ) (S.smul_mem _ hφ))
  --> r : 𝓗;  hr : r ∈ S;  step : T r + M • r = (T + W - E • 1) φ
  refine ⟨r, hr, ?_, by rw [map_sub, ← step]; simp; /-> ⊢ T r + M • r - (T r + W r - E • r) = (M + E) • r - W r -/ module⟩
  --> ⊢ ‖r‖ ^ 2 ≤ ⟪φ, (T + W - E • 1) φ⟫
  have after := lowest.nonneg (sub_mem hφ hr)
  --> after : 0 ≤ ⟪φ - r, (T + W - E • 1) (φ - r)⟫
  have potential : ⟪r, W r⟫ ≤ ‖r‖ * (C * ‖r‖) := by grw [real_inner_le_norm, bounded]
  rw [map_sub, inner_sub_right, inner_sub_left, inner_sub_left, inner_sub_smul r,
    ← isSymmetric_sub_smul (h.positive.1.add h.symmetric) E φ r, real_inner_comm r] at after
  --> after : 0 ≤ ⟪φ, (T + W - E • 1) φ⟫ - ⟪r, (T + W - E • 1) φ⟫ - (⟪r, (T + W - E • 1) φ⟫ - (⟪r, (T + W) r⟫ - E * ‖r‖ ^ 2))
  simp only [← step, LinearMap.add_apply, inner_add_right, real_inner_smul_right,
    real_inner_self_eq_norm_sq] at after ⊢
  --> after : 0 ≤ ⟪φ, T r⟫ + M * ⟪φ, r⟫ - (⟪r, T r⟫ + M * ‖r‖ ^ 2) - (⟪r, T r⟫ + M * ‖r‖ ^ 2 - (⟪r, T r⟫ + ⟪r, W r⟫ - E * ‖r‖ ^ 2))
  --> ⊢ ‖r‖ ^ 2 ≤ ⟪φ, T r⟫ + M * ⟪φ, r⟫
  linarith [h.positive.inner_nonneg_right r, mul_le_mul_of_nonneg_right large.le (sq_nonneg ‖r‖)]

/-- **Weyl's criterion.** There is a ground state, if there is any state at all. -/
theorem IsHamiltonian.nonempty_groundState (h : IsHamiltonian T W S) (ne : ∃ ψ ∈ S, ‖ψ‖ = 1) :
    Nonempty (GroundState (T + W) S) := by
  obtain ⟨C, bounded⟩ := h.bounded
  -- The energies are bounded below, so they have an infimum `E`.
  --> C : ℝ;  bounded : ∀ (φ : 𝓗), ‖W φ‖ ≤ C * ‖φ‖
  obtain ⟨E, hE⟩ : ∃ E, IsGLB ((fun ψ => ⟪ψ, (T + W) ψ⟫) '' {ψ ∈ S | ‖ψ‖ = 1}) E :=
    Real.exists_isGLB (.image _ ne) ⟨-C, forall_mem_image.2 fun ψ ⟨_, norm⟩ => by
      --> ψ : 𝓗;  x✝ : ψ ∈ {ψ | ψ ∈ S ∧ ‖ψ‖ = 1};  left✝ : ψ ∈ S;  norm : ‖ψ‖ = 1  ⊢ -C ≤ ⟪ψ, (T + W) ψ⟫
      grw [LinearMap.add_apply, inner_add_right, ← h.positive.inner_nonneg_right,
        ← neg_le_of_abs_le (abs_real_inner_le_norm ..), bounded]
      --> ⊢ -C ≤ 0 + -(‖ψ‖ * (C * ‖ψ‖))
      simp [norm]⟩
  have lowest : EnergyGe (T + W) S E := fun ψ mem norm => hE.1 ⟨ψ, ⟨mem, norm⟩, rfl⟩
  obtain ⟨M, step⟩ := h.exists_step lowest
  -- We can normalise the states afterwards.
  --> M : ℝ
  --> step : ∀ φ ∈ S, ∃ r ∈ S, ‖r‖ ^ 2 ≤ ⟪φ, (T + W - E • 1) φ⟫ ∧ (T + W - E • 1) (φ - r) = M • r - W r
  suffices ∀ ε > 0, ∃ ψ ∈ S, ‖(T + W - E • 1) ψ‖ < ‖ψ‖ * ε by
    --> this : ∀ ε > 0, ∃ ψ ∈ S, ‖(T + W - E • 1) ψ‖ < ‖ψ‖ * ε
    choose ψ mem small using fun n : ℕ => this (1 / (n + 1)) (by positivity)
    --> ψ : ℕ → 𝓗;  mem : ∀ (n : ℕ), ψ n ∈ S
    --> small : ∀ (n : ℕ), ‖(T + W - E • 1) (ψ n)‖ < ‖ψ n‖ * (1 / (↑n + 1))
    have ne (n) : ψ n ≠ 0 := fun zero => by simpa [zero] using small n
    refine ⟨E, fun n => ‖ψ n‖⁻¹ • ψ n, fun n => S.smul_mem _ (mem n), fun n =>
      norm_smul_inv_norm (ne n), lowest, squeeze_zero_norm (fun n => ?_)
      tendsto_one_div_add_atTop_nhds_zero_nat⟩
    --> n : ℕ  ⊢ ‖(T + W - E • 1) (‖ψ n‖⁻¹ • ψ n)‖ ≤ 1 / (↑n + 1)
    grw [map_smul, norm_smul, small]
    --> ⊢ ‖‖ψ n‖⁻¹‖ * (‖ψ n‖ * (1 / (↑n + 1))) ≤ 1 / (↑n + 1)
    simp [ne]
  -- Take a state whose energy is within `δ²` of `E`. Its step of descent is shorter than `δ`.
  intro ε hε
  --> ε : ℝ;  hε : ε > 0
  obtain ⟨δ, hδ, small⟩ := exists_pos_mul_lt hε (‖M‖ + |C| + ε)
  --> δ : ℝ;  hδ : 0 < δ;  small : (‖M‖ + |C| + ε) * δ < ε
  obtain ⟨_, ⟨φ, ⟨hφ, norm⟩, rfl⟩, -, low⟩ := hE.exists_between_self_add (pow_pos hδ 2)
  --> φ : 𝓗;  hφ : φ ∈ S;  norm : ‖φ‖ = 1;  low : (fun ψ => ⟪ψ, (T + W) ψ⟫) φ < E + δ ^ 2
  obtain ⟨r, hr, short, error⟩ := step φ hφ
  --> r : 𝓗;  hr : r ∈ S;  short : ‖r‖ ^ 2 ≤ ⟪φ, (T + W - E • 1) φ⟫
  --> error : (T + W - E • 1) (φ - r) = M • r - W r
  replace short : ‖r‖ ≤ δ := le_of_sq_le_sq (by rw [inner_sub_smul, norm] at short; linarith) hδ.le
  refine ⟨φ - r, sub_mem hφ hr, ?_⟩
  --> ⊢ ‖(T + W - E • 1) (φ - r)‖ < ‖φ - r‖ * ε
  grw [error, ← norm_sub_norm_le φ, norm_sub_le, bounded, le_abs_self C, norm_smul, short, norm]
  --> ⊢ ‖M‖ * δ + |C| * δ < (1 - δ) * ε
  linarith

-- Left out here: 41 repetitive declarations (IsTameTo, IsTame, bounded, …, deriv_comm).
end Jellium.SumRule
end SumRule.Moments
section SumRule.Wave
open Finset MeasureTheory Module SchwartzMap
open scoped RealInnerProductSpace LineDeriv
namespace Jellium.Ground.Obs
variable {E : Type*} [NormedAddCommGroup E] [NormedSpace ℝ E]

/-- A rapidly decaying function, as an observable. -/
def ofSchwartz (f : 𝓢(E, ℝ)) : Obs E ℝ :=
  ⟨f, fun k => by
    --> ⊢ IsTameTo k fun x => ⇑f
    induction k generalizing f with
    --> ⊢ IsTameTo 0 fun x => ⇑f
    | zero => exact ⟨_, fun _ => f.norm_le_seminorm ℝ⟩
    --> ih : ∀ (f : 𝓢(E, ℝ)), IsTameTo k fun x => ⇑f  ⊢ IsTameTo (k + 1) fun x => ⇑f
    | succ k ih => exact (ih f).succ (fun _ => f.hasFDerivAt) fun y => ih (∂_{y} f)⟩

/-- The observable has the same values. -/
@[simp] theorem coe_ofSchwartz (f : 𝓢(E, ℝ)) : ⇑(ofSchwartz f) = f := rfl

variable [FiniteDimensional ℝ E]

/-- Every derivative of an observable is bounded. -/
theorem exists_norm_iteratedFDeriv_le (f : Obs E ℝ) (n : ℕ) :
    ∃ C, ∀ x, ‖iteratedFDeriv ℝ n f x‖ ≤ C := by
  induction n generalizing f with
  --> ⊢ ∃ C, ∀ (x : E), ‖iteratedFDeriv ℝ 0 (⇑f) x‖ ≤ C
  | zero => exact f.bounded.imp (by simp)
  | succ n ih =>
    --> ih : ∀ (f : Obs E ℝ), ∃ C, ∀ (x : E), ‖iteratedFDeriv ℝ n (⇑f) x‖ ≤ C
    --> ⊢ ∃ C, ∀ (x : E), ‖iteratedFDeriv ℝ (n + 1) (⇑f) x‖ ≤ C
    have smooth := (f.contDiff (n + 1)).fderiv_right (m := n) le_rfl
    --> smooth : ContDiff ℝ (↑n) (fderiv ℝ ⇑f)
    obtain ⟨C, nonneg, le⟩ := exists_opNorm_le_mul (w := fun p : E × (Fin n → E) => ∏ i, ‖p.2 i‖)
      (L := fun p => iteratedFDeriv ℝ n (fderiv ℝ f) p.1 p.2) (fun _ => by positivity) fun y =>
      (ih (∂[y] f)).imp fun C le p => by
        --> y : E;  C : ℝ;  le : ∀ (x : E), ‖iteratedFDeriv ℝ n (⇑(∂[y] f)) x‖ ≤ C;  p : E × (Fin n → E)
        --> ⊢ ‖((iteratedFDeriv ℝ n (fderiv ℝ ⇑f) p.1) p.2) y‖ ≤ C * ∏ i, ‖p.2 i‖
        rw [← iteratedFDeriv_clm_apply_const_apply smooth le_rfl]
        --> ⊢ ‖(iteratedFDeriv ℝ n (fun y_1 => (fderiv ℝ (⇑f) y_1) y) p.1) p.2‖ ≤ C * ∏ i, ‖p.2 i‖
        exact ContinuousMultilinearMap.le_of_opNorm_le (le _) _
    --> C : ℝ;  nonneg : C ≥ 0
    --> le : ∀ (b : E × (Fin n → E)), ‖(iteratedFDeriv ℝ n (fderiv ℝ ⇑f) b.1) b.2‖ ≤ C * ∏ i, ‖b.2 i‖
    exact ⟨C, fun x => norm_iteratedFDeriv_fderiv.ge.trans <|
      ContinuousMultilinearMap.opNorm_le_bound nonneg fun m => le (x, m)⟩

/-- So it multiplies Schwartz functions. -/
@[fun_prop] theorem hasTemperateGrowth (f : Obs E ℝ) : Function.HasTemperateGrowth f :=
  ⟨contDiff_infty.2 f.contDiff, fun n => ⟨0, by simpa using f.exists_norm_iteratedFDeriv_le n⟩⟩

/-- The second derivatives of an observable form a bounded and continuous matrix. -/
theorem exists_hessian (f : Obs E ℝ) : ∃ (A : E → E →L[ℝ] E →L[ℝ] ℝ) (C : ℝ), Continuous A ∧
    (∀ x y z, |A x y z| ≤ C * (‖y‖ * ‖z‖)) ∧ ∀ x y z, ∂[y] (∂[z] f) x = A x y z := by
  obtain ⟨C, le⟩ := f.exists_norm_iteratedFDeriv_le 2
  --> C : ℝ;  le : ∀ (x : E), ‖iteratedFDeriv ℝ 2 (⇑f) x‖ ≤ C
  have smooth := (f.contDiff 2).fderiv_right (m := 1) le_rfl
  --> smooth : ContDiff ℝ 1 (fderiv ℝ ⇑f)
  refine ⟨fderiv ℝ (fderiv ℝ f), C, smooth.continuous_fderiv one_ne_zero, fun x y z => ?_,
    fun x y z => ?_⟩
  --> x y z : E  ⊢ |((fderiv ℝ (fderiv ℝ ⇑f) x) y) z| ≤ C * (‖y‖ * ‖z‖)
  · simpa [iteratedFDeriv_two_apply] using ContinuousMultilinearMap.le_of_opNorm_le (le x) ![y, z]
  --> x y z : E  ⊢ (∂[y] (∂[z] f)) x = ((fderiv ℝ (fderiv ℝ ⇑f) x) y) z
  · change fderiv ℝ (fun x => fderiv ℝ f x z) x y = _
    --> ⊢ (fderiv ℝ (fun x => (fderiv ℝ (⇑f) x) z) x) y = ((fderiv ℝ (fderiv ℝ ⇑f) x) y) z
    simp [fderiv_clm_apply (smooth.differentiable one_ne_zero x)]

end Jellium.Ground.Obs

namespace Jellium.SumRule

open Ground

variable {d N : ℕ}

/-- A wave function of `N` particles. -/
def Wave (d N : ℕ) := 𝓢(Config d N, ℝ)

noncomputable instance : AddCommGroup (Wave d N) := inferInstanceAs (AddCommGroup 𝓢(Config d N, ℝ))
noncomputable instance : Module ℝ (Wave d N) := inferInstanceAs (Module ℝ 𝓢(Config d N, ℝ))
instance : FunLike (Wave d N) (Config d N) ℝ := inferInstanceAs (FunLike 𝓢(Config d N, ℝ) _ _)
instance : IsZeroApply (Wave d N) (Config d N) ℝ := ⟨fun _ => rfl⟩
instance : IsAddApply (Wave d N) (Config d N) ℝ := ⟨fun _ _ _ => rfl⟩
instance : IsSubApply (Wave d N) (Config d N) ℝ := ⟨fun _ _ _ => rfl⟩
instance : IsSMulApply ℝ (Wave d N) (Config d N) ℝ := ⟨fun _ _ _ => rfl⟩
instance : ContinuousMapClass (Wave d N) (Config d N) ℝ := ⟨SchwartzMap.continuous⟩

variable (f : Obs (Config d N) ℝ) (φ ψ : Wave d N) (x y z : Config d N)

/-- A wave is determined by its values. -/
@[ext] theorem Wave.ext {φ ψ : Wave d N} (h : ∀ x, φ x = ψ x) : φ = ψ := DFunLike.ext φ ψ h

/-- A wave lies in `L²`. -/
theorem Wave.memLp : MemLp ψ 2 := SchwartzMap.memLp ψ 2 volume

/-- So its total probability is finite. -/
@[fun_prop] theorem Wave.integrable_sq : Integrable fun x => ψ x ^ 2 := ψ.memLp.integrable_sq

noncomputable instance Wave.core : InnerProductSpace.Core ℝ (Wave d N) where
  inner φ ψ := ∫ x, φ x * ψ x
  conj_inner_symm := by simp [mul_comm]
  re_inner_nonneg _ := integral_nonneg fun _ => mul_self_nonneg _
  add_left φ χ ψ := by
    --> ⊢ ∫ (x : Config d N), (φ + χ) x * ψ x = (∫ (x : Config d N), φ x * ψ x) + ∫ (x : Config d N), χ x * ψ x
    simpa [add_mul] using
      integral_add (φ.memLp.integrable_mul ψ.memLp) (χ.memLp.integrable_mul ψ.memLp)
  smul_left := by simp [mul_assoc, integral_const_mul]
  definite ψ zero := Wave.ext fun x => by_contra fun ne => zero.not_gt <| by
    --> ⊢ 0 < ∫ (x : Config d N), ψ x * ψ x
    simpa only [sq] using integral_pos_of_integrable_nonneg_nonzero (by fun_prop) ψ.integrable_sq
      (fun _ => sq_nonneg _) (pow_ne_zero 2 ne)

noncomputable instance : NormedAddCommGroup (Wave d N) := Wave.core.toNormedAddCommGroup
noncomputable instance : InnerProductSpace ℝ (Wave d N) := .ofCore _

/-- The inner product is the usual overlap. -/
theorem Wave.inner_eq : ⟪φ, ψ⟫ = ∫ x, φ x * ψ x := rfl

/-- The square of the norm is the total probability. -/
theorem Wave.norm_sq : ‖ψ‖ ^ 2 = ∫ x, ψ x ^ 2 := by
  simp only [← real_inner_self_eq_norm_mul_norm, Wave.inner_eq, sq]

/-! ## Positions and momenta -/

/-- A function of the position of particle `i`. -/
noncomputable abbrev particle (i : Fin N) : Obs (Point d) ℝ →ₐ[ℝ] Obs (Config d N) ℝ :=
  Obs.pull (.proj i) 0

/-- Multiplication by an observable. -/
noncomputable def times : Obs (Config d N) ℝ →ₗ[ℝ] End ℝ (Wave d N) where
  toFun f := (bilinLeftCLM (.flip (.mul ℝ ℝ)) f.hasTemperateGrowth).toLinearMap
  map_add' f g := by ext; /-> x✝¹ : 𝓢(Config d N, ℝ)  ⊢ (↑(bilinLeftCLM (ContinuousLinearMap.mul ℝ ℝ).flip ⋯) x✝¹) x✝ = ((↑(bilinLeftCLM (ContinuousLinearMap.mul ℝ ℝ).flip ⋯) + ↑(bilinLeftCLM (ContinuousLinearMap.mul ℝ ℝ).flip ⋯)) x✝¹) x✝ -/ exact add_mul ..
  map_smul' c f := by ext; /-> x✝¹ : 𝓢(Config d N, ℝ)  ⊢ (↑(bilinLeftCLM (ContinuousLinearMap.mul ℝ ℝ).flip ⋯) x✝¹) x✝ = (((RingHom.id ℝ) c • ↑(bilinLeftCLM (ContinuousLinearMap.mul ℝ ℝ).flip ⋯)) x✝¹) x✝ -/ exact mul_assoc ..

/-- The derivative along a direction of configuration space. -/
protected noncomputable def Wave.deriv : Config d N →ₗ[ℝ] End ℝ (Wave d N) where
  toFun y := (LineDeriv.lineDerivOpCLM ℝ 𝓢(Config d N, ℝ) y).toLinearMap
  map_add' y z := by ext ψ x; /-> ψ : 𝓢(Config d N, ℝ)  ⊢ (↑(LineDeriv.lineDerivOpCLM ℝ 𝓢(Config d N, ℝ) (y + z)) ψ) x = ((↑(LineDeriv.lineDerivOpCLM ℝ 𝓢(Config d N, ℝ) y) + ↑(LineDeriv.lineDerivOpCLM ℝ 𝓢(Config d N, ℝ) z)) ψ) x -/ exact (fderiv ℝ ψ x).map_add y z
  map_smul' c y := by ext ψ x; /-> ψ : 𝓢(Config d N, ℝ)  ⊢ (↑(LineDeriv.lineDerivOpCLM ℝ 𝓢(Config d N, ℝ) (c • y)) ψ) x = (((RingHom.id ℝ) c • ↑(LineDeriv.lineDerivOpCLM ℝ 𝓢(Config d N, ℝ) y)) ψ) x -/ exact (fderiv ℝ ψ x).map_smul c y

@[inherit_doc] scoped notation:max "∇[" y "]" => Jellium.SumRule.Wave.deriv y

/-- An observable multiplies a wave point by point. -/
@[simp] theorem times_apply : times f ψ x = f x * ψ x := rfl

/-- The constant 1 acts as the identity. -/
@[simp] theorem times_one : times 1 ψ = ψ := Wave.ext fun _ => one_mul _

/-- To multiply by a square is to multiply twice. -/
theorem times_sq : times (f ^ 2) ψ = times f (times f ψ) := Wave.ext (by simp [sq, mul_assoc])

/-- Leibniz's rule, which is also Heisenberg's. -/
theorem Wave.deriv_times : ∇[y] (times f ψ) = times f (∇[y] ψ) + times (∂[y] f) ψ :=
  Wave.ext fun x => congr($(∂[y].leibniz f (.ofSchwartz ψ)) x).trans congr(_ + $(mul_comm ..))

/-- Derivatives commute. -/
theorem Wave.deriv_comm : ∇[y] (∇[z] ψ) = ∇[z] (∇[y] ψ) :=
  Wave.ext fun x => congr($((Obs.ofSchwartz ψ).deriv_comm y z) x)

/-- Integration by parts. -/
theorem Wave.inner_deriv : ⟪φ, ∇[y] ψ⟫ = -⟪∇[y] φ, ψ⟫ := by
  rw [Wave.inner_eq, Wave.inner_eq]
  --> ⊢ ∫ (x : Config d N), φ x * ((Wave.deriv y) ψ) x = -∫ (x : Config d N), ((Wave.deriv y) φ) x * ψ x
  exact integral_mul_lineDerivOp_right_eq_neg_left φ ψ y

/-- The mean of an observable. -/
theorem inner_times : ⟪ψ, times f ψ⟫ = ∫ x, f x * ψ x ^ 2 := by
  simp only [Wave.inner_eq, times_apply, sq, mul_left_comm]

/-- A real function is a symmetric operator. -/
theorem isSymmetric_times : (times f).IsSymmetric := fun φ ψ => by
  --> ⊢ ⟪(times f) φ, ψ⟫ = ⟪φ, (times f) ψ⟫
  simp only [Wave.inner_eq, times_apply, mul_assoc, mul_left_comm]

/-- A bounded function is a bounded operator. -/
theorem norm_times_le {f : Obs (Config d N) ℝ} {C : ℝ} (le : ∀ x, |f x| ≤ C) (ψ : Wave d N) :
    ‖times f ψ‖ ≤ C * ‖ψ‖ := by
  refine le_of_sq_le_sq ?_ (mul_nonneg ((abs_nonneg _).trans (le 0)) (norm_nonneg _))
  --> ⊢ ‖(times f) ψ‖ ^ 2 ≤ (C * ‖ψ‖) ^ 2
  rw [mul_pow, Wave.norm_sq, Wave.norm_sq, ← integral_const_mul]
  --> ⊢ ∫ (x : Config d N), ((times f) ψ) x ^ 2 ≤ ∫ (a : Config d N), C ^ 2 * ψ a ^ 2
  refine integral_mono (by fun_prop) (by fun_prop) fun x => ?_
  --> x : Config d N  ⊢ ((times f) ψ) x ^ 2 ≤ C ^ 2 * ψ x ^ 2
  grw [← le x]
  --> ⊢ ((times f) ψ) x ^ 2 ≤ |f x| ^ 2 * ψ x ^ 2
  simp [mul_pow]

/-- Every observable has a finite mean. -/
theorem integrable_mul_sq : Integrable fun x => f x * ψ x ^ 2 :=
  ψ.integrable_sq.bdd_mul (by fun_prop) (.of_forall f.bounded.choose_spec.2)

/-- An inequality between observables carries over to their means. -/
theorem inner_times_le {f g : Obs (Config d N) ℝ} {c : ℝ} {ψ : Wave d N} (norm : ‖ψ‖ = 1)
    (le : ∀ x, f x + c ≤ g x) : ⟪ψ, times f ψ⟫ + c ≤ ⟪ψ, times g ψ⟫ := by
  have : 0 ≤ ⟪ψ, times (g - (f + c • 1)) ψ⟫ := inner_times .. ▸
    integral_nonneg fun x => mul_nonneg (by simpa using le x) (sq_nonneg _)
  simpa [inner_sub_right, inner_add_right, real_inner_smul_right, norm] using this

/-! ## The Hamiltonian -/

/-- The displacement of one particle along one axis. -/
noncomputable def axis (a : Fin N × Fin d) : Config d N := Pi.single a.1 (.single a.2 1)

/-- The kinetic energy, `-Δ / 2`. -/
noncomputable def kinetic : End ℝ (Wave d N) := (-1 / 2 : ℝ) • ∑ a, ∇[axis a] * ∇[axis a]

/-- The Hamiltonian for the potential energy `W`. -/
noncomputable def hamiltonian (W : Obs (Config d N) ℝ) : End ℝ (Wave d N) := kinetic + times W

/-- The kinetic energy acts by second derivatives along the axes. -/
theorem kinetic_apply : kinetic ψ = (-1 / 2 : ℝ) • ∑ a, ∇[axis a] (∇[axis a] ψ) := by
  simp [kinetic]

/-- The kinetic energy is half the square of the gradient. -/
theorem inner_kinetic : ⟪φ, kinetic ψ⟫ = (∑ a, ⟪∇[axis a] φ, ∇[axis a] ψ⟫) / 2 := by
  simp only [kinetic_apply, real_inner_smul_right, inner_sum, φ.inner_deriv, sum_neg_distrib]
  --> ⊢ -1 / 2 * -∑ x, ⟪(Wave.deriv (axis x)) φ, (Wave.deriv (axis x)) ψ⟫ = (∑ x, ⟪(Wave.deriv (axis x)) φ, (Wave.deriv (axis x)) ψ⟫) / 2
  ring

/-- The kinetic energy is symmetric and nonnegative. -/
theorem isPositive_kinetic : (kinetic : End ℝ (Wave d N)).IsPositive :=
  ⟨fun φ ψ => by rw [real_inner_comm]; simp only [inner_kinetic, real_inner_comm], fun ψ => by
    --> ⊢ 0 ≤ RCLike.re ⟪kinetic ψ, ψ⟫
    simp only [real_inner_comm ψ, inner_kinetic, real_inner_self_eq_norm_sq, RCLike.re_to_real]
    --> ⊢ 0 ≤ (∑ x, ‖(Wave.deriv (axis x)) ψ‖ ^ 2) / 2
    positivity⟩

/-- The mean energy has a kinetic and a potential part. -/
theorem inner_hamiltonian : ⟪ψ, hamiltonian f ψ⟫ = ⟪ψ, kinetic ψ⟫ + ⟪ψ, times f ψ⟫ :=
  inner_add_right ..

/-- This is the energy of our problem. -/
theorem inner_hamiltonian_eq_meanEnergy : ⟪ψ, hamiltonian f ψ⟫ = meanEnergy f ψ := by
  rw [inner_hamiltonian, inner_kinetic, inner_times]
  --> ⊢ (∑ a, ⟪(Wave.deriv (axis a)) ψ, (Wave.deriv (axis a)) ψ⟫) / 2 + ∫ (x : Config d N), f x * ψ x ^ 2 = meanEnergy ⇑f ⇑ψ
  simp only [real_inner_self_eq_norm_sq, Wave.norm_sq]
  --> ⊢ (∑ x, ∫ (x_1 : Config d N), ((Wave.deriv (axis x)) ψ) x_1 ^ 2) / 2 + ∫ (x : Config d N), f x * ψ x ^ 2 = meanEnergy ⇑f ⇑ψ
  rw [← integral_finsetSum _ fun _ _ => Wave.integrable_sq _, ← one_div_mul_eq_div]
  --> ⊢ (1 / 2 * ∫ (a : Config d N), ∑ i, ((Wave.deriv (axis i)) ψ) a ^ 2) + ∫ (x : Config d N), f x * ψ x ^ 2 = meanEnergy ⇑f ⇑ψ
  simp only [Fintype.sum_prod_type]
  --> ⊢ (1 / 2 * ∫ (a : Config d N), ∑ x, ∑ y, ((Wave.deriv (axis (x, y))) ψ) a ^ 2) + ∫ (x : Config d N), f x * ψ x ^ 2 = meanEnergy ⇑f ⇑ψ
  rfl

/-- The kinetic energy conserves momentum. -/
theorem kinetic_deriv : kinetic (∇[y] ψ) = ∇[y] (kinetic ψ) := by
  simp only [kinetic_apply, map_smul, map_sum, Wave.deriv_comm _ y]

/-- Leibniz's rule for the Laplacian. -/
theorem kinetic_times : kinetic (times f ψ) = times f (kinetic ψ) -
    ∑ a, (times (∂[axis a] f) (∇[axis a] ψ) + (1 / 2 : ℝ) • times (∂[axis a] (∂[axis a] f)) ψ) := by
  simp only [kinetic_apply, Wave.deriv_times, map_add, map_smul, map_sum, smul_sum,
    ← sum_sub_distrib]
  --> ⊢ ∑ x, (-1 / 2) • ((times f) ((Wave.deriv (axis x)) ((Wave.deriv (axis x)) ψ)) + (times (∂[axis x] f)) ((Wave.deriv (axis x)) ψ) + ((times (∂[axis x] f)) ((Wave.deriv (axis x)) ψ) + (times (∂[axis x] (∂[axis x] f))) ψ)) = ∑ x, ((-1 / 2) • (times f) ((Wave.deriv (axis x)) ((Wave.deriv (axis x)) ψ)) - ((times (∂[axis x] f)) ((Wave.deriv (axis x)) ψ) + (1 / 2) • (times (∂[axis x] (∂[axis x] f))) ψ))
  exact sum_congr rfl fun a _ => by module

/-- Only the kinetic energy changes a function of the positions. -/
theorem lie_hamiltonian_times (W : Obs (Config d N) ℝ) :
    ⁅hamiltonian W, times f⁆ ψ = kinetic (times f ψ) - times f (kinetic ψ) := by
  ext x
  --> x : Config d N  ⊢ (⁅hamiltonian W, times f⁆ ψ) x = (kinetic ((times f) ψ) - (times f) (kinetic ψ)) x
  simp [hamiltonian, Ring.lie_def, mul_left_comm]

/-! ## Statistics -/

/-- The wave functions that change sign when two particles of the same spin are exchanged. If all
spins differ, then this is no condition, and the lowest state is that of bosons. -/
def fermions {σ : Type*} (spin : Fin N → σ) : Submodule ℝ (Wave d N) where
  carrier := {ψ | ∀ i j, i ≠ j → spin i = spin j → ∀ x, ψ (x ∘ Equiv.swap i j) = -ψ x}
  zero_mem' := by simp
  add_mem' := by simp +contextual [add_comm]
  smul_mem' := by simp +contextual

/-- `f` treats all particles alike. -/
def IsImpartial (f : Config d N → ℝ) : Prop := ∀ (π : Equiv.Perm (Fin N)) x, f (x ∘ π) = f x

end Jellium.SumRule

end SumRule.Wave

section SumRule.Fermions

/-! # The ground state of fermions

Here we check that `SumRule.Moments` applies to fermions in any smooth and bounded potential. A
first reading needs only two statements: `nonempty_groundState` and `cubic_times_nonneg`. -/

open Filter Finset Module Real SchwartzMap
open scoped RealInnerProductSpace LineDeriv FourierTransform

namespace Jellium.SumRule

open Ground

variable {d N : ℕ} {σ : Type*} {spin : Fin N → σ} {W f : Obs (Config d N) ℝ} {M ω ε : ℝ}

/-! ## The Hamiltonian respects the statistics -/

/-- The exchange of particles `i` and `j`. -/
noncomputable def exchange (i j : Fin N) : End ℝ (Wave d N) :=
  (compCLMOfContinuousLinearEquiv ℝ
    (LinearEquiv.funCongrLeft ℝ (Point d) (Equiv.swap i j)).toContinuousLinearEquiv).toLinearMap

/-- Exchanging two fermions of the same spin changes the sign. -/
theorem mem_fermions {ψ : Wave d N} :
    ψ ∈ fermions spin ↔ ∀ i j, i ≠ j → spin i = spin j → exchange i j ψ = -ψ := by
  simp only [Wave.ext_iff]
  --> ⊢ ψ ∈ fermions spin ↔ ∀ (i j : Fin N), i ≠ j → spin i = spin j → ∀ (x : Config d N), ((exchange i j) ψ) x = (-ψ) x
  rfl

/-- The kinetic energy commutes with exchanges. -/
theorem exchange_kinetic (i j : Fin N) (ψ : Wave d N) :
    exchange i j (kinetic ψ) = kinetic (exchange i j ψ) := by
  let swap := (Equiv.swap i j).prodCongr (.refl (Fin d))
  have deriv (a φ) : ∇[axis a] (exchange i j φ) = exchange i j (∇[axis (swap a)] φ) := by
    rw [show axis (swap a) = axis a ∘ Equiv.swap i j by simp [axis, swap, Pi.single_comp_equiv]]
    --> ⊢ (Wave.deriv (axis a)) ((exchange i j) φ) = (exchange i j) ((Wave.deriv (axis a ∘ ⇑(Equiv.swap i j))) φ)
    exact lineDerivOp_compCLMOfContinuousLinearEquiv ℝ ..
  simp only [kinetic_apply, map_smul, map_sum, deriv]
  --> ⊢ (-1 / 2) • ∑ x, (exchange i j) ((Wave.deriv (axis x)) ((Wave.deriv (axis x)) ψ)) = (-1 / 2) • ∑ x, (exchange i j) ((Wave.deriv (axis (swap x))) ((Wave.deriv (axis (swap x))) ψ))
  rw [← swap.sum_comp]

/-- A factor that treats all particles alike keeps them fermions. -/
theorem IsImpartial.mapsTo_times (h : IsImpartial f) :
    Set.MapsTo (times f) (fermions (d := d) spin) (fermions (d := d) spin) :=
  fun ψ odd i j ne same x => by simp [h _, odd i j ne same]

/-- So does a Hamiltonian with such a potential. -/
theorem IsImpartial.mapsTo_hamiltonian (h : IsImpartial W) :
    Set.MapsTo (hamiltonian W) (fermions (d := d) spin) (fermions (d := d) spin) := fun ψ odd =>
  add_mem (mem_fermions.2 fun i j ne same => by
    --> ⊢ (exchange i j) (kinetic ψ) = -kinetic ψ
    rw [exchange_kinetic, mem_fermions.1 odd i j ne same, map_neg]) (h.mapsTo_times odd)

/-! ## Existence -/

/-- To invert `-Δ / 2 + M`, divide the Fourier transform by `p ^ 2 / 2 + M`. -/
theorem exists_resolvent {E ι : Type*} [NormedAddCommGroup E] [InnerProductSpace ℝ E] [Fintype ι]
    [FiniteDimensional ℝ E] (u : ι → E) (hM : 0 < M) (φ : 𝓢(E, ℂ)) :
    ∃ r : 𝓢(E, ℂ), (-1 / 2 : ℝ) • ∑ a, ∂_{u a} (∂_{u a} r) + M • r = φ := by
  borelize E
  --> this✝¹ : MeasurableSpace E;  this✝ : BorelSpace E
  let symbol (p : E) := (∑ a, (2 * π * ⟪p, u a⟫) ^ 2) / 2 + M
  have growth : symbol⁻¹.HasTemperateGrowth := by
    let L : E →L[ℝ] EuclideanSpace ℝ ι :=
      (EuclideanSpace.equiv ι ℝ).symm ∘L .pi fun a => (π * √(2 / M)) • innerSL ℝ (u a)
    have eq : symbol⁻¹ = fun p => (1 + ‖L p‖ ^ 2) ^ (-1 : ℝ) * M⁻¹ := funext fun p => by
      --> p : E  ⊢ symbol⁻¹ p = (1 + ‖L p‖ ^ 2) ^ (-1) * M⁻¹
      simp [symbol, L, EuclideanSpace.real_norm_sq_eq, mul_pow, div_pow, hM.le, ← mul_sum,
        rpow_neg_one, real_inner_comm p, field, add_comm]
    exact eq ▸ ((Function.hasTemperateGrowth_one_add_norm_sq_rpow _ _).comp
      L.hasTemperateGrowth).mul (.const _)
  have transform (r : 𝓢(E, ℂ)) (p) :
      𝓕 ((-1 / 2 : ℝ) • ∑ a, ∂_{u a} (∂_{u a} r) + M • r) p = symbol p • 𝓕 r p := by
    have each (a) : 𝓕 (∂_{u a} (∂_{u a} r)) p = -(2 * π * ⟪p, u a⟫) ^ 2 * 𝓕 r p := by
      simp [fourier_lineDerivOp_eq, Function.hasTemperateGrowth_inner_left]
      --> ⊢ 2 * ↑π * Complex.I * (↑⟪p, u a⟫ * (2 * ↑π * Complex.I * (↑⟪p, u a⟫ * (𝓕 r) p))) = -((2 * ↑π * ↑⟪p, u a⟫) ^ 2 * (𝓕 r) p)
      grind [Complex.I_sq]
    --> each : ∀ (a : ι), (𝓕 (∂_{u a} (∂_{u a} r))) p = -(2 * ↑π * ↑⟪p, u a⟫) ^ 2 * (𝓕 r) p
    simp [symbol, each, ← sum_mul]
    --> ⊢ -(-1 / 2 * ((∑ i, (2 * ↑π * ↑⟪p, u i⟫) ^ 2) * (𝓕 r) p)) + ↑M * (𝓕 r) p = ((∑ x, (2 * ↑π * ↑⟪p, u x⟫) ^ 2) / 2 + ↑M) * (𝓕 r) p
    ring
  --> transform : ∀ (r : 𝓢(E, ℂ)) (p : E), (𝓕 ((-1 / 2) • ∑ a, ∂_{u a} (∂_{u a} r) + M • r)) p = symbol p • (𝓕 r) p
  refine ⟨𝓕⁻ (smulLeftCLM ℂ symbol⁻¹ (𝓕 φ)), (FourierTransform.fourierEquiv ℂ _).injective <|
    SchwartzMap.ext fun p => (transform _ p).trans ?_⟩
  --> p : E
  --> ⊢ symbol p • (𝓕 (𝓕⁻ ((smulLeftCLM ℂ symbol⁻¹) (𝓕 φ)))) p = ((FourierTransform.fourierEquiv ℂ 𝓢(E, ℂ)) φ) p
  rw [FourierTransform.fourier_fourierInv_eq, smulLeftCLM_apply_apply growth]
  --> ⊢ symbol p • symbol⁻¹ p • (𝓕 φ) p = ((FourierTransform.fourierEquiv ℂ 𝓢(E, ℂ)) φ) p
  exact smul_inv_smul₀ (by positivity) _

/-- The same, for real functions on configuration space. -/
theorem kinetic_add_surjective (hM : 0 < M) (φ : Wave d N) : ∃ r, kinetic r + M • r = φ := by
  let e := toEuclidean (E := Config d N)
  let back : 𝓢(_, ℂ) →ₗ[ℝ] Wave d N :=
    (compCLMOfContinuousLinearEquiv ℝ e ∘L postcompCLM Complex.reCLM).toLinearMap
  have deriv (y r) : ∇[y] (back r) = back (∂_{e y} r) := Wave.ext fun x =>
    congr($((Complex.reCLM.hasFDerivAt.comp x ((r.hasFDerivAt _).comp x e.hasFDerivAt)).fderiv) y)
  --> deriv : ∀ (y : Config d N) (r : 𝓢(EuclideanSpace ℝ (Fin (finrank ℝ (Config d N))), ℂ)), (Wave.deriv y) (back r) = back (∂_{e y} r)
  obtain ⟨r, hr⟩ := exists_resolvent (fun a => e (axis a)) hM
    (compCLMOfContinuousLinearEquiv ℝ e.symm (postcompCLM Complex.ofRealCLM φ))
  --> r : 𝓢(EuclideanSpace ℝ (Fin (finrank ℝ (Config d N))), ℂ)
  --> hr : (-1 / 2) • ∑ a, ∂_{e (axis a)} (∂_{e (axis a)} r) + M • r = (compCLMOfContinuousLinearEquiv ℝ e.symm) ((postcompCLM Complex.ofRealCLM) φ)
  refine ⟨back r, ?_⟩
  --> ⊢ kinetic (back r) + M • back r = φ
  simp only [kinetic_apply, deriv, ← map_sum back, ← map_smul back, ← map_add back, hr]
  --> ⊢ back ((compCLMOfContinuousLinearEquiv ℝ e.symm) ((postcompCLM Complex.ofRealCLM) φ)) = φ
  exact Wave.ext fun x => congrArg φ (e.symm_apply_apply x)

/-- **Fermions have a ground state**, in any smooth and bounded potential. -/
theorem nonempty_groundState (hW : IsImpartial W) (ne : ∃ ψ ∈ fermions (d := d) spin, ‖ψ‖ = 1) :
    Nonempty (GroundState (hamiltonian W) (fermions spin)) := by
  refine IsHamiltonian.nonempty_groundState ⟨isPositive_kinetic, isSymmetric_times W,
    W.bounded.imp fun _ h => norm_times_le h.2, hW.mapsTo_hamiltonian, fun M hM φ odd => ?_⟩ ne
  --> M : ℝ;  hM : M > 0;  φ : Wave d N;  odd : φ ∈ fermions spin
  --> ⊢ ∃ r ∈ fermions spin, kinetic r + M • r = φ
  obtain ⟨r, rfl⟩ := kinetic_add_surjective hM φ
  --> r : Wave d N;  odd : kinetic r + M • r ∈ fermions spin
  --> ⊢ ∃ r_1 ∈ fermions spin, kinetic r_1 + M • r_1 = kinetic r + M • r
  refine ⟨r, mem_fermions.2 fun i j ne same => ?_, rfl⟩
  -- The even part of the solution would have a negative kinetic energy.
  --> i j : Fin N;  ne : i ≠ j;  same : spin i = spin j  ⊢ (exchange i j) r = -r
  have even : kinetic (exchange i j r + r) = -M • (exchange i j r + r) := by
    have := mem_fermions.1 odd i j ne same
    --> this : (exchange i j) (kinetic r + M • r) = -(kinetic r + M • r)
    simp only [map_add, map_smul, exchange_kinetic] at this ⊢
    --> this : kinetic ((exchange i j) r) + M • (exchange i j) r = -(kinetic r + M • r)
    --> ⊢ kinetic ((exchange i j) r) + kinetic r = -M • ((exchange i j) r + r)
    linear_combination (norm := module) this
  have := isPositive_kinetic.inner_nonneg_right (exchange i j r + r)
  --> this : 0 ≤ ⟪(exchange i j) r + r, kinetic ((exchange i j) r + r)⟫
  rw [even, real_inner_smul_right] at this
  --> this : 0 ≤ -M * ⟪(exchange i j) r + r, (exchange i j) r + r⟫
  exact eq_neg_of_add_eq_zero_left (real_inner_self_nonpos.1 (by nlinarith))

/-! ## Two derivatives stay bounded -/

/-- The sequences of wave functions whose derivatives up to a given order have bounded norms. -/
noncomputable def sobolev : ℕ → Submodule ℝ (ℕ → Wave d N)
  | 0 => { carrier := {ψ | ∃ C, ∀ n, ‖ψ n‖ ≤ C}
           zero_mem' := ⟨0, by simp⟩
           add_mem' := fun ⟨_, h⟩ ⟨_, h'⟩ => ⟨_, fun n => norm_add_le_of_le (h n) (h' n)⟩
           smul_mem' := fun c _ ⟨C, h⟩ => ⟨‖c‖ * C, fun n => by grw [Pi.smul_apply, norm_smul, h]⟩ }
  | m + 1 => sobolev m ⊓ ⨅ a, (sobolev m).comap (∇[axis a].compLeft ℕ)

variable {m : ℕ} {ψ : ℕ → Wave d N}

/-- To gain an order, we must also bound the derivative along each axis. -/
theorem mem_sobolev_succ :
    ψ ∈ sobolev (m + 1) ↔ ψ ∈ sobolev m ∧ ∀ a, (fun n => ∇[axis a] (ψ n)) ∈ sobolev m :=
  and_congr_right' (Submodule.mem_iInf _)

/-- A smooth and bounded factor costs no derivative. -/
theorem times_mem_sobolev (h : ψ ∈ sobolev m) (f : Obs (Config d N) ℝ) :
    (fun n => times f (ψ n)) ∈ sobolev m := by
  induction m generalizing f ψ with
  | zero =>
    --> h : ψ ∈ sobolev 0  ⊢ (fun n => (times f) (ψ n)) ∈ sobolev 0
    obtain ⟨⟨B, h⟩, C, pos, le⟩ := And.intro h f.bounded
    --> B : ℝ;  h : ∀ (n : ℕ), ‖ψ n‖ ≤ B;  C : ℝ;  pos : C > 0;  le : ∀ (x : Config d N), ‖f x‖ ≤ C
    exact ⟨C * B, fun n => by grw [norm_times_le le, h]⟩
  | succ m ih =>
    --> ih : ∀ {ψ : ℕ → Wave d N}, ψ ∈ sobolev m → ∀ (f : Obs (Config d N) ℝ), (fun n => (times f) (ψ n)) ∈ sobolev m
    --> h : ψ ∈ sobolev (m + 1)  ⊢ (fun n => (times f) (ψ n)) ∈ sobolev (m + 1)
    simp only [mem_sobolev_succ, Wave.deriv_times] at h ⊢
    --> h : ψ ∈ sobolev m ∧ ∀ (a : Fin N × Fin d), (fun n => (Wave.deriv (axis a)) (ψ n)) ∈ sobolev m
    --> ⊢ (fun n => (times f) (ψ n)) ∈ sobolev m ∧ ∀ (a : Fin N × Fin d), (fun n => (times f) ((Wave.deriv (axis a)) (ψ n)) + (times (∂[axis a] f)) (ψ n)) ∈ sobolev m
    exact ⟨ih h.1 f, fun a => add_mem (ih (h.2 a) f) (ih h.1 _)⟩

/-- A current costs one derivative. -/
theorem current_mem_sobolev (h : ψ ∈ sobolev (m + 1)) (W f : Obs (Config d N) ℝ) :
    (fun n => ⁅hamiltonian W, times f⁆ (ψ n)) ∈ sobolev m := by
  obtain ⟨value, deriv⟩ := mem_sobolev_succ.1 h
  --> value : ψ ∈ sobolev m
  --> deriv : ∀ (a : Fin N × Fin d), (fun n => (Wave.deriv (axis a)) (ψ n)) ∈ sobolev m
  simp only [lie_hamiltonian_times, kinetic_times, sub_sub_cancel_left, ← sum_neg_distrib, ← sum_fn]
  --> ⊢ (∑ c, fun a => -((times (∂[axis c] f)) ((Wave.deriv (axis c)) (ψ a)) + (1 / 2) • (times (∂[axis c] (∂[axis c] f))) (ψ a))) ∈ sobolev m
  exact sum_mem fun a _ => neg_mem <|
    add_mem (times_mem_sobolev (deriv a) _) (Submodule.smul_mem _ _ (times_mem_sobolev value _))

/-- The kinetic energy bounds each first derivative. -/
theorem norm_deriv_sq_le (a : Fin N × Fin d) (φ : Wave d N) :
    ‖∇[axis a] φ‖ ^ 2 ≤ 2 * ⟪φ, kinetic φ⟫ := by
  rw [inner_kinetic, mul_div_cancel₀ _ two_ne_zero, ← real_inner_self_eq_norm_sq]
  --> ⊢ ⟪(Wave.deriv (axis a)) φ, (Wave.deriv (axis a)) φ⟫ ≤ ∑ a, ⟪(Wave.deriv (axis a)) φ, (Wave.deriv (axis a)) φ⟫
  exact single_le_sum (fun a _ => real_inner_self_nonneg (x := ∇[axis a] φ)) (mem_univ a)

/-- The Laplacian bounds every second derivative. -/
theorem norm_deriv_deriv_le (a b : Fin N × Fin d) (φ : Wave d N) :
    ‖∇[axis b] (∇[axis a] φ)‖ ≤ 2 * ‖kinetic φ‖ := by
  refine le_of_sq_le_sq ?_ (by positivity)
  --> ⊢ ‖(Wave.deriv (axis b)) ((Wave.deriv (axis a)) φ)‖ ^ 2 ≤ (2 * ‖kinetic φ‖) ^ 2
  grw [norm_deriv_sq_le, mul_pow, ← real_inner_self_eq_norm_sq, inner_kinetic (kinetic φ),
    single_le_sum (fun a _ => isPositive_kinetic.inner_nonneg_right (∇[axis a] φ)) (mem_univ a)]
  --> ⊢ 2 * ∑ x, ⟪(Wave.deriv (axis x)) φ, kinetic ((Wave.deriv (axis x)) φ)⟫ ≤ 2 ^ 2 * ((∑ a, ⟪(Wave.deriv (axis a)) (kinetic φ), (Wave.deriv (axis a)) φ⟫) / 2)
  simp only [kinetic_deriv, real_inner_comm]
  --> ⊢ 2 * ∑ x, ⟪(Wave.deriv (axis x)) φ, (Wave.deriv (axis x)) (kinetic φ)⟫ ≤ 2 ^ 2 * ((∑ x, ⟪(Wave.deriv (axis x)) φ, (Wave.deriv (axis x)) (kinetic φ)⟫) / 2)
  linarith

/-- Schrödinger's equation bounds the Laplacian. -/
theorem GroundState.mem_sobolev {S} (G : GroundState (hamiltonian W) S) : G.ψ ∈ sobolev 2 := by
  have value : G.ψ ∈ sobolev 0 := ⟨1, fun n => (G.norm n).le⟩
  have error : (fun n => (hamiltonian W - G.energy • 1) (G.ψ n)) ∈ sobolev 0 :=
    G.schrodinger.norm.bddAbove_range.imp fun _ => Set.forall_mem_range.1
  obtain ⟨C, le⟩ : (fun n => kinetic (G.ψ n)) ∈ sobolev 0 := by
    simpa [hamiltonian, Pi.add_def] using add_mem error (times_mem_sobolev value (G.energy • 1 - W))
  have first (a) : (fun n => ∇[axis a] (G.ψ n)) ∈ sobolev 0 := ⟨√(2 * (1 * C)), fun n =>
    le_sqrt_of_sq_le (by grw [norm_deriv_sq_le, real_inner_le_norm, G.norm, le])⟩
  simp only [mem_sobolev_succ]
  --> ⊢ (G.ψ ∈ sobolev 0 ∧ ∀ (a : Fin N × Fin d), (fun n => (Wave.deriv (axis a)) (G.ψ n)) ∈ sobolev 0) ∧ ∀ (a : Fin N × Fin d), (fun n => (Wave.deriv (axis a)) (G.ψ n)) ∈ sobolev 0 ∧ ∀ (a_1 : Fin N × Fin d), (fun n => (Wave.deriv (axis a_1)) ((Wave.deriv (axis a)) (G.ψ n))) ∈ sobolev 0
  exact ⟨⟨value, first⟩, fun a => ⟨first a, fun b => ⟨2 * C, fun n => by
    --> a b : Fin N × Fin d;  n : ℕ
    --> ⊢ ‖(fun n => (Wave.deriv (axis b)) ((Wave.deriv (axis a)) (G.ψ n))) n‖ ≤ 2 * C
    grw [norm_deriv_deriv_le, le]⟩⟩⟩

/-- **Mihara and Puff's inequality for fermions**, and any function `f` of all their positions. -/
theorem GroundState.cubic_times_nonneg (G : GroundState (hamiltonian W) (fermions spin))
    (hW : IsImpartial W) (hf : IsImpartial f) (hω : 0 ≤ ω) (hε : 0 < ε) :
    ∀ᶠ n in atTop, -ε ≤ ⟪G.ψ n, cubic (hamiltonian W) (times f) ω (G.ψ n)⟫ := by
  refine G.cubic_nonneg (isPositive_kinetic.1.add (isSymmetric_times W)) (isSymmetric_times f)
    hW.mapsTo_hamiltonian hf.mapsTo_times hω ?_ hε
  --> ⊢ ∃ C, ∀ (n : ℕ), ‖(remainder (hamiltonian W) (times f) ω) (G.ψ n)‖ ≤ C
  have current := current_mem_sobolev G.mem_sobolev W f
  --> current : (fun n => ⁅hamiltonian W, times f⁆ (G.ψ n)) ∈ sobolev 1
  have mixed := times_mem_sobolev current.1 f
  --> mixed : (fun n => (times f) (⁅hamiltonian W, times f⁆ (G.ψ n))) ∈ sobolev 0
  have square := times_mem_sobolev (times_mem_sobolev G.mem_sobolev.1.1 f) f
  --> square : (fun n => (times f) ((times f) (G.ψ n))) ∈ sobolev 0
  exact (sobolev 0).sub_mem (add_mem (current_mem_sobolev current W f)
    (Submodule.smul_mem _ _ mixed)) (Submodule.smul_mem _ _ square)

end Jellium.SumRule

end SumRule.Fermions

section SumRule.Density

/-! # The sum rules of a density wave

For the density wave `ρ = ∑ j, exp (i k·x j)`, the two odd moments are known:

* `2 m₁ = N k²`, whatever the potential energy `W`;
* `2 m₃ = N k⁶ / 4 + 3 k² ∑ j, (k·p j)² + stiffness k W`.

The three terms of `m₃` are a particle's recoil, its Doppler shift, and the restoring force. If `W`
is a sum over pairs, then so is that last term. This is why the argument needs no triples.

Our wave functions are real, so we add the moments of the imaginary and the real part of `ρ`. -/

open Filter Finset MeasureTheory Module Real
open scoped RealInnerProductSpace

namespace Jellium.SumRule

open Ground

attribute [local instance 100] LieRing.ofAssociativeRing

variable {d N : ℕ} (k : Point d) (θ a b : ℝ) (j : Fin N) (W : Obs (Config d N) ℝ) (ψ : Wave d N)
  (x y : Config d N)

/-- The derivative of a sine wave is another one, so all its derivatives are bounded. -/
theorem hasFDerivAt_ripple : HasFDerivAt (fun x : Config d N => sin (⟪k, x j⟫ + θ))
    (sin (⟪k, x j⟫ + (θ + π / 2)) • innerSL ℝ k ∘L .proj j) x := …  -- left out, as it's much like another proof

/-- A wave with the vector `k` and the phase `θ`, at the position of particle `j`. -/
noncomputable def ripple : Obs (Config d N) ℝ :=
  ⟨fun x => sin (⟪k, x j⟫ + θ), fun n => by
    --> ⊢ IsTameTo n fun x x_1 => sin (⟪k, x_1 j⟫ + θ)
    induction n generalizing θ with
    --> ⊢ IsTameTo 0 fun x x_1 => sin (⟪k, x_1 j⟫ + θ)
    | zero => exact ⟨1, fun _ _ => abs_sin_le_one _⟩
    | succ n ih =>
      --> ih : ∀ (θ : ℝ), IsTameTo n fun x x_1 => sin (⟪k, x_1 j⟫ + θ)
      --> ⊢ IsTameTo (n + 1) fun x x_1 => sin (⟪k, x_1 j⟫ + θ)
      exact (ih θ).succ (fun _ => hasFDerivAt_ripple k θ j) fun y => (ih _).mul (.const n _)⟩

/-- The value of a ripple. -/
@[simp] theorem ripple_apply : ripple k θ j x = sin (⟪k, x j⟫ + θ) := rfl

/-- A derivative advances the phase by a quarter turn. -/
theorem deriv_ripple : ∂[y] (ripple k θ j) = ⟪k, y j⟫ • ripple k (θ + π / 2) j :=
  Obs.ext fun x => congr($((hasFDerivAt_ripple k θ j x).fderiv) y).trans (mul_comm ..)

/-- The density of the particles in that wave, less any constant `a` for the background's. -/
noncomputable def density : Obs (Config d N) ℝ := ∑ j, ripple k θ j - a • 1

/-- A density wave treats all particles alike. -/
theorem isImpartial_density : IsImpartial (density (N := N) k θ a) := fun p x => by
  --> ⊢ (density k θ a) (x ∘ ⇑p) = (density k θ a) x
  simpa [density] using Equiv.sum_comp p fun j => sin (⟪k, x j⟫ + θ)

/-- Particle `j`'s part in the rate at which the density changes. -/
noncomputable def current : End ℝ (Wave d N) :=
  (‖k‖ ^ 2 / 2) • times (ripple k θ j) - times (ripple k (θ + π / 2) j) * ∇[Pi.single j k]

/-- A displacement of one particle, in components. -/
theorem single_eq_sum_axis : Pi.single j k = ∑ a, ⟪k, axis a j⟫ • axis a := by
  ext i b
  --> i : Fin N;  b : Fin d  ⊢ (Pi.single j k i).ofLp b = ((∑ a, ⟪k, axis a j⟫ • axis a) i).ofLp b
  rw [Fintype.sum_prod_type, Fintype.sum_eq_single j (by simp +contextual [axis])]
  --> ⊢ (Pi.single j k i).ofLp b = ((∑ y, ⟪k, axis (j, y) j⟫ • axis (j, y)) i).ofLp b
  by_cases h : i = j <;> simp [axis, h, EuclideanSpace.inner_single_right, Pi.single_apply]

/-- The current is the commutator of the kinetic energy with a ripple. -/
theorem kinetic_ripple :
    kinetic (times (ripple k θ j) ψ) = times (ripple k θ j) (kinetic ψ) + current k θ j ψ := by
  have norm : ‖k‖ ^ 2 = ∑ a, ⟪k, axis a j⟫ * ⟪k, axis a j⟫ := by
    simpa [inner_sum, real_inner_smul_right] using congr(⟪k, $(single_eq_sum_axis k j) j⟫)
  have half : ripple k (θ + π / 2 + π / 2) j = -ripple k θ j := by
    ext x
    --> x : Config d N  ⊢ (ripple k (θ + π / 2 + π / 2) j) x = (-ripple k θ j) x
    simp [← add_assoc, sin_add_pi_div_two, cos_add_pi_div_two]
  rw [kinetic_times, current, single_eq_sum_axis, norm, sub_eq_add_neg, ← sum_neg_distrib, map_sum,
    sum_div, sum_smul, mul_sum, ← sum_sub_distrib, LinearMap.sum_apply]
  --> ⊢ (times (ripple k θ j)) (kinetic ψ) + ∑ x, -((times (∂[axis x] (ripple k θ j))) ((Wave.deriv (axis x)) ψ) + (1 / 2) • (times (∂[axis x] (∂[axis x] (ripple k θ j)))) ψ) = (times (ripple k θ j)) (kinetic ψ) + ∑ d_1, ((⟪k, axis d_1 j⟫ * ⟪k, axis d_1 j⟫ / 2) • times (ripple k θ j) - times (ripple k (θ + π / 2) j) * Wave.deriv (⟪k, axis d_1 j⟫ • axis d_1)) ψ
  congr! 2 with a
  --> a : Fin N × Fin d;  a✝ : a ∈ univ
  --> ⊢ -((times (∂[axis a] (ripple k θ j))) ((Wave.deriv (axis a)) ψ) + (1 / 2) • (times (∂[axis a] (∂[axis a] (ripple k θ j)))) ψ) = ((⟪k, axis a j⟫ * ⟪k, axis a j⟫ / 2) • times (ripple k θ j) - times (ripple k (θ + π / 2) j) * Wave.deriv (⟪k, axis a j⟫ • axis a)) ψ
  simp [deriv_ripple, half]
  --> ⊢ 2⁻¹ • ⟪k, axis a j⟫ • ⟪k, axis a j⟫ • (times (ripple k θ j)) ψ + -(⟪k, axis a j⟫ • (times (ripple k (θ + π / 2) j)) ((Wave.deriv (axis a)) ψ)) = (⟪k, axis a j⟫ * ⟪k, axis a j⟫ / 2) • (times (ripple k θ j)) ψ - ⟪k, axis a j⟫ • (times (ripple k (θ + π / 2) j)) ((Wave.deriv (axis a)) ψ)
  module

/-- **The equation of continuity.** -/
theorem lie_density : ⁅hamiltonian W, times (density (N := N) k θ a)⁆ = ∑ j, current k θ j := by
  ext ψ : 1
  --> ψ : Wave d N  ⊢ ⁅hamiltonian W, times (density k θ a)⁆ ψ = (∑ j, current k θ j) ψ
  rw [lie_hamiltonian_times]
  --> ⊢ kinetic ((times (density k θ a)) ψ) - (times (density k θ a)) (kinetic ψ) = (∑ j, current k θ j) ψ
  simp [density, kinetic_ripple, sum_add_distrib]

/-- A current displaces its particle. -/
theorem lie_times_current (f : Obs (Config d N) ℝ) :
    ⁅times f, current k θ j⁆ = times (ripple k (θ + π / 2) j * ∂[Pi.single j k] f) := by
  ext ψ x
  --> ψ : Wave d N;  x : Config d N
  --> ⊢ (⁅times f, current k θ j⁆ ψ) x = ((times (ripple k (θ + π / 2) j * ∂[Pi.single j k] f)) ψ) x
  simp [current, Wave.deriv_times]
  --> ⊢ ‖k‖ ^ 2 / 2 * (f x * (sin (⟪k, x j⟫ + θ) * ψ x) - sin (⟪k, x j⟫ + θ) * (f x * ψ x)) - (f x * (sin (⟪k, x j⟫ + (θ + π / 2)) * ((Wave.deriv (Pi.single j k)) ψ) x) - (sin (⟪k, x j⟫ + (θ + π / 2)) * (f x * ((Wave.deriv (Pi.single j k)) ψ) x) + sin (⟪k, x j⟫ + (θ + π / 2)) * ((∂[Pi.single j k] f) x * ψ x))) = sin (⟪k, x j⟫ + (θ + π / 2)) * (∂[Pi.single j k] f) x * ψ x
  ring

/-- The rate at which a current changes, if there is no force. -/
noncomputable def stress : End ℝ (Wave d N) :=
  (‖k‖ ^ 2 / 2) • current k θ j - current k (θ + π / 2) j * ∇[Pi.single j k]

/-- **Newton's law.** -/
theorem lie_current : ⁅hamiltonian W, current k θ j⁆ =
    stress k θ j + times (ripple k (θ + π / 2) j * ∂[Pi.single j k] W) := by
  rw [hamiltonian, add_lie, lie_times_current, add_left_inj, current]
  --> ⊢ ⁅kinetic, (‖k‖ ^ 2 / 2) • times (ripple k θ j) - times (ripple k (θ + π / 2) j) * Wave.deriv (Pi.single j k)⁆ = stress k θ j
  ext ψ : 1
  --> ψ : Wave d N  ⊢ … ψ = (stress k θ j) ψ
  rw [lie_apply]
  --> ⊢ kinetic ((… - …) ψ) - ((‖k‖ ^ 2 / 2) • times (ripple k θ j) - times (ripple k (θ + π / 2) j) * Wave.deriv (Pi.single j k)) (kinetic ψ) = (stress k θ j) ψ
  simp [stress, kinetic_ripple, kinetic_deriv]
  module

/-! ## The two sum rules -/

/-- **The f-sum rule.** -/
theorem firstMoment_density : firstMoment (hamiltonian W) (times (density k 0 a)) +
    firstMoment (hamiltonian W) (times (density k (π / 2) b)) = (N * ‖k‖ ^ 2) • 1 := by
  have deriv (θ a) (j : Fin N) :
      ∂[Pi.single j k] (density (N := N) k θ a) = ‖k‖ ^ 2 • ripple k (θ + π / 2) j := by
    simp [density, deriv_ripple, Pi.single_apply, apply_ite]
  simp only [firstMoment, lie_density, lie_sum, lie_times_current, deriv, ← sum_add_distrib]
  --> ⊢ ∑ x, (times (ripple k (0 + π / 2) x * ‖k‖ ^ 2 • ripple k (0 + π / 2) x) + times (ripple k (π / 2 + π / 2) x * ‖k‖ ^ 2 • ripple k (π / 2 + π / 2) x)) = (↑N * ‖k‖ ^ 2) • 1
  ext ψ x
  --> ψ : Wave d N;  x : Config d N  ⊢ ((∑ x, …) ψ) x = (((↑N * ‖k‖ ^ 2) • 1) ψ) x
  simp [sin_add_pi_div_two, ← mul_add, ← add_mul, ← sq]
  --> ⊢ ↑N * (‖k‖ ^ 2 * ψ x) = ↑N * ‖k‖ ^ 2 * ψ x
  ring

/-- The sum rule for the third moment of free particles. -/
theorem lie_stress (i j : Fin N) :
    ⁅stress k 0 i, current k 0 j⁆ + ⁅stress k (π / 2) i, current k (π / 2) j⁆ = if i = j then
      (‖k‖ ^ 6 / 4) • 1 - (3 * ‖k‖ ^ 2) • ∇[Pi.single j k] * ∇[Pi.single j k] else 0 := by
  ext ψ x
  --> ψ : Wave d N;  x : Config d N
  --> ⊢ ((⁅stress k 0 i, current k 0 j⁆ + …) ψ) x = ((if i = j then … else 0) ψ) x
  simp only [lie_apply, stress, current, LinearMap.add_apply, LinearMap.sub_apply, End.mul_apply,
    LinearMap.smul_apply, LinearMap.map_add, LinearMap.map_sub, LinearMap.map_smul, deriv_ripple,
    Wave.deriv_times, Wave.deriv_comm _ (Pi.single i k) (Pi.single j k)]
  rcases eq_or_ne i j with rfl | ne
  · simp [sin_add, cos_add]
    grind [sin_sq_add_cos_sq]
  --> ne : i ≠ j  ⊢ (long)
  · simp [ne, ne.symm]
    ring

/-- The second derivative of the potential energy, when a wave displaces each particle along `k`. -/
noncomputable def stiffness : Obs (Config d N) ℝ →+ Obs (Config d N) ℝ :=
  .mk' (fun W => ∑ i, ∑ j, (ripple k (π / 2) i * ripple k (π / 2) j + ripple k 0 i * ripple k 0 j) *
    ∂[Pi.single j k] (∂[Pi.single i k] W)) (by simp [mul_add, sum_add_distrib])

/-- The sine and the cosine wave together depend only on the phase between two particles. -/
theorem stiffness_apply : stiffness k W x =
    ∑ i, ∑ j, cos ⟪k, x i - x j⟫ * ∂[Pi.single j k] (∂[Pi.single i k] W) x := by
  simp [stiffness, sin_add_pi_div_two, inner_sub_right, cos_sub]

/-- **The sum rule for the third moment.** -/
theorem thirdMoment_density : thirdMoment (hamiltonian W) (times (density k 0 a)) +
    thirdMoment (hamiltonian W) (times (density k (π / 2) b)) =
      ∑ j, ((‖k‖ ^ 6 / 4) • 1 - (3 * ‖k‖ ^ 2) • ∇[Pi.single j k] * ∇[Pi.single j k]) +
        times (stiffness k W) := by
  simp only [thirdMoment, lie_density, lie_sum _ _ (hamiltonian W), lie_current, sum_lie_sum,
    add_lie, lie_times_current, ← sum_add_distrib, add_add_add_comm _ (times _), lie_stress]
  --> ⊢ ∑ x, ∑ x_1, ((if x = x_1 then (‖k‖ ^ 6 / 4) • 1 - (3 * ‖k‖ ^ 2) • Wave.deriv (Pi.single x_1 k) * Wave.deriv (Pi.single x_1 k) else 0) + (times (ripple k (0 + π / 2) x_1 * ∂[Pi.single x_1 k] (ripple k (0 + π / 2) x * ∂[Pi.single x k] W)) + times (ripple k (π / 2 + π / 2) x_1 * ∂[Pi.single x_1 k] (ripple k (π / 2 + π / 2) x * ∂[Pi.single x k] W)))) = …
  simp only [← map_add, stiffness, AddMonoidHom.mk'_apply, map_sum, ← sum_add_distrib]
  --> ⊢ ∑ x, ∑ x_1, (… + times (ripple k (0 + π / 2) x_1 * … + ripple k (π / 2 + π / 2) x_1 * …)) = ∑ x, ((‖k‖ ^ 6 / 4) • 1 - (3 * ‖k‖ ^ 2) • Wave.deriv (Pi.single x k) * Wave.deriv (Pi.single x k) + ∑ x_1, times ((ripple k (π / 2) x * ripple k (π / 2) x_1 + ripple k 0 x * ripple k 0 x_1) * ∂[Pi.single x_1 k] (∂[Pi.single x k] W)))
  refine sum_congr rfl fun i _ => ?_
  --> i : Fin N;  x✝ : i ∈ univ  ⊢ (long)
  rw [sum_add_distrib, Fintype.sum_ite_eq]
  congr! 3 with j
  --> j : Fin N;  a✝ : j ∈ univ
  --> ⊢ ripple k (0 + π / 2) j * ∂[Pi.single j k] (ripple k (0 + π / 2) i * ∂[Pi.single i k] W) + ripple k (π / 2 + π / 2) j * ∂[Pi.single j k] (ripple k (π / 2 + π / 2) i * ∂[Pi.single i k] W) = (ripple k (π / 2) i * ripple k (π / 2) j + ripple k 0 i * ripple k 0 j) * ∂[Pi.single j k] (∂[Pi.single i k] W)
  ext x
  --> x : Config d N
  --> ⊢ (ripple k (0 + π / 2) j * ∂[Pi.single j k] (ripple k (0 + π / 2) i * ∂[Pi.single i k] W) + ripple k (π / 2 + π / 2) j * ∂[Pi.single j k] (ripple k (π / 2 + π / 2) i * ∂[Pi.single i k] W)) x = ((ripple k (π / 2) i * ripple k (π / 2) j + ripple k 0 i * ripple k 0 j) * ∂[Pi.single j k] (∂[Pi.single i k] W)) x
  rcases eq_or_ne i j with rfl | ne <;> simp [deriv_ripple, sin_add, cos_add, *] <;> ring

/-- The square of the density wave, less that of a background with the Fourier component `c`. Its
mean is `N` times the structure factor. -/
noncomputable def fluctuation (c : ℂ) : Obs (Config d N) ℝ :=
  density k 0 c.im ^ 2 + density k (π / 2) c.re ^ 2

/-- The fluctuation is the squared modulus of a Fourier component of the charge. -/
theorem fluctuation_apply (c : ℂ) :
    fluctuation k c x = ‖charFun (pointCharges x) k - c‖ ^ 2 := by
  rw [Complex.sq_norm, Complex.normSq_apply, charFun_apply, integral_pointCharges, add_comm]
  --> ⊢ (fluctuation k c) x = (∑ i, Complex.exp (↑⟪x i, k⟫ * Complex.I) - c).im * (∑ i, Complex.exp (↑⟪x i, k⟫ * Complex.I) - c).im + (∑ i, Complex.exp (↑⟪x i, k⟫ * Complex.I) - c).re * (∑ i, Complex.exp (↑⟪x i, k⟫ * Complex.I) - c).re
  simp [fluctuation, density, sin_add_pi_div_two, real_inner_comm k, sq]

/-- **The density of a ground state must fluctuate**, unless its particles are fast, or a wave of
displacements meets a strong restoring force. -/
theorem GroundState.le_fluctuation {σ : Type*} {spin : Fin N → σ} {W : Obs (Config d N) ℝ} {ω ε : ℝ}
    (G : GroundState (hamiltonian W) (fermions spin)) (hW : IsImpartial W) (c : ℂ) (hω : 0 ≤ ω)
    (hε : 0 < ε) : ∀ᶠ n in atTop, N * (3 * ω ^ 2 * ‖k‖ ^ 2 - ‖k‖ ^ 6 / 4) - ε ≤
      ⟪G.ψ n, times ((4 * ω ^ 3) • fluctuation k c + stiffness k W) (G.ψ n)⟫ +
        3 * ‖k‖ ^ 2 * ∑ j, ‖∇[Pi.single j k] (G.ψ n)‖ ^ 2 := by
  have part (θ a) := G.cubic_times_nonneg hW (isImpartial_density k θ a) hω (half_pos hε)
  --> part : ∀ (θ a : ℝ), ∀ᶠ (n : ℕ) in atTop, -(ε / 2) ≤ ⟪G.ψ n, (cubic (hamiltonian W) (times (density k θ a)) ω) (G.ψ n)⟫
  filter_upwards [part 0 c.im, part (π / 2) c.re] with n imaginary real
  --> n : ℕ;  imaginary : -(ε / 2) ≤ ⟪G.ψ n, (cubic (hamiltonian W) (times (density k 0 c.im)) ω) (G.ψ n)⟫
  --> real : -(ε / 2) ≤ ⟪G.ψ n, (cubic (hamiltonian W) (times (density k (π / 2) c.re)) ω) (G.ψ n)⟫
  have first := congr(⟪G.ψ n, $(firstMoment_density k c.im c.re W) (G.ψ n)⟫)
  --> first : ⟪G.ψ n, (firstMoment (hamiltonian W) (times (density k 0 c.im)) + firstMoment (hamiltonian W) (times (density k (π / 2) c.re))) (G.ψ n)⟫ = ⟪G.ψ n, ((↑N * ‖k‖ ^ 2) • 1) (G.ψ n)⟫
  have third := congr(⟪G.ψ n, $(thirdMoment_density k c.im c.re W) (G.ψ n)⟫)
  --> third : ⟪G.ψ n, (thirdMoment (hamiltonian W) (times (density k 0 c.im)) + thirdMoment (hamiltonian W) (times (density k (π / 2) c.re))) (G.ψ n)⟫ = ⟪G.ψ n, (∑ j, ((‖k‖ ^ 6 / 4) • 1 - (3 * ‖k‖ ^ 2) • Wave.deriv (Pi.single j k) * Wave.deriv (Pi.single j k)) + times ((stiffness k) W)) (G.ψ n)⟫
  simp [cubic, fluctuation, times_sq, inner_add_right, inner_sub_right, real_inner_smul_right,
    inner_sum, (G.ψ n).inner_deriv, G.norm, ← mul_sum, ← Nat.cast_smul_eq_nsmul ℝ]
    at imaginary real first third ⊢
  --> imaginary : -(ε / 2) ≤ ⟪G.ψ n, (thirdMoment (hamiltonian W) (times (density k 0 c.im))) (G.ψ n)⟫ - 3 * ω ^ 2 * ⟪G.ψ n, (firstMoment (hamiltonian W) (times (density k 0 c.im))) (G.ψ n)⟫ + 4 * ω ^ 3 * ⟪G.ψ n, (times (density k 0 c.im)) ((times (density k 0 c.im)) (G.ψ n))⟫
  --> real : -(ε / 2) ≤ ⟪G.ψ n, (thirdMoment (hamiltonian W) (times (density k (π / 2) c.re))) (G.ψ n)⟫ - 3 * ω ^ 2 * ⟪G.ψ n, (firstMoment (hamiltonian W) (times (density k (π / 2) c.re))) (G.ψ n)⟫ + 4 * ω ^ 3 * ⟪G.ψ n, (times (density k (π / 2) c.re)) ((times (density k (π / 2) c.re)) (G.ψ n))⟫
  --> first : ⟪G.ψ n, (firstMoment (hamiltonian W) (times (density k 0 c.im))) (G.ψ n)⟫ + ⟪G.ψ n, (firstMoment (hamiltonian W) (times (density k (π / 2) c.re))) (G.ψ n)⟫ = ↑N * ‖k‖ ^ 2
  --> third : ⟪G.ψ n, (thirdMoment (hamiltonian W) (times (density k 0 c.im))) (G.ψ n)⟫ + ⟪G.ψ n, (thirdMoment (hamiltonian W) (times (density k (π / 2) c.re))) (G.ψ n)⟫ = ↑N * (‖k‖ ^ 6 / 4) + 3 * ‖k‖ ^ 2 * ∑ i, ‖(Wave.deriv (Pi.single i k)) (G.ψ n)‖ ^ 2 + ⟪G.ψ n, (times ((stiffness k) W)) (G.ψ n)⟫
  --> ⊢ … ≤ 4 * ω ^ 3 * ⟪G.ψ n, (times (density k 0 c.im)) ((times (density k 0 c.im)) (G.ψ n))⟫ + 4 * ω ^ 3 * ⟪G.ψ n, (times (density k (π / 2) c.re)) ((times (density k (π / 2) c.re)) (G.ψ n))⟫ + ⟪G.ψ n, (times ((stiffness k) W)) (G.ψ n)⟫ + … + ε
  linear_combination imaginary + real + third - 3 * ω ^ 2 * first

end Jellium.SumRule

end SumRule.Density

section SumRule.Weights

/-! # Adding up the waves

Give each wave vector a weight `γ ≥ 0`, guess its frequency `ω`, and add up the inequalities. The
fluctuations add up to a pair potential, the `kernel`, whose spectrum is `4 γ ω³`. The Doppler
shifts add up to a `share` of the kinetic energy. So in a ground state, that share and an explicit
potential, the `cost`, together exceed an explicit `gain`.

We can spend the rest of the kinetic energy on any weaker potential, whose lowest energy we have
already bounded. So each bound leads to another. This is `Weights.energyGe`. -/

open Filter Finset MeasureTheory Real Topology
open scoped RealInnerProductSpace SchwartzMap

namespace Jellium.SumRule

open Ground

variable {d N : ℕ} {σ : Type*} {spin : Fin N → σ} {W W' : Obs (Config d N) ℝ} {ψ : Wave d N}

/-- The multipliers of Mihara and Puff's inequalities. -/
structure Weights (d : ℕ) where
  /-- The weight of each wave vector. -/
  γ : 𝓢(Point d, ℝ)
  /-- A guess at its frequency. -/
  ω : Point d → ℝ
  /-- The pair potential that pays for the fluctuations. -/
  kernel : 𝓢(Point d, ℝ)
  /-- The part of the kinetic energy that pays for the Doppler shifts. -/
  share : ℝ
  γ_nonneg (k : Point d) : 0 ≤ γ k
  ω_nonneg (k : Point d) : 0 ≤ ω k
  measurable : Measurable ω
  hasSpectrum : HasSpectrum kernel fun k => γ k * (4 * ω k ^ 3)
  doppler (p q : Point d) : 3 * ∫ k, γ k * (‖k‖ ^ 2 * ⟪k, p⟫ * ⟪k, q⟫) = share * ⟪p, q⟫

/-- What each particle gains from the f-sum rule. -/
noncomputable def Weights.gain (w : Weights d) : ℝ := 3 / 2 * ∫ k, w.γ k * (w.ω k ^ 2 * ‖k‖ ^ 2)

/-- What it loses to the recoil in the third moment. -/
noncomputable def Weights.recoil (w : Weights d) : ℝ := (∫ k, w.γ k * ‖k‖ ^ 6) / 8

/-- The fluctuations about the background `ν`, and the restoring forces of `W`. -/
noncomputable def Weights.cost (w : Weights d) (ν : Measure (Point d)) (W : Obs (Config d N) ℝ)
    (x : Config d N) : ℝ :=
  jelliumEnergy w.kernel ν x + N * w.kernel 0 / 2 + (∫ k, w.γ k * stiffness k W x) / 2

/-! ## The integrals converge, and can be exchanged -/

/-- A rapidly decaying weight outweighs any polynomial growth. -/
@[fun_prop] theorem integrable_schwartz_mul (γ : 𝓢(Point d, ℝ)) {f : Point d → ℝ}
    (hf : f.HasTemperateGrowth) : Integrable fun k => γ k * f k :=
  (SchwartzMap.bilinLeftCLM (.mul ℝ ℝ) hf γ).integrable

/-- So all its moments are finite. -/
@[fun_prop] theorem integrable_schwartz_mul_pow (γ : 𝓢(Point d, ℝ)) (n : ℕ) :
    Integrable fun k => γ k * ‖k‖ ^ n :=
  (γ.integrable_pow_mul volume n).mono' (by fun_prop) (by simp [mul_comm])

/-- The stiffness is continuous, and grows at most as `k²`. -/
theorem stiffness_regular (W : Obs (Config d N) ℝ) :
    Continuous (fun p : Point d × Config d N => stiffness p.1 W p.2) ∧
      ∃ C, ∀ k x, |stiffness k W x| ≤ C * ‖k‖ ^ 2 := by
  obtain ⟨A, C, cont, le, eq⟩ := W.exists_hessian
  --> A : Config d N → Config d N →L[ℝ] Config d N →L[ℝ] ℝ;  C : ℝ;  cont : Continuous A
  --> le : ∀ (x y z : Config d N), |((A x) y) z| ≤ C * (‖y‖ * ‖z‖)
  --> eq : ∀ (x y z : Config d N), (∂[y] (∂[z] W)) x = ((A x) y) z
  have (i : Fin N) := continuous_single (A := fun _ => Point d) i
  --> this : ∀ (i : Fin N), Continuous fun x => Pi.single i x
  simp only [stiffness_apply, eq]
  --> ⊢ (Continuous fun p => ∑ x, ∑ x_1, cos ⟪p.1, p.2 x - p.2 x_1⟫ * ((A p.2) (Pi.single x_1 p.1)) (Pi.single x p.1)) ∧ ∃ C, ∀ (k : Point d) (x : Config d N), |∑ x_1, ∑ x_2, cos ⟪k, x x_1 - x x_2⟫ * ((A x) (Pi.single x_2 k)) (Pi.single x_1 k)| ≤ C * ‖k‖ ^ 2
  refine ⟨by fun_prop, ∑ _ : Fin N, ∑ _ : Fin N, C, fun k x => ?_⟩
  --> k : Point d;  x : Config d N
  --> ⊢ |∑ x_1, ∑ x_2, cos ⟪k, x x_1 - x x_2⟫ * ((A x) (Pi.single x_2 k)) (Pi.single x_1 k)| ≤ (∑ x, ∑ x, C) * ‖k‖ ^ 2
  simp only [sum_mul, ← norm_eq_abs]
  --> ⊢ ‖∑ x_1, ∑ x_2, cos ⟪k, x x_1 - x x_2⟫ * ((A x) (Pi.single x_2 k)) (Pi.single x_1 k)‖ ≤ ∑ x, ∑ i, C * ‖k‖ ^ 2
  refine norm_sum_le_of_le _ fun i _ => norm_sum_le_of_le _ fun j _ => ?_
  --> i : Fin N;  x✝¹ : i ∈ univ;  j : Fin N;  x✝ : j ∈ univ
  --> ⊢ ‖cos ⟪k, x i - x j⟫ * ((A x) (Pi.single j k)) (Pi.single i k)‖ ≤ C * ‖k‖ ^ 2
  grw [norm_eq_abs, abs_mul, abs_cos_le_one, le, Pi.norm_single, Pi.norm_single, one_mul, sq]

/-- So we can add up the stiffnesses of all the waves. -/
theorem integrable_mul_stiffness (γ : 𝓢(Point d, ℝ)) (W : Obs (Config d N) ℝ) (x : Config d N) :
    Integrable fun k => γ k * stiffness k W x := by
  obtain ⟨A, -, -, -, eq⟩ := W.exists_hessian
  --> A : Config d N → Config d N →L[ℝ] Config d N →L[ℝ] ℝ
  --> eq : ∀ (x y z : Config d N), (∂[y] (∂[z] W)) x = ((A x) y) z
  have single (i) := (ContinuousLinearMap.single ℝ (fun _ : Fin N => Point d) i).hasTemperateGrowth
  --> single : ∀ (i : Fin N), Function.HasTemperateGrowth ⇑(ContinuousLinearMap.single ℝ (fun x => Point d) i)
  simp only [stiffness_apply, eq]
  --> ⊢ Integrable (fun k => γ k * ∑ x_1, ∑ x_2, cos ⟪k, x x_1 - x x_2⟫ * ((A x) (Pi.single x_2 k)) (Pi.single x_1 k)) volume
  exact integrable_schwartz_mul γ <| .sum fun i _ => .sum fun j _ =>
    .mul (by fun_prop) ((A x).bilinear_hasTemperateGrowth (single j) (single i))

/-- The observables `f k` are bounded by an integrable function of `k`. -/
def IsDominated (f : Point d → Obs (Config d N) ℝ) : Prop :=
  Measurable (fun p : Point d × Config d N => f p.1 p.2) ∧
    ∃ m : Point d → ℝ, Integrable m ∧ ∀ k x, |f k x| ≤ m k

/-- Fubini's theorem. -/
theorem IsDominated.integral_le {f : Point d → Obs (Config d N) ℝ} {Y : Obs (Config d N) ℝ}
    (h : IsDominated f) (le : ∀ x, ∫ k, f k x ≤ Y x) (ψ : Wave d N) :
    Integrable (fun k => ⟪ψ, times (f k) ψ⟫) ∧ ∫ k, ⟪ψ, times (f k) ψ⟫ ≤ ⟪ψ, times Y ψ⟫ := by
  obtain ⟨measurable, m, hm, bound⟩ := h
  --> measurable : Measurable fun p => (f p.1) p.2;  m : Point d → ℝ;  hm : Integrable m volume
  --> bound : ∀ (k : Point d) (x : Config d N), |(f k) x| ≤ m k
  have joint : Integrable (Function.uncurry fun k x => f k x * ψ x ^ 2) (volume.prod volume) :=
    (hm.mul_prod ψ.integrable_sq).mono' (measurable.mul (by fun_prop)).aestronglyMeasurable <|
      .of_forall fun p => norm_mul_le_of_le (bound ..) (abs_sq _).le
  simp only [inner_times, integral_integral_swap joint]
  --> ⊢ Integrable (fun k => ∫ (x : Config d N), (f k) x * ψ x ^ 2) volume ∧ ∫ (y : Config d N) (x : Point d), (f x) y * ψ y ^ 2 ≤ ∫ (x : Config d N), Y x * ψ x ^ 2
  refine ⟨joint.integral_prod_left, integral_mono joint.integral_prod_right
    (integrable_mul_sq Y ψ) fun x => ?_⟩
  --> x : Config d N  ⊢ ∫ (x_1 : Point d), (f x_1) x * ψ x ^ 2 ≤ Y x * ψ x ^ 2
  grw [integral_mul_const, le]

/-- Fatou's lemma. -/
theorem eventually_le_integral {R : ℕ → Point d → ℝ} {a m : Point d → ℝ} {ε : ℝ}
    (hR : ∀ n, Integrable (R n)) (ha : Integrable a) (hm : Integrable m) (le : ∀ n k, m k ≤ R n k)
    (each : ∀ k, ∀ b < a k, ∀ᶠ n in atTop, b < R n k) (hε : 0 < ε) :
    ∀ᶠ n in atTop, (∫ k, a k) - ε ≤ ∫ k, R n k := by
  have limit : Tendsto (fun n => ∫ k, min (R n k) (a k)) atTop (𝓝 (∫ k, a k)) :=
    tendsto_integral_of_dominated_convergence _ (fun n => ((hR n).inf ha).1) (hm.abs.fun_add ha.abs)
      (fun n => .of_forall fun k => by grind [le n k, norm_eq_abs]) <| .of_forall fun k =>
      tendsto_order.2 ⟨fun b hb => by simpa [hb] using each k b hb, by simp +contextual⟩
  filter_upwards [limit.eventually_const_le (sub_lt_self _ hε)] with n h
  --> n : ℕ;  h : (∫ (k : Point d), a k) - ε ≤ ∫ (k : Point d), min (R n k) (a k)
  exact h.trans (integral_mono ((hR n).inf ha) (hR n) fun _ => min_le_left ..)

namespace Weights

variable (w : Weights d) (ν : Measure (Point d)) [IsFiniteMeasure ν]

/-- The gain is finite, since `ω² k² ≤ 4 ω³ + k⁶`. -/
@[fun_prop] theorem integrable_gain : Integrable fun k => w.γ k * (w.ω k ^ 2 * ‖k‖ ^ 2) := by
  have := w.measurable
  --> this : Measurable w.ω
  refine (w.hasSpectrum.integrable.fun_add (integrable_schwartz_mul_pow w.γ 6)).mono'
    (by fun_prop) (.of_forall fun k => ?_)
  --> k : Point d  ⊢ ‖w.γ k * (w.ω k ^ 2 * ‖k‖ ^ 2)‖ ≤ w.γ k * (4 * w.ω k ^ 3) + w.γ k * ‖k‖ ^ 6
  have := w.γ_nonneg k
  --> this : 0 ≤ w.γ k
  have := w.ω_nonneg k
  --> this : 0 ≤ w.ω k
  rw [norm_of_nonneg (by positivity), ← mul_add]
  --> ⊢ w.γ k * (w.ω k ^ 2 * ‖k‖ ^ 2) ≤ w.γ k * (4 * w.ω k ^ 3 + ‖k‖ ^ 6)
  gcongr _ * ?_
  --> ⊢ w.ω k ^ 2 * ‖k‖ ^ 2 ≤ 4 * w.ω k ^ 3 + ‖k‖ ^ 6
  linarith [show 0 ≤ (‖k‖ ^ 2 - w.ω k) ^ 2 * (‖k‖ ^ 2 + 2 * w.ω k) + 2 * w.ω k ^ 3 +
    2 * w.ω k ^ 2 * ‖k‖ ^ 2 by positivity]

/-! ## The sum -/

/-- The weights favour no direction. -/
theorem integral_norm_sq (L : Point d →ₗ[ℝ] Wave d N) :
    letI f k := w.γ k * (3 * ‖k‖ ^ 2 * ‖L k‖ ^ 2)
    Integrable f ∧ ∫ k, f k = w.share * ∑ a, ‖L (.single a 1)‖ ^ 2 := by
  let e := EuclideanSpace.basisFun (Fin d) ℝ
  have expand (k) : w.γ k * (3 * ‖k‖ ^ 2 * ‖L k‖ ^ 2) =
      ∑ a, ∑ b, 3 * (w.γ k * (‖k‖ ^ 2 * ⟪k, e a⟫ * ⟪k, e b⟫)) * ⟪L (e b), L (e a)⟫ := by
    rw [← real_inner_self_eq_norm_sq (L k), ← congrArg L (e.sum_repr' k)]
    --> ⊢ w.γ k * (3 * ‖k‖ ^ 2 * ⟪L (∑ i, ⟪e i, k⟫ • e i), L (∑ i, ⟪e i, k⟫ • e i)⟫) = …
    simp only [map_sum, map_smul, inner_sum, sum_inner, real_inner_smul_left, real_inner_smul_right,
      mul_sum, real_inner_comm k]
    --> ⊢ ∑ x, ∑ i, w.γ k * (3 * ‖k‖ ^ 2 * (⟪k, e x⟫ * (⟪k, e i⟫ * ⟪L (e i), L (e x)⟫))) = …
    congr! 2
    --> x✝¹ : Fin d;  a✝¹ : x✝¹ ∈ univ;  x✝ : Fin d;  a✝ : x✝ ∈ univ
    --> ⊢ w.γ k * (3 * ‖k‖ ^ 2 * (⟪k, e x✝¹⟫ * (⟪k, e x✝⟫ * ⟪L (e x✝), L (e x✝¹)⟫))) = 3 * (w.γ k * (‖k‖ ^ 2 * ⟪k, e x✝¹⟫ * ⟪k, e x✝⟫)) * ⟪L (e x✝), L (e x✝¹)⟫
    ring
  simp only [expand]
  --> ⊢ Integrable (fun k => ∑ a, ∑ b, 3 * (w.γ k * (‖k‖ ^ 2 * ⟪k, e a⟫ * ⟪k, e b⟫)) * ⟪L (e b), L (e a)⟫) volume ∧ ∫ (k : Point d), ∑ a, ∑ b, 3 * (w.γ k * (‖k‖ ^ 2 * ⟪k, e a⟫ * ⟪k, e b⟫)) * ⟪L (e b), L (e a)⟫ = …
  refine ⟨by fun_prop, ?_⟩
  --> ⊢ ∫ (k : Point d), ∑ a, ∑ b, 3 * (w.γ k * (‖k‖ ^ 2 * ⟪k, e a⟫ * ⟪k, e b⟫)) * ⟪L (e b), L (e a)⟫ = w.share * ∑ a, ‖L (EuclideanSpace.single a 1)‖ ^ 2
  simp (disch := intros; fun_prop) only [integral_finsetSum, integral_mul_const, integral_const_mul,
    w.doppler, e.inner_eq_ite]
  --> ⊢ ∑ x, ∑ x_1, (w.share * if x = x_1 then 1 else 0) * ⟪L (e x_1), L (e x)⟫ = …
  simp [e, mul_sum]

/-- The Doppler shifts add up to a share of the kinetic energy. -/
theorem integral_doppler (ψ : Wave d N) :
    letI f k := w.γ k * (3 * ‖k‖ ^ 2 * ∑ j, ‖∇[Pi.single j k] ψ‖ ^ 2)
    Integrable f ∧ ∫ k, f k = w.share * (2 * ⟪ψ, kinetic ψ⟫) := by
  have each (j) := w.integral_norm_sq (Wave.deriv.flip ψ ∘ₗ .single ℝ (fun _ => Point d) j)
  --> each : ∀ (j : Fin N), Integrable (fun k => w.γ k * (3 * ‖k‖ ^ 2 * ‖(Wave.deriv.flip ψ ∘ₗ LinearMap.single ℝ (fun x => Point d) j) k‖ ^ 2)) volume ∧ ∫ (k : Point d), (fun k => w.γ k * (3 * ‖k‖ ^ 2 * ‖(Wave.deriv.flip ψ ∘ₗ LinearMap.single ℝ (fun x => Point d) j) k‖ ^ 2)) k = w.share * ∑ a, ‖(Wave.deriv.flip ψ ∘ₗ LinearMap.single ℝ (fun x => Point d) j) (EuclideanSpace.single a 1)‖ ^ 2
  rw [inner_kinetic, mul_div_cancel₀ _ two_ne_zero, Fintype.sum_prod_type]
  --> ⊢ … ∧ … = w.share * ∑ x, ∑ y, ⟪(Wave.deriv (axis (x, y))) ψ, (Wave.deriv (axis (x, y))) ψ⟫
  simp only [real_inner_self_eq_norm_sq, mul_sum (univ : Finset (Fin N))]
  --> ⊢ Integrable (fun k => ∑ i, w.γ k * (3 * ‖k‖ ^ 2 * ‖(Wave.deriv (Pi.single i k)) ψ‖ ^ 2)) volume ∧ ∫ (k : Point d), ∑ i, w.γ k * (3 * ‖k‖ ^ 2 * ‖(Wave.deriv (Pi.single i k)) ψ‖ ^ 2) = ∑ i, w.share * ∑ x, ‖(Wave.deriv (axis (i, x))) ψ‖ ^ 2
  exact ⟨integrable_finsetSum _ fun j _ => (each j).1,
    (integral_finsetSum _ fun j _ => (each j).1).trans (sum_congr rfl fun j _ => (each j).2)⟩

/-- The weighted fluctuation and restoring force of one wave. -/
noncomputable def load (W : Obs (Config d N) ℝ) (k : Point d) : Obs (Config d N) ℝ :=
  w.γ k • ((4 * w.ω k ^ 3) • fluctuation k (charFun ν k) + stiffness k W)

omit [IsFiniteMeasure ν] in
/-- The load, in terms of a Fourier component of the charge. -/
theorem load_apply (k : Point d) (x : Config d N) : w.load ν W k x =
    w.γ k * (4 * w.ω k ^ 3) * ‖charFun (pointCharges x) k - charFun ν k‖ ^ 2 +
      w.γ k * stiffness k W x := by
  simp [load, fluctuation_apply, mul_assoc]

/-- The loads have an integrable bound, which serves for all configurations. -/
theorem isDominated_load : IsDominated (w.load ν W) := by
  obtain ⟨cont, C, bound⟩ := stiffness_regular W
  --> cont : Continuous fun p => ((stiffness p.1) W) p.2;  C : ℝ
  --> bound : ∀ (k : Point d) (x : Config d N), |((stiffness k) W) x| ≤ C * ‖k‖ ^ 2
  have := w.measurable
  --> this : Measurable w.ω
  simp only [IsDominated, load_apply]
  --> ⊢ (Measurable fun p => w.γ p.1 * (4 * w.ω p.1 ^ 3) * ‖charFun (pointCharges p.2) p.1 - charFun ν p.1‖ ^ 2 + w.γ p.1 * ((stiffness p.1) W) p.2) ∧ ∃ m, Integrable m volume ∧ ∀ (k : Point d) (x : Config d N), |w.γ k * (4 * w.ω k ^ 3) * ‖charFun (pointCharges x) k - charFun ν k‖ ^ 2 + w.γ k * ((stiffness k) W) x| ≤ m k
  refine ⟨.add ?_ (.mul (by fun_prop) cont.measurable), _,
    (w.hasSpectrum.integrable.abs.mul_const ((N + ν.real .univ) ^ 2)).fun_add
      (integrable_schwartz_mul w.γ (f := (C * ‖·‖ ^ 2)) (by fun_prop)), fun k x => ?_⟩
  --> ⊢ Measurable fun p => w.γ p.1 * (4 * w.ω p.1 ^ 3) * ‖charFun (pointCharges p.2) p.1 - charFun ν p.1‖ ^ 2
  · simp only [charFun_apply (μ := pointCharges _), integral_pointCharges]
    --> ⊢ Measurable fun p => w.γ p.1 * (4 * w.ω p.1 ^ 3) * ‖∑ i, Complex.exp (↑⟪p.2 i, p.1⟫ * Complex.I) - charFun ν p.1‖ ^ 2
    fun_prop
  --> k : Point d;  x : Config d N
  --> ⊢ … ≤ |w.γ k * (4 * w.ω k ^ 3)| * (↑N + ν.real Set.univ) ^ 2 + w.γ k * (C * ‖k‖ ^ 2)
  · grw [abs_add_le, abs_mul, abs_sq, norm_sub_le, norm_charFun_le, norm_charFun_le,
      abs_mul _ (stiffness k W x), bound, abs_of_nonneg (w.γ_nonneg k)]
    --> ⊢ |w.γ k * (4 * w.ω k ^ 3)| * ((pointCharges x).real Set.univ + ν.real Set.univ) ^ 2 + w.γ k * (C * ‖k‖ ^ 2) ≤ …
    simp [Measure.real]

/-- The loads add up to the cost. -/
theorem integral_load (x : Config d N) : ∫ k, w.load ν W k x = 2 * w.cost ν W x := by
  have squares := w.hasSpectrum.integrable_mul_norm_sub_sq (pointCharges x) ν
  --> squares : Integrable (fun k => w.γ k * (4 * w.ω k ^ 3) * ‖charFun (pointCharges x) k - charFun ν k‖ ^ 2) volume
  simp only [load_apply]
  --> ⊢ ∫ (k : Point d), w.γ k * (4 * w.ω k ^ 3) * ‖charFun (pointCharges x) k - charFun ν k‖ ^ 2 + w.γ k * ((stiffness k) W) x = 2 * w.cost ν W x
  rw [integral_add squares (integrable_mul_stiffness ..), cost, w.hasSpectrum.jelliumEnergy_eq ν]
  --> ⊢ (∫ (a : Point d), w.γ a * (4 * w.ω a ^ 3) * ‖charFun (pointCharges x) a - charFun ν a‖ ^ 2) + ∫ (a : Point d), w.γ a * ((stiffness a) W) x = 2 * ((∫ (k : Point d), …) / 2 - ↑N * w.kernel 0 / 2 + ↑N * w.kernel 0 / 2 + (∫ (k : Point d), w.γ k * ((stiffness k) W) x) / 2)
  ring

/-- In a ground state, a share of the kinetic energy and the cost together exceed the gain. -/
theorem gain_le (G : GroundState (hamiltonian W) (fermions spin)) (hW : IsImpartial W)
    {Y : Obs (Config d N) ℝ} (le : ∀ x, w.cost ν W x ≤ Y x) {ε : ℝ} (hε : 0 < ε) :
    ∀ᶠ n in atTop, N * (w.gain - w.recoil) - ε ≤
      w.share * ⟪G.ψ n, kinetic (G.ψ n)⟫ + ⟪G.ψ n, times Y (G.ψ n)⟫ := by
  have doppler (n) := w.integral_doppler (G.ψ n)
  --> doppler : ∀ (n : ℕ), Integrable (fun k => w.γ k * (3 * ‖k‖ ^ 2 * ∑ j, ‖(Wave.deriv (Pi.single j k)) (G.ψ n)‖ ^ 2)) volume ∧ ∫ (k : Point d), (fun k => w.γ k * (3 * ‖k‖ ^ 2 * ∑ j, ‖(Wave.deriv (Pi.single j k)) (G.ψ n)‖ ^ 2)) k = w.share * (2 * ⟪G.ψ n, kinetic (G.ψ n)⟫)
  have potential (n) := (w.isDominated_load ν (W := W)).integral_le (Y := (2 : ℝ) • Y)
    (fun x => by simpa [integral_load] using le x) (G.ψ n)
  --> potential : ∀ (n : ℕ), Integrable (fun k => ⟪G.ψ n, (times (w.load ν W k)) (G.ψ n)⟫) volume ∧ ∫ (k : Point d), ⟪G.ψ n, (times (w.load ν W k)) (G.ψ n)⟫ ≤ ⟪G.ψ n, (times (2 • Y)) (G.ψ n)⟫
  obtain ⟨-, m, hm, bound⟩ := w.isDominated_load ν (W := W)
  -- Each wave's inequality holds only eventually, so we add them up by Fatou's lemma.
  --> m : Point d → ℝ;  hm : Integrable m volume
  --> bound : ∀ (k : Point d) (x : Config d N), |(w.load ν W k) x| ≤ m k
  refine (eventually_le_integral (fun n => (potential n).1.fun_add (doppler n).1)
    (a := fun k => N * (3 * (w.γ k * (w.ω k ^ 2 * ‖k‖ ^ 2)) - w.γ k * ‖k‖ ^ 6 / 4)) (by fun_prop)
    hm.neg (fun n k => ?_) (fun k b hb => ?_) hε).mono fun n total => ?_
  --> n : ℕ;  k : Point d
  --> ⊢ (-m) k ≤ ⟪G.ψ n, (times (w.load ν W k)) (G.ψ n)⟫ + w.γ k * (3 * ‖k‖ ^ 2 * ∑ j, ‖(Wave.deriv (Pi.single j k)) (G.ψ n)‖ ^ 2)
  · refine le_add_of_le_of_nonneg ?_ (mul_nonneg (w.γ_nonneg k) (by positivity))
    --> ⊢ (-m) k ≤ ⟪G.ψ n, (times (w.load ν W k)) (G.ψ n)⟫
    simpa using inner_times_le (f := 0) (c := -m k) (g := w.load ν W k) (G.norm n) fun x => by
      --> x : Config d N  ⊢ 0 x + -m k ≤ (w.load ν W k) x
      simpa using neg_le_of_abs_le (bound k x)
  --> k : Point d;  b : ℝ;  hb : b < ↑N * (3 * (w.γ k * (w.ω k ^ 2 * ‖k‖ ^ 2)) - w.γ k * ‖k‖ ^ 6 / 4)
  --> ⊢ ∀ᶠ (n : ℕ) in atTop, b < ⟪G.ψ n, (times (w.load ν W k)) (G.ψ n)⟫ + w.γ k * (3 * ‖k‖ ^ 2 * ∑ j, ‖(Wave.deriv (Pi.single j k)) (G.ψ n)‖ ^ 2)
  · obtain ⟨δ, hδ, small⟩ := exists_pos_mul_lt (sub_pos.2 hb) (w.γ k)
    --> δ : ℝ;  hδ : 0 < δ
    --> small : w.γ k * δ < ↑N * (3 * (w.γ k * (w.ω k ^ 2 * ‖k‖ ^ 2)) - w.γ k * ‖k‖ ^ 6 / 4) - b
    filter_upwards [G.le_fluctuation k hW (charFun ν k) (w.ω_nonneg k) hδ] with n each
    --> n : ℕ
    --> each : ↑N * (3 * w.ω k ^ 2 * ‖k‖ ^ 2 - ‖k‖ ^ 6 / 4) - δ ≤ ⟪G.ψ n, (times ((4 * w.ω k ^ 3) • fluctuation k (charFun ν k) + (stiffness k) W)) (G.ψ n)⟫ + 3 * ‖k‖ ^ 2 * ∑ j, ‖(Wave.deriv (Pi.single j k)) (G.ψ n)‖ ^ 2
    rw [load, map_smul, LinearMap.smul_apply, real_inner_smul_right]
    --> ⊢ b < w.γ k * ⟪G.ψ n, (times ((4 * w.ω k ^ 3) • fluctuation k (charFun ν k) + (stiffness k) W)) (G.ψ n)⟫ + …
    linarith [mul_le_mul_of_nonneg_left each (w.γ_nonneg k)]
  --> n : ℕ
  --> total : (∫ (k : Point d), ↑N * (3 * (w.γ k * (w.ω k ^ 2 * ‖k‖ ^ 2)) - w.γ k * ‖k‖ ^ 6 / 4)) - ε ≤ ∫ (k : Point d), ⟪G.ψ n, (times (w.load ν W k)) (G.ψ n)⟫ + w.γ k * (3 * ‖k‖ ^ 2 * ∑ j, ‖(Wave.deriv (Pi.single j k)) (G.ψ n)‖ ^ 2)
  · grw [integral_add (potential n).1 (doppler n).1, (doppler n).2, (potential n).2] at total
    --> total : … ≤ ⟪G.ψ n, (times (2 • Y)) (G.ψ n)⟫ + w.share * (2 * ⟪G.ψ n, kinetic (G.ψ n)⟫)
    simp (disch := fun_prop) only [integral_const_mul, integral_sub, integral_div, map_smul,
      LinearMap.smul_apply, real_inner_smul_right] at total
    --> total : ↑N * ((3 * ∫ (a : Point d), w.γ a * (w.ω a ^ 2 * ‖a‖ ^ 2)) - (∫ (a : Point d), w.γ a * ‖a‖ ^ 6) / 4) - ε ≤ 2 * ⟪G.ψ n, (times Y) (G.ψ n)⟫ + …
    rw [gain, recoil]
    --> ⊢ ↑N * ((3 / 2 * ∫ (k : Point d), w.γ k * (w.ω k ^ 2 * ‖k‖ ^ 2)) - (∫ (k : Point d), w.γ k * ‖k‖ ^ 6) / 8) - ε ≤ …
    linarith

/-- **One step.** A bound for the potential `W'` gives one for `W`, if the difference pays the cost.
The ground state of `W` serves as a trial state for `W'`. -/
theorem energyGe {E c : ℝ} (old : EnergyGe (hamiltonian W') (fermions spin) E) (hW : IsImpartial W)
    (share : w.share ≤ 1) (le : ∀ x, (1 - w.share) * W' x + w.cost ν W x + c ≤ W x) :
    EnergyGe (hamiltonian W) (fermions spin) ((1 - w.share) * E + N * (w.gain - w.recoil) + c) := by
  intro ψ mem norm
  --> ψ : Wave d N;  mem : ψ ∈ fermions spin;  norm : ‖ψ‖ = 1
  --> ⊢ (1 - w.share) * E + ↑N * (w.gain - w.recoil) + c ≤ ⟪ψ, (hamiltonian W) ψ⟫
  obtain ⟨G⟩ := nonempty_groundState hW ⟨ψ, mem, norm⟩
  --> G : GroundState (hamiltonian W) (fermions spin)
  refine le_trans (le_of_forall_sub_le fun ε hε => ge_of_tendsto G.tendsto_energy ?_)
    (G.lowest ψ mem norm)
  --> ε : ℝ;  hε : ε > 0  ⊢ ∀ᶠ (c_1 : ℕ) in atTop, … - ε ≤ ⟪G.ψ c_1, (hamiltonian W) (G.ψ c_1)⟫
  filter_upwards [w.gain_le ν G hW (Y := W - (1 - w.share) • W' - c • 1)
    (fun x => by simp; linarith [le x]) hε] with n gain
  --> n : ℕ
  --> gain : ↑N * (w.gain - w.recoil) - ε ≤ w.share * ⟪G.ψ n, kinetic (G.ψ n)⟫ + ⟪G.ψ n, (times (W - (1 - w.share) • W' - c • 1)) (G.ψ n)⟫
  --> ⊢ (1 - w.share) * E + ↑N * (w.gain - w.recoil) + c - ε ≤ ⟪G.ψ n, (hamiltonian W) (G.ψ n)⟫
  have trial := mul_le_mul_of_nonneg_left (old _ (G.mem n) (G.norm n)) (sub_nonneg.2 share)
  --> trial : (1 - w.share) * E ≤ (1 - w.share) * ⟪G.ψ n, (hamiltonian W') (G.ψ n)⟫
  simp [inner_hamiltonian, inner_sub_right, real_inner_smul_right, G.norm] at gain trial ⊢
  --> gain : ↑N * (w.gain - w.recoil) ≤ w.share * ⟪G.ψ n, kinetic (G.ψ n)⟫ + (⟪G.ψ n, (times W) (G.ψ n)⟫ - (1 - w.share) * ⟪G.ψ n, (times W') (G.ψ n)⟫ - c) + ε
  --> trial : (1 - w.share) * E ≤ (1 - w.share) * (⟪G.ψ n, kinetic (G.ψ n)⟫ + ⟪G.ψ n, (times W') (G.ψ n)⟫)
  --> ⊢ (1 - w.share) * E + ↑N * (w.gain - w.recoil) + c ≤ ⟪G.ψ n, kinetic (G.ψ n)⟫ + ⟪G.ψ n, (times W) (G.ψ n)⟫ + ε
  linarith

end Weights

end Jellium.SumRule

end SumRule.Weights

/-! # Part 4. From a fluid to the electron gas

We put the particles in a large box, and strengthen their interaction in small steps. The sum rules
bound the rise of the energy in each. `SumRule.Fluid` has that step, and `SumRule.Gas` turns a bound
for the last fluid into one for the electron gas.
-/

section SumRule.Box

/-! # A large box with soft walls

We keep the particles at a given density by a wall, which we magnify together with the box. So the
wall's forces vanish in the limit, and so does any effect of the box's shape. A high enough wall
pays for whatever the particles could gain outside. -/

open Filter Finset MeasureTheory Topology
open scoped SchwartzMap

namespace Jellium.SumRule

open Ground

variable {d : ℕ} {v δ : ℝ}

/-- Stretches the graph of a function by the factor `n`. -/
noncomputable abbrev magnify (n : ℕ) : Obs (Point d) ℝ →ₐ[ℝ] Obs (Point d) ℝ :=
  Obs.pull ((n : ℝ)⁻¹ • .id ℝ _) 0

/-- A magnified function curves little. -/
theorem eventually_flat (f : Obs (Point d) ℝ) (hδ : 0 < δ) :
    ∀ᶠ n in atTop, ∀ k y, |∂[k] (∂[k] (magnify n f)) y| ≤ δ * ‖k‖ ^ 2 := by
  obtain ⟨A, C, -, le, eq⟩ := f.exists_hessian
  --> A : Point d → Point d →L[ℝ] Point d →L[ℝ] ℝ;  C : ℝ
  --> le : ∀ (x y z : Point d), |((A x) y) z| ≤ C * (‖y‖ * ‖z‖)
  --> eq : ∀ (x y z : Point d), (∂[y] (∂[z] f)) x = ((A x) y) z
  filter_upwards [((tendsto_inv_atTop_nhds_zero_nat.pow 2).const_mul C).eventually_le_const
    (u := δ) (by simpa)] with n small k y
  --> n : ℕ;  small : C * (↑n)⁻¹ ^ 2 ≤ δ;  k y : Point d
  grw [Obs.deriv_pull, Obs.deriv_pull, Obs.pull_apply, eq, le, ← small]
  --> ⊢ C * (‖((↑n)⁻¹ • ContinuousLinearMap.id ℝ (Point d)) k‖ * ‖((↑n)⁻¹ • ContinuousLinearMap.id ℝ (Point d)) k‖) ≤ C * (↑n)⁻¹ ^ 2 * ‖k‖ ^ 2
  simp [norm_smul, ← sq, mul_pow, mul_assoc]

/-- Within the range of `U`, a magnified function is nearly constant. -/
theorem eventually_convolution (f : Obs (Point d) ℝ) (U : 𝓢(Point d, ℝ)) (hδ : 0 < δ) :
    ∀ᶠ n in atTop, ∀ y, |(∫ z, magnify n f z * U (y - z)) - magnify n f y * ∫ r, U r| ≤ δ := by
  obtain ⟨C, -, lipschitz⟩ := (f.isTame Unit).lipschitz
  --> C : ℝ;  lipschitz : ∀ (a : Unit) (x y : Point d), ‖f y - f x‖ ≤ C * ‖y - x‖
  filter_upwards [((tendsto_const_div_atTop_nhds_zero_nat C).mul_const
    (∫ r, ‖r‖ ^ 1 * ‖U r‖)).eventually_le_const (u := δ) (by simpa)] with n small y
  --> n : ℕ;  small : C / ↑n * ∫ (r : Point d), ‖r‖ ^ 1 * ‖U r‖ ≤ δ;  y : Point d
  have int : Integrable fun r => magnify n f (y - r) * U r :=
    U.integrable.bdd_mul (by fun_prop) (.of_forall fun _ => f.bounded.choose_spec.2 _)
  rw [← integral_sub_left_eq_self _ volume y]
  --> ⊢ |(∫ (x : Point d), ((magnify n) f) (y - x) * U (y - (y - x))) - ((magnify n) f) y * ∫ (r : Point d), U r| ≤ δ
  simp only [sub_sub_cancel, ← integral_const_mul] at small ⊢
  --> small : ∫ (a : Point d), C / ↑n * (‖a‖ ^ 1 * ‖U a‖) ≤ δ
  --> ⊢ |(∫ (x : Point d), ((magnify n) f) (y - x) * U x) - ∫ (a : Point d), ((magnify n) f) y * U a| ≤ δ
  grw [← integral_sub int (U.integrable.const_mul _), ← small, ← Real.norm_eq_abs]
  --> ⊢ ‖∫ (a : Point d), ((magnify n) f) (y - a) * U a - ((magnify n) f) y * U a‖ ≤ ∫ (a : Point d), C / ↑n * (‖a‖ ^ 1 * ‖U a‖)
  refine norm_integral_le_of_norm_le ((U.integrable_pow_mul _ 1).const_mul _) <|
    .of_forall fun r => ?_
  --> r : Point d  ⊢ ‖((magnify n) f) (y - r) * U r - ((magnify n) f) y * U r‖ ≤ C / ↑n * (‖r‖ ^ 1 * ‖U r‖)
  grw [← sub_mul, norm_mul, Obs.pull_apply, Obs.pull_apply, lipschitz ()]
  --> ⊢ C * ‖((↑n)⁻¹ • ContinuousLinearMap.id ℝ (Point d)) (y - r) + 0 - (((↑n)⁻¹ • ContinuousLinearMap.id ℝ (Point d)) y + 0)‖ * ‖U r‖ ≤ C / ↑n * (‖r‖ ^ 1 * ‖U r‖)
  simp [smul_sub, norm_smul, div_eq_mul_inv, mul_assoc]

/-- A box for one particle, with a volume of at most `v`. Magnified `n` times, it holds `n ^ d`. -/
structure Box (d : ℕ) (v : ℝ) where
  /-- This is about 1 inside, and 0 outside. -/
  window : Obs (Point d) ℝ
  abs_le (y : Point d) : |window y| ≤ 1
  compact : HasCompactSupport window
  volume_le : ∫ y, window y ^ 2 ≤ v

/-- There is a box around any compact set of a smaller volume. -/
theorem exists_box {S : Set (Point d)} (hS : IsCompact S) (lt : volume.real S < v) :
    ∃ B : Box d v, ∀ y ∈ S, B.window y = 1 := by
  obtain ⟨U, inside, hU, small⟩ := S.exists_isOpen_lt_of_lt _
    ((ENNReal.lt_ofReal_iff_toReal_lt hS.measure_ne_top).2 lt)
  --> U : Set (Point d);  inside : U ⊇ S;  hU : IsOpen U;  small : volume U < ENNReal.ofReal v
  obtain ⟨_, hO, inside, within, compact⟩ := exists_open_between_and_isCompact_closure hS hU inside
  --> hO : IsOpen w✝;  inside : S ⊆ w✝;  within : closure w✝ ⊆ U;  compact : IsCompact (closure w✝)
  obtain ⟨f, smooth, range, rfl, one⟩ :=
    exists_contDiff_support_eq_eq_one_iff (n := ⊤) hO hS.isClosed inside
  --> f : Point d → ℝ;  smooth : ContDiff ℝ (↑⊤) f;  range : Set.range f ⊆ Set.Icc 0 1
  --> one : ∀ (x : Point d), x ∈ S ↔ f x = 1;  hO : IsOpen (Function.support f)
  --> inside : S ⊆ Function.support f;  within : closure (Function.support f) ⊆ U
  --> compact : IsCompact (closure (Function.support f))
  have le (y) : |f y| ≤ 1 := by grind [range ⟨y, rfl⟩]
  have total := integral_le_measure (μ := volume) (f := (f · ^ 2)) (s := U) (by simp [le])
    fun y out => by simp [image_eq_zero_of_notMem_tsupport (f := f) (mt (@within y) out)]
  --> total : ENNReal.ofReal (∫ (x : Point d), f x ^ 2) ≤ volume U
  exact ⟨⟨.ofSchwartz (HasCompactSupport.toSchwartzMap compact smooth), le, compact,
    (ENNReal.ofReal_lt_ofReal_iff'.1 (total.trans_lt small)).1.le⟩, fun y => (one y).1⟩

namespace Box

variable (B : Box d v) {n : ℕ}

/-- The wall of the magnified box, with the height `K`. -/
noncomputable def wall (K : ℝ) (n : ℕ) : Obs (Point d) ℝ := magnify n (K • (1 - B.window ^ 2))

/-- The wall rises as the window falls. -/
theorem wall_apply (K : ℝ) (y : Point d) : B.wall K n y = K * (1 - magnify n B.window y ^ 2) := rfl

/-- The window's square is at most 1, so a wall of positive height never attracts. -/
theorem sq_magnify_le (y : Point d) : magnify n B.window y ^ 2 ≤ 1 :=
  (sq_le_one_iff_abs_le_one _).2 (B.abs_le _)

/-- The window covers a finite volume. -/
theorem integrable : Integrable fun y => B.window y ^ 2 :=
  ((map_continuous B.window).memLp_of_hasCompactSupport B.compact).integrable_sq

/-- So does the magnified window. -/
theorem integrable_magnify (hn : n ≠ 0) : Integrable fun y => magnify n B.window y ^ 2 := by
  simpa using B.integrable.comp_smul (R := (n : ℝ)⁻¹) (by simpa)

/-- The window covers no more than the volume `v` for each particle. -/
theorem integral_magnify_le : ∫ y, magnify n B.window y ^ 2 ≤ n ^ d * v := by
  refine le_trans (le_of_eq ?_) (mul_le_mul_of_nonneg_left B.volume_le (by positivity))
  --> ⊢ ∫ (y : Point d), ((magnify n) B.window) y ^ 2 = ↑n ^ d * ∫ (y : Point d), B.window y ^ 2
  simpa using volume.integral_comp_inv_smul_of_nonneg (B.window · ^ 2) n.cast_nonneg

/-- A background that fills the box cancels the mean field of a short-ranged interaction. -/
theorem exists_background (hv : 0 < v) (U : 𝓢(Point d, ℝ)) (hδ : 0 < δ) :
    ∃ K, ∀ᶠ n in atTop, ∃ ν, IsFiniteMeasure ν ∧ ∀ x : Config d (n ^ d), jelliumEnergy U ν x ≤
      pairEnergy U x + ∑ i, B.wall K n (x i) + n ^ d * (δ - (∫ r, U r) / v / 2) := by
  set K := (∫ r, U r) / v
  -- An interaction that attracts on average needs no background.
  --> ⊢ ∃ K_1, ∀ᶠ (n : ℕ) in atTop, ∃ ν, IsFiniteMeasure ν ∧ ∀ (x : Config d (n ^ d)), jelliumEnergy (⇑U) ν x ≤ pairEnergy (⇑U) x + ∑ i, (B.wall K_1 n) (x i) + ↑n ^ d * (δ - K / 2)
  rcases le_total K 0 with hK | hK
  --> hK : K ≤ 0
  · refine ⟨0, .of_forall fun n => ⟨0, inferInstance, fun x => ?_⟩⟩
    --> n : ℕ;  x : Config d (n ^ d)
    --> ⊢ jelliumEnergy (⇑U) 0 x ≤ pairEnergy (⇑U) x + ∑ i, (B.wall 0 n) (x i) + ↑n ^ d * (δ - K / 2)
    have : 0 ≤ δ - K / 2 := by linarith
    simpa [jelliumEnergy, mutualEnergy, chargePotential, wall_apply] using by positivity
  --> hK : 0 ≤ K
  use K
  --> ⊢ ∀ᶠ (n : ℕ) in atTop, ∃ ν, IsFiniteMeasure ν ∧ ∀ (x : Config d (n ^ d)), jelliumEnergy (⇑U) ν x ≤ pairEnergy (⇑U) x + ∑ i, (B.wall K n) (x i) + ↑n ^ d * (δ - K / 2)
  filter_upwards [eventually_convolution (v⁻¹ • B.window ^ 2) U (half_pos hδ),
    eventually_ne_atTop 0] with n close hn
  -- The background's density is the square of the window, over `v`.
  --> n : ℕ
  --> close : ∀ (y : Point d), |(∫ (z : Point d), ((magnify n) (v⁻¹ • B.window ^ 2)) z * U (y - z)) - ((magnify n) (v⁻¹ • B.window ^ 2)) y * ∫ (r : Point d), U r| ≤ δ / 2
  --> hn : n ≠ 0
  let ν := volume.withDensity fun y => .ofReal (v⁻¹ * magnify n B.window y ^ 2)
  have finite : IsFiniteMeasure ν :=
    isFiniteMeasure_withDensity_ofReal ((B.integrable_magnify hn).const_mul _).2
  have mean (f : Point d → ℝ) : ∫ y, f y ∂ν = ∫ y, v⁻¹ * magnify n B.window y ^ 2 * f y := by
    rw [integral_withDensity_eq_integral_toReal_smul (by fun_prop) (by simp)]
    --> ⊢ ∫ (x : Point d), (ENNReal.ofReal (v⁻¹ * ((magnify n) B.window) x ^ 2)).toReal • f x = …
    simp (disch := positivity) only [ENNReal.toReal_ofReal, smul_eq_mul]
  have mass : ν.real .univ ≤ n ^ d := by
    grw [← mul_one (ν.real _), ← smul_eq_mul, ← integral_const, mean, integral_mul_const,
      integral_const_mul, B.integral_magnify_le]
    --> ⊢ v⁻¹ * (↑n ^ d * v) * 1 ≤ ↑n ^ d
    simp [field]
  -- Its potential has nearly the same shape, so that a wall of the height `K` levels it.
  replace close (y) : |chargePotential U ν y - K * magnify n B.window y ^ 2| ≤ δ / 2 := by
    convert close y using 3
    --> ⊢ chargePotential (⇑U) ν y = ∫ (z : Point d), ((magnify n) (v⁻¹ • B.window ^ 2)) z * U (y - z)
    exacts [mean _, by simp [K, field]]
  have self : mutualEnergy U ν ν ≤ (K + δ / 2) * ν.real .univ :=
    le_of_abs_le <| norm_integral_le_of_norm_le_const (G := ℝ) <| .of_forall fun y => by
      --> y : Point d  ⊢ ‖chargePotential (⇑U) ν y‖ ≤ K + δ / 2
      grw [norm_le_insert' _ (K * magnify n B.window y ^ 2), Real.norm_of_nonneg (by positivity),
        Real.norm_eq_abs, close, B.sq_magnify_le, mul_one]
  refine ⟨ν, finite, fun x => ?_⟩
  --> x : Config d (n ^ d)
  grw [jelliumEnergy, self, mass, ← fun y => sub_le_of_abs_sub_le_left (close y)]
  --> ⊢ pairEnergy (⇑U) x - ∑ i, (K * ((magnify n) B.window) (x i) ^ 2 - δ / 2) + (K + δ / 2) * ↑n ^ d / 2 ≤ …
  simp only [wall_apply, mul_sub, sum_sub_distrib, Fin.sum_const, nsmul_eq_mul, Nat.cast_pow]
  --> ⊢ pairEnergy (⇑U) x - (∑ x_1, K * ((magnify n) B.window) (x x_1) ^ 2 - ↑n ^ d * (δ / 2)) + (K + δ / 2) * ↑n ^ d / 2 ≤ pairEnergy (⇑U) x + (↑n ^ d * (K * 1) - ∑ x_1, K * ((magnify n) B.window) (x x_1) ^ 2) + (↑n ^ d * δ - ↑n ^ d * (K / 2))
  linarith [show 0 ≤ n ^ d * δ by positivity]

end Box

end Jellium.SumRule

end SumRule.Box

section SumRule.Fluid

/-! # A fluid with a pair potential

Now the potential energy is a sum over pairs. So is the cost of the sum rules, and a step of
`SumRule.Weights` needs only an inequality between functions of one separation. -/

open Filter Finset MeasureTheory Real
open scoped RealInnerProductSpace SchwartzMap

namespace Jellium.SumRule

open Ground

variable {d N : ℕ} {σ : Type*} {V V' Φ : Obs (Point d) ℝ} {v E δ : ℝ}

/-- A function of the separation of particles `i` and `j`. -/
noncomputable abbrev bond (i j : Fin N) : Obs (Point d) ℝ →ₐ[ℝ] Obs (Config d N) ℝ :=
  Obs.pull (.proj i - .proj j) 0

/-- The energy of particles that interact through `V`, in the external potential `Φ`. -/
noncomputable def potential (V Φ : Obs (Point d) ℝ) : Obs (Config d N) ℝ :=
  ∑ i, ∑ j ∈ Iio i, bond i j V + ∑ i, particle i Φ

/-- The potential energy of one configuration. -/
theorem potential_apply (x : Config d N) : potential V Φ x = pairEnergy V x + ∑ i, Φ (x i) := by
  simp [potential, pairEnergy]

/-- An even pair potential and a wall treat all particles alike. -/
theorem isImpartial_potential (even : Function.Even V) : IsImpartial (potential (N := N) V Φ) := by
  intro p x
  --> p : Equiv.Perm (Fin N);  x : Fin N → Point d  ⊢ (potential V Φ) (x ∘ ⇑p) = (potential V Φ) x
  have pairs : ∑ i, ∑ j, V ((x ∘ p) i - (x ∘ p) j) = ∑ i, ∑ j, V (x i - x j) :=
    Fintype.sum_equiv p _ _ fun _ => Fintype.sum_equiv p _ _ fun _ => rfl
  simp only [sum_sum_eq_pairEnergy even] at pairs
  --> pairs : 2 * pairEnergy (⇑V) (x ∘ ⇑p) + ↑N * V 0 = 2 * pairEnergy (⇑V) x + ↑N * V 0
  simpa [potential_apply, Equiv.sum_comp p fun i => Φ (x i)] using pairs

/-- Fermions with the spins `σ`, the volume `v` each and the pair potential `V` have an energy of at
least `E` each, in any box whose walls are high enough, as it grows. -/
def FluidAtLeast (σ : Type*) (v : ℝ) (V : Obs (Point d) ℝ) (E : ℝ) : Prop :=
  ∀ B : Box d v, ∀ δ > 0, ∃ K, ∀ᶠ n in atTop, ∀ spin : Fin (n ^ d) → σ,
    EnergyGe (hamiltonian (potential V (B.wall K n))) (fermions spin) (n ^ d * (E - δ))

/-- A lower bound may be lowered. -/
theorem FluidAtLeast.mono {E' : ℝ} (h : FluidAtLeast σ v V E) (le : E' ≤ E) :
    FluidAtLeast σ v V E' :=
  fun B δ hδ => (h B δ hδ).imp fun _ h => h.mono fun _ h spin => (h spin).mono (by gcongr)

/-! ## The restoring forces -/

/-- An external potential resists a wave by its own curvature. -/
theorem stiffness_particle (k : Point d) (i : Fin N) (x : Config d N) :
    stiffness k (particle i Φ) x = ∂[k] (∂[k] Φ) (x i) := by
  obtain ⟨A, -, -, -, eq⟩ := Φ.exists_hessian
  --> A : Point d → Point d →L[ℝ] Point d →L[ℝ] ℝ
  --> eq : ∀ (x y z : Point d), (∂[y] (∂[z] Φ)) x = ((A x) y) z
  simp only [stiffness_apply, Obs.deriv_pull, Obs.pull_apply, eq]
  --> ⊢ ∑ x_1, ∑ x_2, cos ⟪k, x x_1 - x x_2⟫ * ((A ((ContinuousLinearMap.proj i) x + 0)) ((ContinuousLinearMap.proj i) (Pi.single x_2 k))) ((ContinuousLinearMap.proj i) (Pi.single x_1 k)) = ((A (x i)) k) k
  simp [Pi.single_apply, apply_ite, DFunLike.ite_apply]

/-- A wave stretches a bond only as far as it moves the two ends differently. -/
theorem stiffness_bond (k : Point d) (i j : Fin N) (x : Config d N) :
    stiffness k (bond i j V) x = (1 - cos ⟪k, x i - x j⟫) * ∂[k] (∂[k] V) (x i - x j) * 2 := by
  obtain ⟨A, -, -, -, eq⟩ := V.exists_hessian
  --> A : Point d → Point d →L[ℝ] Point d →L[ℝ] ℝ
  --> eq : ∀ (x y z : Point d), (∂[y] (∂[z] V)) x = ((A x) y) z
  simp only [stiffness_apply, Obs.deriv_pull, Obs.pull_apply, eq, sub_apply, map_sub, mul_sub,
    sum_sub_distrib]
  simp [Pi.single_apply, apply_ite, DFunLike.ite_apply, ← neg_sub (x i) (x j), -neg_sub]
  --> ⊢ ((A (x i - x j)) k) k - cos ⟪k, x i - x j⟫ * ((A (x i - x j)) k) k - (cos ⟪k, x i - x j⟫ * ((A (x i - x j)) k) k - ((A (x i - x j)) k) k) = (1 - cos ⟪k, x i - x j⟫) * ((A (x i - x j)) k) k * 2
  ring

namespace Weights

variable (w : Weights d)

/-- The pair potential that pays for the restoring forces of `V`. -/
noncomputable def spring (V : Obs (Point d) ℝ) (r : Point d) : ℝ :=
  ∫ k, w.γ k * ((1 - cos ⟪k, r⟫) * ∂[k] (∂[k] V) r)

/-- The energy per particle that the kernel would have, if the density did not fluctuate at all. -/
noncomputable def static (v : ℝ) : ℝ := ((∫ r, w.kernel r) / v - w.kernel 0) / 2

/-- In a large box, only the pairs have restoring forces. -/
theorem eventually_stiffness_le (B : Box d v) (K : ℝ) (hδ : 0 < δ) :
    ∀ᶠ n in atTop, ∀ x : Config d (n ^ d), ∫ k, w.γ k * stiffness k (potential V (B.wall K n)) x ≤
      pairEnergy (w.spring V) x * 2 + n ^ d * δ := by
  obtain ⟨η, hη, small⟩ := exists_pos_mul_lt hδ (∫ k, w.γ k * ‖k‖ ^ 2)
  --> η : ℝ;  hη : 0 < η;  small : (∫ (k : Point d), w.γ k * ‖k‖ ^ 2) * η < δ
  filter_upwards [eventually_flat (K • (1 - B.window ^ 2)) hη] with n flat x
  --> n : ℕ
  --> flat : ∀ (k y : Point d), |(∂[k] (∂[k] ((magnify n) (K • (1 - B.window ^ 2))))) y| ≤ η * ‖k‖ ^ 2
  --> x : Config d (n ^ d)
  have int := integrable_mul_stiffness w.γ (x := x)
  --> int : ∀ (W : Obs (Config d (n ^ d)) ℝ), Integrable (fun k => w.γ k * ((stiffness k) W) x) volume
  have wall (i) : ∫ k, w.γ k * stiffness k (particle i (B.wall K n)) x ≤ δ := by
    grw [← small, ← integral_mul_const]
    --> ⊢ ∫ (k : Point d), w.γ k * ((stiffness k) ((particle i) (B.wall K n))) x ≤ ∫ (a : Point d), w.γ a * ‖a‖ ^ 2 * η
    refine integral_mono (int _) (by fun_prop) fun k => ?_
    --> k : Point d  ⊢ w.γ k * ((stiffness k) ((particle i) (B.wall K n))) x ≤ w.γ k * ‖k‖ ^ 2 * η
    rw [stiffness_particle, mul_assoc, mul_comm _ η]
    --> ⊢ w.γ k * (∂[k] (∂[k] (B.wall K n))) (x i) ≤ w.γ k * (η * ‖k‖ ^ 2)
    exact mul_le_mul_of_nonneg_left (le_of_abs_le (flat ..)) (w.γ_nonneg k)
  simp (disch := intros; fun_prop) only [potential, map_add, map_sum, add_apply, _root_.sum_apply,
    mul_add, mul_sum, integral_add, integral_finsetSum]
  --> ⊢ (∑ x_1, ∑ i < x_1, ∫ (a : Point d), w.γ a * ((stiffness a) ((bond x_1 i) V)) x) + ∑ i, ∫ (a : Point d), w.γ a * ((stiffness a) ((particle i) (B.wall K n))) x ≤ …
  grw [wall]
  --> ⊢ … + ∑ i, δ ≤ …
  simp [stiffness_bond, pairEnergy, spring, sum_mul, ← integral_mul_const, mul_assoc]

end Weights

/-- **A step from one pair potential to another.** -/
theorem FluidAtLeast.step (old : FluidAtLeast σ v V' E) (hv : 0 < v) (even : Function.Even V)
    (w : Weights d) (share : w.share ≤ 1)
    (pays : ∀ r, (1 - w.share) * V' r + w.kernel r + w.spring V r ≤ V r) :
    FluidAtLeast σ v V ((1 - w.share) * E + (w.static v + w.gain - w.recoil)) := by
  intro B δ hδ
  --> B : Box d v;  δ : ℝ;  hδ : δ > 0
  --> ⊢ ∃ K, ∀ᶠ (n : ℕ) in atTop, ∀ (spin : Fin (n ^ d) → σ), EnergyGe (hamiltonian (potential V (B.wall K n))) (fermions spin) (↑n ^ d * ((1 - w.share) * E + (w.static v + w.gain - w.recoil) - δ))
  obtain ⟨η, hη, small⟩ := exists_pos_mul_lt hδ (5 / 2 - w.share)
  --> η : ℝ;  hη : 0 < η;  small : (5 / 2 - w.share) * η < δ
  obtain ⟨K', old⟩ := old B η hη
  --> K' : ℝ
  --> old : ∀ᶠ (n : ℕ) in atTop, ∀ (spin : Fin (n ^ d) → σ), EnergyGe (hamiltonian (potential V' (B.wall K' n))) (fermions spin) (↑n ^ d * (E - η))
  obtain ⟨K, background⟩ := B.exists_background hv w.kernel hη
  --> K : ℝ
  --> background : ∀ᶠ (n : ℕ) in atTop, ∃ ν, IsFiniteMeasure ν ∧ ∀ (x : Config d (n ^ d)), jelliumEnergy (⇑w.kernel) ν x ≤ pairEnergy (⇑w.kernel) x + ∑ i, (B.wall K n) (x i) + ↑n ^ d * (η - (∫ (r : Point d), w.kernel r) / v / 2)
  use (1 - w.share) * K' + K
  --> ⊢ ∀ᶠ (n : ℕ) in atTop, ∀ (spin : Fin (n ^ d) → σ), EnergyGe (hamiltonian (potential V (B.wall ((1 - w.share) * K' + K) n))) (fermions spin) …
  filter_upwards [old, background, w.eventually_stiffness_le (V := V) B ((1 - w.share) * K' + K) hη]
    with n old ⟨ν, _, background⟩ forces spin
  --> n : ℕ
  --> old : ∀ (spin : Fin (n ^ d) → σ), EnergyGe (hamiltonian (potential V' (B.wall K' n))) (fermions spin) (↑n ^ d * (E - η))
  --> ν : Measure (Point d);  left✝ : IsFiniteMeasure ν
  --> background : ∀ (x : Config d (n ^ d)), jelliumEnergy (⇑w.kernel) ν x ≤ pairEnergy (⇑w.kernel) x + ∑ i, (B.wall K n) (x i) + ↑n ^ d * (η - (∫ (r : Point d), w.kernel r) / v / 2)
  --> forces : ∀ (x : Config d (n ^ d)), ∫ (k : Point d), w.γ k * ((stiffness k) (potential V (B.wall ((1 - w.share) * K' + K) n))) x ≤ pairEnergy (w.spring V) x * 2 + ↑n ^ d * η
  --> spin : Fin (n ^ d) → σ
  refine (w.energyGe ν (c := n ^ d * (w.static v - 3 / 2 * η)) (old spin)
    (isImpartial_potential even) share fun x => ?_).mono ?_
  --> x : Config d (n ^ d)
  --> ⊢ (1 - w.share) * (potential V' (B.wall K' n)) x + w.cost ν … x + ↑n ^ d * (w.static v - 3 / 2 * η) ≤ (potential V (B.wall ((1 - w.share) * K' + K) n)) x
  · have pairs := sum_le_sum (s := univ) fun i _ => sum_le_sum (s := Iio i) fun j _ =>
      pays (x i - x j)
    --> pairs : ∑ i, ∑ i_1 < i, ((1 - w.share) * V' (x i - x i_1) + w.kernel (x i - x i_1) + w.spring V (x i - x i_1)) ≤ ∑ i, ∑ i_1 < i, V (x i - x i_1)
    grw [Weights.cost, background, forces, Weights.static, Nat.cast_pow]
    --> ⊢ … + (pairEnergy (⇑w.kernel) x + ∑ i, (B.wall K n) (x i) + ↑n ^ d * (η - (∫ (r : Point d), w.kernel r) / v / 2) + ↑n ^ d * w.kernel 0 / 2 + (pairEnergy (w.spring V) x * 2 + ↑n ^ d * η) / 2) + ↑n ^ d * (((∫ (r : Point d), w.kernel r) / v - w.kernel 0) / 2 - 3 / 2 * η) ≤ …
    simp only [potential_apply, pairEnergy, Box.wall_apply, sum_add_distrib, ← mul_sum] at pairs ⊢
    --> pairs : (1 - w.share) * ∑ i, ∑ i_1 < i, V' (x i - x i_1) + ∑ x_1, ∑ x_2 < x_1, w.kernel (x x_1 - x x_2) + ∑ x_1, ∑ x_2 < x_1, w.spring V (x x_1 - x x_2) ≤ ∑ i, ∑ i_1 < i, V (x i - x i_1)
    --> ⊢ (1 - w.share) * (∑ i, ∑ j < i, V' (x i - x j) + K' * ∑ i, (1 - ((magnify n) B.window) (x i) ^ 2)) + (∑ i, ∑ j < i, w.kernel (x i - x j) + K * ∑ i, (1 - ((magnify n) B.window) (x i) ^ 2) + … + ↑n ^ d * w.kernel 0 / 2 + ((∑ i, ∑ j < i, w.spring V (x i - x j)) * 2 + ↑n ^ d * η) / 2) + … ≤ ∑ i, ∑ j < i, V (x i - x j) + ((1 - w.share) * K' + K) * ∑ i, (1 - ((magnify n) B.window) (x i) ^ 2)
    linarith
  --> ⊢ ↑n ^ d * … ≤ (1 - w.share) * (↑n ^ d * (E - η)) + ↑(n ^ d) * (w.gain - w.recoil) + ↑n ^ d * (w.static v - 3 / 2 * η)
  · grw [← small, Nat.cast_pow]
    --> ⊢ ↑n ^ d * (… - (5 / 2 - w.share) * η) ≤ (1 - w.share) * (↑n ^ d * (E - η)) + ↑n ^ d * (w.gain - w.recoil) + ↑n ^ d * (w.static v - 3 / 2 * η)
    linarith

end Jellium.SumRule

end SumRule.Fluid

section SumRule.Gas

/-! # From the fluid to the electron gas

The electron gas has no wall, and its interaction is neither bounded nor short-ranged. But
`Coulomb.Reduction` removes the long range, and we may lower the rest to a smooth potential. A tiny
part of the Coulomb energy pays for a wall of any height, since it keeps the electrons inside the
background. -/

open Filter MeasureTheory Real Set Topology
open scoped SchwartzMap

namespace Jellium.SumRule

open Ground

variable {d N n : ℕ} {σ : Type*} {e : Fin d → Point d} {v E b α : ℝ}

/-- The labels `σ` suffice to tell the first `up` of `N` electrons from the others. -/
def Separates (σ : Type*) (N up : ℕ) : Prop :=
  ∃ spin : Fin N → σ, ∀ i j, spin i = spin j → (i < up ↔ j < up)

/-- Two labels always do. -/
theorem separates_bool {up : ℕ} : Separates Bool N up := ⟨(· < up), by simp⟩

/-- A fully polarised gas needs only one. -/
theorem separates_unit : Separates Unit N N := ⟨default, by simp⟩

/-- The states of our problem are waves. -/
theorem Separates.le_meanEnergy {up : ℕ} (labels : Separates σ N up) {W : Obs (Config d N) ℝ}
    (h : ∀ spin : Fin N → σ, EnergyGe (hamiltonian W) (fermions spin) E) {ψ : Config d N → ℝ}
    (hψ : IsFermiState up ψ) : E ≤ meanEnergy W ψ := by
  obtain ⟨spin, same⟩ := labels
  --> spin : Fin N → σ;  same : ∀ (i j : Fin N), spin i = spin j → (↑i < up ↔ ↑j < up)
  obtain ⟨smooth, compact, odd, norm⟩ := hψ
  --> smooth : ContDiff ℝ (↑⊤) ψ;  compact : HasCompactSupport ψ
  --> odd : ∀ (i j : Fin N), i ≠ j → (↑i < up ↔ ↑j < up) → ∀ (x : Fin N → Point d), ψ (x ∘ ⇑(Equiv.swap i j)) = -ψ x
  --> norm : ∫ (x : Config d N), ψ x ^ 2 = 1
  let φ : Wave d N := compact.toSchwartzMap smooth
  refine (h spin φ (fun i j ne eq => odd i j ne (same i j eq)) ?_).trans_eq
    (inner_hamiltonian_eq_meanEnergy W φ)
  --> ⊢ ‖φ‖ = 1
  exact (pow_eq_one_iff_of_nonneg (norm_nonneg _) two_ne_zero).1 (φ.norm_sq.trans norm)

/-- If the box contains a cell, then only stray electrons feel the wall. -/
theorem Box.sum_wall_le (B : Box d v) (one : ∀ y ∈ container e 1, B.window y = 1) (K : ℝ)
    (x : Config d N) : ∑ i, B.wall K n (x i) ≤ |K| * strayCount (container e n) 1 x := by
  refine (sum_le_strayCount (a := 0) (fun y inside => ?_) (fun y _ => ?_) x).trans_eq
    (by rw [mul_zero, zero_add])
  --> y : Point d;  inside : Metric.ball y 1 ⊆ container e n  ⊢ (B.wall K n) y ≤ 0
  · obtain ⟨t, ⟨low, high⟩, rfl⟩ := inside (Metric.mem_ball_self one_pos)
    --> t : Fin d → ℝ;  low : 0 ≤ t;  high : t ≤ fun x => ↑n
    --> inside : Metric.ball ((cellMap e) t) 1 ⊆ container e n  ⊢ (B.wall K n) ((cellMap e) t) ≤ 0
    have := one _ ⟨(n : ℝ)⁻¹ • t, ⟨smul_nonneg (by positivity) low, fun k => by
      --> k : Fin d  ⊢ ((↑n)⁻¹ • t) k ≤ (fun x => ↑1) k
      simpa using inv_mul_le_one_of_le₀ (high k) n.cast_nonneg⟩, map_smul ..⟩
    --> this : B.window ((↑n)⁻¹ • (cellMap e) t) = 1
    simp [wall_apply, this]
  --> y : Point d;  x✝ : ¬Metric.ball y 1 ⊆ container e n  ⊢ (B.wall K n) y ≤ 0 + |K|
  · have := sub_nonneg.2 (B.sq_magnify_le (n := n) y)
    --> this : 0 ≤ 1 - ((magnify n) B.window) y ^ 2
    grw [wall_apply, zero_add, ← mul_one |K|]
    --> ⊢ K * (1 - ((magnify n) B.window) y ^ 2) ≤ |K| * 1
    gcongr
    --> ⊢ K ≤ |K|
    exacts [le_abs_self K, sub_le_self _ (sq_nonneg _)]

/-- **A lower bound for the electron gas**, from one for a fluid whose potential lies below the
short-range part of `1 / r`. It holds for any cell, in any dimension above one. -/
theorem FluidAtLeast.energyAtLeast {V : Obs (Point d) ℝ} {f w : Point d → ℝ} {up : ℕ → ℕ}
    (h : FluidAtLeast σ v V E) (hd : 2 ≤ d) (he : 0 < cellVolume e) (hv : cellVolume e < v)
    (split : IsCoulombSplit f w) (le : ∀ r ≠ 0, V r ≤ w r) (labels : ∀ N, Separates σ N (up N))
    (hb : b < E - splitCost (cellVolume e) f w 0) : EnergyAtLeast e up b := by
  have : NeZero d := ⟨by omega⟩
  obtain ⟨B, one⟩ := exists_box (v := v) (isCompact_container e 1) (by simpa [volume_container he])
  --> B : Box d v;  one : ∀ y ∈ container e 1, B.window y = 1
  obtain ⟨C, reduction⟩ := split.exists_enthalpy_le_coulombEnergy hd he le_rfl 0
  --> C : ℝ
  --> reduction : ∀ ε ∈ Ioc 0 1, ∀ᶠ (n : ℕ) in atTop, ∀ (x : Config d (n ^ d)), Function.Injective x → (1 - ε) * enthalpy w 0 0 x - ↑n ^ d * (splitCost (cellVolume e) f w 0 + C * ε) ≤ coulombEnergy e n x
  obtain ⟨D, confinement⟩ := exists_strayCount_le_coulombEnergy hd he
  -- The part `ε` of the Coulomb energy pays for the wall, and the rest goes through the reduction.
  --> D : ℝ
  --> confinement : ∀ (D_1 K : ℝ), ∀ᶠ (n : ℕ) in atTop, ∀ (x : Config d (n ^ d)), Function.Injective x → K * ↑(strayCount (container e n) D_1 x) - D * ↑n ^ d ≤ coulombEnergy e n x
  let cost (ε : ℝ) := (1 - ε) * (splitCost (cellVolume e) f w 0 + C * ε) + ε * D
  have small : ∀ᶠ ε in 𝓝 0, b < (1 - ε) ^ 2 * (E - ε) - cost ε :=
    continuousAt_const.eventually_lt (by fun_prop) (by simpa [cost])
  obtain ⟨ε, hb, hε, hε₁⟩ :=
    ((small.filter_mono nhdsWithin_le_nhds).and (Ioc_mem_nhdsGT one_pos)).exists
  --> ε : ℝ;  hb : b < (1 - ε) ^ 2 * (E - ε) - cost ε;  hε : 0 < ε;  hε₁ : ε ≤ 1
  obtain ⟨K, fluid⟩ := h B ε hε
  --> K : ℝ
  --> fluid : ∀ᶠ (n : ℕ) in atTop, ∀ (spin : Fin (n ^ d) → σ), EnergyGe (hamiltonian (potential V (B.wall K n))) (fermions spin) (↑n ^ d * (E - ε))
  filter_upwards [fluid, reduction ε ⟨hε, hε₁⟩, confinement 1 ((1 - ε) ^ 2 * |K| / ε)]
    with n fluid reduction confinement ψ hψ
  --> n : ℕ
  --> fluid : ∀ (spin : Fin (n ^ d) → σ), EnergyGe (hamiltonian (potential V (B.wall K n))) (fermions spin) (↑n ^ d * (E - ε))
  --> reduction : ∀ (x : Config d (n ^ d)), Function.Injective x → (1 - ε) * enthalpy w 0 0 x - ↑n ^ d * (splitCost (cellVolume e) f w 0 + C * ε) ≤ coulombEnergy e n x
  --> confinement : ∀ (x : Config d (n ^ d)), Function.Injective x → (1 - ε) ^ 2 * |K| / ε * ↑(strayCount (container e n) 1 x) - D * ↑n ^ d ≤ coulombEnergy e n x
  --> ψ : Config d (n ^ d) → ℝ;  hψ : IsFermiState (up (n ^ d)) ψ
  --> ⊢ ↑n ^ d * b ≤ meanEnergy (coulombEnergy e n) ψ
  have pointwise (x : Config d (n ^ d)) (hx : x.Injective) :
      (1 - ε) ^ 2 * potential V (B.wall K n) x - n ^ d * cost ε ≤ coulombEnergy e n x := by
    have wall := confinement x hx
    --> wall : (1 - ε) ^ 2 * |K| / ε * ↑(strayCount (container e n) 1 x) - D * ↑n ^ d ≤ coulombEnergy e n x
    have pairs := mul_le_mul_of_nonneg_left (reduction x hx) (sub_nonneg.2 hε₁)
    --> pairs : (1 - ε) * ((1 - ε) * enthalpy w 0 0 x - ↑n ^ d * (splitCost (cellVolume e) f w 0 + C * ε)) ≤ (1 - ε) * coulombEnergy e n x
    grw [potential_apply, pairEnergy_mono le hx, B.sum_wall_le one]
    --> ⊢ (1 - ε) ^ 2 * (pairEnergy w x + |K| * ↑(strayCount (container e n) 1 x)) - ↑n ^ d * cost ε ≤ coulombEnergy e n x
    rw [enthalpy] at pairs
    --> pairs : (1 - ε) * ((1 - ε) * (pairEnergy w x + 0 * coveredVolume 0 x) - …) ≤ (1 - ε) * coulombEnergy e n x
    field_simp at wall
    --> wall : (1 - ε) ^ 2 * |K| * ↑(strayCount (container e n) 1 x) - ε * D * ↑n ^ d ≤ ε * coulombEnergy e n x
    linear_combination pairs + wall
  grw [← mul_meanEnergy_add_le (map_continuous _).locallyIntegrable
    (locallyIntegrable_coulombEnergy hd he n) hψ.1.continuous hψ.2.1 hψ.2.2.2 (by nlinarith)
    (ae_injective_config.mono pointwise), ← (labels _).le_meanEnergy fluid hψ, hb]
  --> ⊢ ↑n ^ d * ((1 - ε) ^ 2 * (E - ε) - cost ε) ≤ (1 - ε) ^ 2 * (↑n ^ d * (E - ε)) + -(↑n ^ d * cost ε)
  linarith

/-- A potential lies below `erfc (α r) / r` if its screened charge `r V` never falls faster than
`erfc (α r)`, since both end at zero. -/
theorem le_ewaldShort (V : 𝓢(Point d, ℝ)) (hα : 0 < α)
    (slope : ∀ r, -(V r + fderiv ℝ V r r) ≤ 2 / √π * α * exp (-α ^ 2 * ‖r‖ ^ 2)) {r : Point d}
    (hr : r ≠ 0) : V r ≤ ewaldShort α r := by
  obtain ⟨y, rfl⟩ : ∃ y, α • y = r := ⟨_, smul_inv_smul₀ hα.ne' r⟩
  --> ⊢ V (α • y) ≤ ewaldShort α (α • y)
  have hy := right_ne_zero_of_smul hr
  --> hy : y ≠ 0
  have int : Integrable fun t : ℝ => 2 / √π * α * exp (-t ^ 2 * ‖α • y‖ ^ 2) := .const_mul
    (by simpa [mul_comm] using integrable_exp_neg_mul_sq (b := ‖α • y‖ ^ 2) (by positivity)) _
  -- The screened charge along the ray through `y`.
  let charge : 𝓢(ℝ, ℝ) := SchwartzMap.bilinLeftCLM (.mul ℝ ℝ) .id <|
    SchwartzMap.compCLMOfAntilipschitz ℝ (g := fun t : ℝ => t • y) (K := ‖y‖₊⁻¹) (by fun_prop)
      (.of_le_mul_dist fun s t => by simp [dist_eq_norm, ← sub_smul, norm_smul, field]) V
  have falls (t) : -deriv charge t ≤ 2 / √π * α * exp (-t ^ 2 * ‖α • y‖ ^ 2) := by
    have : HasDerivAt charge _ t :=
      ((V.hasFDerivAt _).comp_hasDerivAt t ((hasDerivAt_id t).smul_const y)).mul (hasDerivAt_id t)
    --> this : HasDerivAt (⇑charge) ((fderiv ℝ (⇑V) (id t • y)) (1 • y) * id t + (⇑V ∘ fun y_1 => id y_1 • y) t * 1) t
    simpa [this.deriv, norm_smul, mul_pow, mul_comm, mul_left_comm, add_comm] using slope (t • y)
  have slopes : Integrable (deriv charge) := (SchwartzMap.derivCLM ℝ ℝ charge).integrable
  have total := setIntegral_mono (s := Ioi α) slopes.fun_neg.integrableOn int.integrableOn falls
  --> total : ∫ (x : ℝ) in Ioi α, -deriv (⇑charge) x ≤ ∫ (x : ℝ) in Ioi α, 2 / √π * α * rexp (-x ^ 2 * ‖α • y‖ ^ 2)
  rw [integral_neg, integral_const_mul, integral_Ioi_of_hasDerivAt_of_tendsto'
    (fun t _ => charge.hasDerivAt t) slopes.integrableOn
    (charge.tendsto_cocompact.mono_left atTop_le_cocompact), zero_sub, neg_neg] at total
  --> total : charge α ≤ 2 / √π * α * ∫ (a : ℝ) in Ioi α, rexp (-a ^ 2 * ‖α • y‖ ^ 2)
  exact le_of_mul_le_mul_right (total.trans_eq (mul_right_comm ..)) hα

/-- The bound for Ewald's split. -/
theorem FluidAtLeast.energyAtLeast_ewald {V : Obs (Point d) ℝ} {up : ℕ → ℕ}
    (h : FluidAtLeast σ v V E) (hd : 2 ≤ d) (he : 0 < cellVolume e) (hv : cellVolume e < v)
    (hα : 0 < α) (le : ∀ r ≠ 0, V r ≤ ewaldShort α r) (labels : ∀ N, Separates σ N (up N))
    (hb : b < E - α / √π - (√π / α) ^ (d - 1) / (d - 1 : ℕ) / cellVolume e) :
    EnergyAtLeast e up b := by
  refine h.energyAtLeast hd he hv ⟨isPositiveType_coulombBand le_rfl α, integrable_ewaldShort hd hα,
    fun _ => coulombKernel_eq_ewald hα.le⟩ le labels (hb.trans_eq ?_)
  --> ⊢ E - α / √π - (√π / α) ^ (d - 1) / ↑(d - 1) / cellVolume e = E - splitCost (cellVolume e) (coulombBand (Ioc 0 α)) (ewaldShort α) 0
  rw [splitCost, coulombBand_Ioc_zero hα.le, integral_ewaldShort hd hα]
  --> ⊢ … = E - (0 * cellVolume e + 2 / √π * (α - 0) / 2 + 2 / ↑(d - 1) * (√π / α) ^ (d - 1) / (2 * cellVolume e))
  ring

end Jellium.SumRule

end SumRule.Gas

/-! # Part 5. The lower bound from Pauli's principle

The steps need a bound to start from. Here we get one from the fluctuations of operators that move
a single particle. **Start with the definition `Certificate` in `Band.Bound`**, and then read the
two bounds of `Band.Exchange`. A first reading can take `Band.Momentum` and `Band.Modes` on trust.
-/

section Band.Quadratic

/-! # Quadratic forms on pairs of modes

A *row* `(a, b)` stands for an operator that moves a particle from the mode `a` to the mode `b`. A
matrix on the rows stands for a sum of products `O†O'` of such operators. -/

open Finset
open scoped RealInnerProductSpace

namespace Jellium.Band

variable {α ι κ E : Type*} [Fintype κ] [NormedAddCommGroup E] [InnerProductSpace ℝ E]

/-- The quadratic form of a matrix, which needn't be symmetric. -/
def quad (M : κ → κ → ℝ) (x : κ → ℝ) : ℝ := ∑ r, ∑ s, M r s * (x r * x s)

/-- The derivative of that form at `z`, along `x`. -/
def polar (M : κ → κ → ℝ) (z x : κ → ℝ) : ℝ := ∑ r, ∑ s, M r s * (z r * x s + z s * x r)

/-- The same form, between two families of vectors. -/
def gram (M : κ → κ → ℝ) (u v : κ → E) : ℝ := ∑ r, ∑ s, M r s * ⟪u r, v s⟫

variable (M M' : κ → κ → ℝ) (x : κ → ℝ)

/-- The form of a sum of two matrices. -/
@[simp] theorem quad_add : quad (M + M') x = quad M x + quad M' x := by
  simp [quad, add_mul, sum_add_distrib]

/-- The form of their difference. -/
@[simp] theorem quad_sub : quad (M - M') x = quad M x - quad M' x := by simp [quad, sub_mul]

/-- The form of a multiple. -/
@[simp] theorem quad_smul (c : ℝ) : quad (c • M) x = c * quad M x := by
  simp [quad, mul_sum, mul_assoc]

/-- The form of any finite sum. -/
@[simp] theorem quad_sum (S : Finset α) (M : α → κ → κ → ℝ) :
    quad (∑ a ∈ S, M a) x = ∑ a ∈ S, quad (M a) x :=
  map_sum (AddMonoidHom.mk' (quad · x) (quad_add · · x)) M S

/-- A crude bound, term by term. -/
theorem norm_quad_le {x : κ → ℝ} {C : ℝ} (le : ∀ r, ‖x r‖ ≤ C) :
    ‖quad M x‖ ≤ ∑ r, ∑ s, ‖M r s‖ * (C * C) :=
  norm_sum_le_of_le _ fun r _ => norm_sum_le_of_le _ fun s _ =>
    norm_mul_le_of_le le_rfl (norm_mul_le_of_le (le r) (le s))

/-- The form between two families is additive in the matrix too. -/
theorem gram_add (u v : κ → E) : gram (M + M') u v = gram M u v + gram M' u v := by
  simp [gram, add_mul, sum_add_distrib]

/-- A real matrix treats the real and the imaginary parts separately. -/
theorem gram_complex (u : κ → ℂ) : gram M u u = quad M (u · |>.re) + quad M (u · |>.im) := by
  simp [gram, quad, ← sum_add_distrib, mul_add, mul_comm]

/-- The form of a combination of families is a quadratic form in the coefficients. -/
theorem gram_sum [Fintype α] (c : α → ℝ) (u : α → κ → E) :
    gram M (∑ a, c a • u a) (∑ a, c a • u a) = quad (fun a b => gram M (u a) (u b)) c := by
  simp only [gram, quad, Finset.sum_apply, sum_inner]
  --> ⊢ ∑ x, ∑ x_1, M x x_1 * ∑ i, ⟪(c i • u i) x, ∑ c_1, (c c_1 • u c_1) x_1⟫ = ∑ r, ∑ s, (∑ r_1, ∑ s_1, M r_1 s_1 * ⟪u r r_1, u s s_1⟫) * (c r * c s)
  simp only [inner_sum, mul_sum, sum_mul, sum_comm (γ := κ) (α := α), Pi.smul_apply,
    real_inner_smul_left, real_inner_smul_right]
  --> ⊢ ∑ x, ∑ y, ∑ x_1, ∑ x_2, M x_1 x_2 * (c y * (c x * ⟪u x x_1, u y x_2⟫)) = ∑ x, ∑ x_1, ∑ x_2, ∑ i, M x_2 i * ⟪u x x_2, u x_1 i⟫ * (c x * c x_1)
  congr! 4
  --> x✝³ : α;  a✝³ : x✝³ ∈ univ;  x✝² : α;  a✝² : x✝² ∈ univ;  x✝¹ : κ;  a✝¹ : x✝¹ ∈ univ;  x✝ : κ
  --> a✝ : x✝ ∈ univ
  --> ⊢ M x✝¹ x✝ * (c x✝² * (c x✝³ * ⟪u x✝³ x✝¹, u x✝² x✝⟫)) = M x✝¹ x✝ * ⟪u x✝³ x✝¹, u x✝² x✝⟫ * (c x✝³ * c x✝²)
  ring

/-- **Hoffman's bound.** Suppose that vectors of the same colour never meet at an acute angle. Then
the square of their sum is at most the sum of their squares, times the number of colours. -/
theorem sum_le_card_mul_trace {σ : Type*} [Fintype σ] (colour : κ → σ) {M : κ → κ → ℝ}
    (nonneg : ∀ x, 0 ≤ quad M x) (obtuse : ∀ r s, r ≠ s → colour r = colour s → M r s ≤ 0) :
    ∑ r, ∑ s, M r s ≤ Fintype.card σ * ∑ r, M r r := by
  classical
  rcases isEmpty_or_nonempty κ with _ | ne
  --> h✝ : IsEmpty κ
  · simp
  --> ne : Nonempty κ
  have := ne.map colour
  -- Put the colours at the corners of a regular simplex, and add up the forms of its coordinates.
  --> this : Nonempty σ
  let x (c : σ) (r : κ) : ℝ := (if colour r = c then Fintype.card σ else 0) - 1
  have each (r s) : M r s * ∑ c, x c r * x c s ≤
      Fintype.card σ * (Fintype.card σ * (if r = s then M r s else 0) - M r s) := by
    have : (if colour s = colour r then M r s else 0) ≤ if r = s then M r s else 0 := by grind
    grw [← this]
    --> ⊢ M r s * ∑ c, x c r * x c s ≤ ↑(Fintype.card σ) * ((↑(Fintype.card σ) * if colour s = colour r then M r s else 0) - M r s)
    by_cases same : colour s = colour r <;> simp [x, mul_sub, sub_mul, same, eq_comm] <;> grind
  have total := sum_nonneg fun c (_ : c ∈ univ) => nonneg (x c)
  --> total : 0 ≤ ∑ i, quad M (x i)
  simp only [quad, sum_comm (γ := σ) (α := κ), ← mul_sum] at total
  --> total : 0 ≤ ∑ x_1, ∑ x_2, M x_1 x_2 * ∑ i, x i x_1 * x i x_2
  grw [each] at total
  --> total : 0 ≤ ∑ x, ∑ x_1, ↑(Fintype.card σ) * ((↑(Fintype.card σ) * if x = x_1 then M x x_1 else 0) - M x x_1)
  simpa [← mul_sum, Fintype.card_pos] using total

/-- The amplitude of a row for going from the momentum `p` to `h`. -/
def row (φ : ι → α → ℝ) (p h : α) (r : ι × ι) : ℝ := φ r.1 p * φ r.2 h

/-- When `O†` and `O'` act on different particles, this matrix acts on the modes of those two. -/
def crossed : (ι × ι → ι × ι → ℝ) →ₗ[ℝ] ι × ι → ι × ι → ℝ where
  toFun M r s := M (r.1, s.1) (s.2, r.2)
  map_add' _ _ := rfl
  map_smul' _ _ := rfl

/-- The entries of the crossed matrix. -/
theorem crossed_apply (M : ι × ι → ι × ι → ℝ) (r s : ι × ι) :
    crossed M r s = M (r.1, s.1) (s.2, r.2) :=
  rfl

end Jellium.Band

end Band.Quadratic

section Band.Packet

/-! # Operators that transfer momentum

We write a state of `N` particles as a function `Ψ` of their momenta. A *mode* is a function `φ a`
of one momentum. For each row `(a, b)` and wave vector `q`, we have the one-body operator

  `O_q = ∑ p, φ a p * φ b (p - q) * c†(p - q) c(p)`.

If both modes are 1, this is a Fourier component of the density. A product `O_q† O_q'` is a sum over
two particles. Where they are the same, it depends only on the distribution of momenta. -/

open BoundedContinuousFunction Finset MeasureTheory SchwartzMap
open scoped RealInnerProductSpace

namespace Jellium.Band

open Ground SumRule

variable {d N : ℕ} {ι κ : Type*} [Fintype κ]

/-- An observable, as a bounded continuous function. -/
noncomputable def toBounded (f : Obs (Point d) ℝ) : Point d →ᵇ ℝ :=
  .ofNormedAddCommGroup f (map_continuous f) _ f.bounded.choose_spec.2

/-- The bounded function has the same values. -/
@[simp] theorem coe_toBounded (f : Obs (Point d) ℝ) : ⇑(toBounded f) = f := rfl

/-- A change of one particle's momentum is a continuous change of the configuration. -/
@[fun_prop] theorem continuous_single_point (i : Fin N) :
    Continuous fun q : Point d => (Pi.single i q : Config d N) :=
  continuous_single (A := fun _ => Point d) i

/-- A complex wave function. All our expectations are real, so we use the real inner product. -/
def Packet (d N : ℕ) := 𝓢(Config d N, ℂ)

namespace Packet

noncomputable instance : AddCommGroup (Packet d N) :=
  inferInstanceAs (AddCommGroup 𝓢(Config d N, ℂ))
noncomputable instance : Module ℂ (Packet d N) := inferInstanceAs (Module ℂ 𝓢(Config d N, ℂ))
instance : FunLike (Packet d N) (Config d N) ℂ := inferInstanceAs (FunLike 𝓢(Config d N, ℂ) _ _)
instance : IsZeroApply (Packet d N) (Config d N) ℂ := ⟨fun _ => rfl⟩
instance : IsAddApply (Packet d N) (Config d N) ℂ := ⟨fun _ _ _ => rfl⟩
instance : IsSubApply (Packet d N) (Config d N) ℂ := ⟨fun _ _ _ => rfl⟩
instance : IsSMulApply ℝ (Packet d N) (Config d N) ℂ := ⟨fun _ _ _ => rfl⟩
instance : IsSMulApply ℂ (Packet d N) (Config d N) ℂ := ⟨fun _ _ _ => rfl⟩
instance : ContinuousMapClass (Packet d N) (Config d N) ℂ := ⟨SchwartzMap.continuous⟩

variable (Φ Ψ : Packet d N) (P Q : Config d N) (i j : Fin N) (f : Obs (Point d) ℝ)

/-- A packet is determined by its values. -/
@[ext] theorem ext {Φ Ψ : Packet d N} (h : ∀ P, Φ P = Ψ P) : Φ = Ψ := DFunLike.ext _ _ h

/-- A packet is integrable, since it decays rapidly. -/
theorem integrable : Integrable Ψ := SchwartzMap.integrable Ψ

/-- It is also bounded. -/
theorem bounded : ∃ C, ∀ P, ‖Ψ P‖ ≤ C := ⟨_, norm_le_seminorm ℝ Ψ⟩

/-- So two packets have a finite inner product. -/
@[fun_prop] theorem integrable_inner : Integrable fun P => ⟪Φ P, Ψ P⟫ :=
  memLp_one_iff_integrable.1 ((innerSL ℝ).memLp_of_bilin 1 (memLp Φ 2) (memLp Ψ 2))

/-- In particular, the total probability is finite. -/
@[fun_prop] theorem integrable_norm_sq : Integrable fun P => ‖Ψ P‖ ^ 2 :=
  (memLp Ψ 2 volume).norm.integrable_sq

noncomputable instance core : InnerProductSpace.Core ℝ (Packet d N) where
  inner Φ Ψ := ∫ P, ⟪Φ P, Ψ P⟫
  conj_inner_symm := by simp [mul_comm]
  re_inner_nonneg _ := integral_nonneg fun _ => real_inner_self_nonneg
  add_left _ _ _ := by simp only [_root_.add_apply, inner_add_left, integral_add, integrable_inner]
  smul_left _ _ _ := by simp only [_root_.smul_apply, inner_smul_left, integral_const_mul]
  definite Ψ zero := ext fun _ => by_contra fun ne => zero.not_gt <|
    integral_pos_of_integrable_nonneg_nonzero (by fun_prop) (Ψ.integrable_inner Ψ)
      (fun _ => real_inner_self_nonneg) (inner_self_ne_zero.2 ne)

noncomputable instance : NormedAddCommGroup (Packet d N) := core.toNormedAddCommGroup
noncomputable instance : InnerProductSpace ℝ (Packet d N) := .ofCore _

/-- The inner product is the real part of the usual one. -/
theorem inner_eq : ⟪Φ, Ψ⟫ = ∫ P, ⟪Φ P, Ψ P⟫ := rfl

/-- The square of the norm is the total probability. -/
theorem norm_sq : ‖Ψ‖ ^ 2 = ∫ P, ‖Ψ P‖ ^ 2 := by
  simp only [← real_inner_self_eq_norm_sq, inner_eq]

instance : NormSMulClass ℂ (Packet d N) where
  norm_smul c Ψ := (sq_eq_sq₀ (by positivity) (by positivity)).1 <| by
    --> ⊢ ‖c • Ψ‖ ^ 2 = (‖c‖ * ‖Ψ‖) ^ 2
    simp [mul_pow, norm_sq, integral_const_mul]

/-- A form between packets is the integral of that between their values. -/
theorem gram_eq (M : κ → κ → ℝ) (u v : κ → Packet d N) :
    gram M u v = ∫ P, gram M (u · P) (v · P) := by
  simp (disch := intros; fun_prop) only [gram, inner_eq, integral_finsetSum, integral_const_mul]

/-- A positive matrix stands for a positive operator. -/
theorem gram_nonneg {M : κ → κ → ℝ} (nonneg : ∀ x, 0 ≤ quad M x) (u : κ → Packet d N) :
    0 ≤ gram M u u := by
  simp only [gram_eq, gram_complex]
  --> ⊢ 0 ≤ ∫ (P : Config d N), (quad M fun x => ((u x) P).re) + quad M fun x => ((u x) P).im
  exact integral_nonneg fun _ => add_nonneg (nonneg _) (nonneg _)

/-! ## One particle -/

/-- A bounded function of one particle has a finite mean. -/
theorem integrable_mul_norm_sq (u : Point d →ᵇ ℝ) : Integrable fun P => u (P i) * ‖Ψ P‖ ^ 2 :=
  Ψ.integrable_norm_sq.bdd_mul (Continuous.aestronglyMeasurable (by fun_prop))
    (.of_forall fun _ => u.norm_coe_le_norm _)

/-- The mean of a function of particle `i`. -/
noncomputable def mean : (Point d →ᵇ ℝ) →ₗ[ℝ] ℝ where
  toFun u := ∫ P, u (P i) * ‖Ψ P‖ ^ 2
  map_add' _ _ := by simp [add_mul, integral_add, integrable_mul_norm_sq]
  map_smul' _ _ := by simp [mul_assoc, integral_const_mul]

/-- The mean, as an integral. -/
theorem mean_eq (u : Point d →ᵇ ℝ) : Ψ.mean i u = ∫ P, u (P i) * ‖Ψ P‖ ^ 2 := rfl

/-- The mean of 1 is the total probability. -/
@[simp] theorem mean_one : Ψ.mean i 1 = ‖Ψ‖ ^ 2 := by simp [mean_eq, norm_sq]

/-- A bounded function is a bounded operator. -/
theorem norm_le_mul {Φ Ψ : Packet d N} {u : Config d N → ℝ} {C : ℝ} (eq : ∀ P, Φ P = u P • Ψ P)
    (le : ∀ P, ‖u P‖ ≤ C) : ‖Φ‖ ≤ C * ‖Ψ‖ := by
  refine le_of_sq_le_sq ?_ (by positivity [(norm_nonneg _).trans (le 0)])
  --> ⊢ ‖Φ‖ ^ 2 ≤ (C * ‖Ψ‖) ^ 2
  rw [mul_pow, norm_sq, norm_sq, ← integral_const_mul]
  --> ⊢ ∫ (P : Config d N), ‖Φ P‖ ^ 2 ≤ ∫ (a : Config d N), C ^ 2 * ‖Ψ a‖ ^ 2
  exact integral_mono (by fun_prop) (by fun_prop) fun P => by grw [eq, norm_smul, le, mul_pow]

/-- Multiplies by a function of particle `i`. -/
noncomputable def weigh : Packet d N →L[ℝ] Packet d N :=
  LinearMap.mkContinuous (E := Packet d N) (F := Packet d N)
    (bilinLeftCLM (.flip (.lsmul ℝ ℝ)) (f.hasTemperateGrowth.comp
      (ContinuousLinearMap.proj i : Config d N →L[ℝ] _).hasTemperateGrowth)).toLinearMap _
    fun _ => norm_le_mul (fun _ => rfl) fun P => (toBounded f).norm_coe_le_norm (P i)

/-- The function multiplies the packet point by point. -/
@[simp] theorem weigh_apply : weigh i f Ψ P = f (P i) • Ψ P := rfl

/-- That multiplies the norm by at most the function's largest modulus. -/
theorem norm_weigh_le : ‖weigh i f Ψ‖ ≤ ‖toBounded f‖ * ‖Ψ‖ :=
  norm_le_mul (fun _ => rfl) fun P => (toBounded f).norm_coe_le_norm (P i)

/-- Takes the momenta `Q` from the particles. -/
noncomputable def shift : Packet d N := compSubConstCLM ℝ (-Q) Ψ

/-- Particles that now have the momenta `P` had `P + Q` before. -/
@[simp] theorem shift_apply : Ψ.shift Q P = Ψ (P + Q) := congrArg Ψ (sub_neg_eq_add P Q)

/-- A shift keeps the norm. -/
@[simp] theorem norm_shift : ‖Ψ.shift Q‖ = ‖Ψ‖ :=
  (sq_eq_sq₀ (by positivity) (by positivity)).1 <| by
    --> ⊢ ‖Ψ.shift Q‖ ^ 2 = ‖Ψ‖ ^ 2
    simpa [norm_sq] using integral_add_right_eq_self (‖Ψ ·‖ ^ 2) Q

/-- A shift is continuous in its momenta, since its norm and its overlaps are. -/
@[fun_prop] theorem continuous_shift : Continuous Ψ.shift := by
  obtain ⟨C, hC⟩ := Ψ.bounded
  --> C : ℝ;  hC : ∀ (P : Config d N), ‖Ψ P‖ ≤ C
  have weak (Φ : Packet d N) : Continuous fun Q => ⟪Φ, Ψ.shift Q⟫ := by
    simp only [inner_eq, shift_apply]
    --> ⊢ Continuous fun Q => ∫ (P : Config d N), ⟪Φ P, Ψ (P + Q)⟫
    exact continuous_of_dominated (by fun_prop)
      (fun Q => .of_forall fun P => by grw [norm_inner_le_norm, hC])
      (Φ.integrable.norm.mul_const C) (.of_forall (by fun_prop))
  refine continuous_iff_continuousAt.2 fun P => tendsto_iff_dist_tendsto_zero.2 ?_
  --> P : Config d N  ⊢ Filter.Tendsto (fun b => dist (Ψ.shift b) (Ψ.shift P)) (nhds P) (nhds 0)
  have : Continuous fun Q => √(‖Ψ.shift P - Ψ.shift Q‖ ^ 2) := by
    simp only [norm_sub_sq_real, norm_shift]
    --> ⊢ Continuous fun Q => √(‖Ψ‖ ^ 2 - 2 * ⟪Ψ.shift P, Ψ.shift Q⟫ + ‖Ψ‖ ^ 2)
    exact ((continuous_const.sub ((weak _).const_mul 2)).add_const _).sqrt
  simpa [dist_eq_norm'] using this.tendsto P

variable (φ : ι → Obs (Point d) ℝ) (q : Point d)

/-- The term of `O_q Ψ` in which the row `r` acts on particle `i`. -/
noncomputable def kick (i : Fin N) (r : ι × ι) : Packet d N :=
  weigh i (φ r.2) ((weigh i (φ r.1) Ψ).shift (Pi.single i q))

/-- A kick takes the momentum `q` from one particle, with the row's amplitude. -/
theorem kick_apply (r : ι × ι) :
    Ψ.kick φ q i r P = row (φ ·) (P i + q) (P i) r • Ψ (P + Pi.single i q) := by
  simp [kick, row, mul_assoc, mul_left_comm]

/-- It depends continuously on `q`. -/
@[fun_prop] theorem continuous_kick (r : ι × ι) : Continuous (Ψ.kick φ · i r) := by
  unfold kick
  --> ⊢ Continuous fun x => (weigh i (φ r.2)) (((weigh i (φ r.1)) Ψ).shift (Pi.single i x))
  fun_prop

/-- Its norm has a bound that doesn't depend on `q`. -/
theorem norm_kick_le (r : ι × ι) :
    ‖Ψ.kick φ q i r‖ ≤ ‖toBounded (φ r.2)‖ * (‖toBounded (φ r.1)‖ * ‖Ψ‖) := by
  grw [kick, norm_weigh_le, norm_shift, norm_weigh_le]

/-! ## Two particles -/

/-- The part of `Ψ` that has the particles `i` and `j` in the modes `r`. -/
noncomputable def pair (r : ι × ι) : Packet d N := weigh i (φ r.1) (weigh j (φ r.2) Ψ)

variable [Fintype ι] (M : ι × ι → ι × ι → ℝ)

/-- The term of `⟨∑ M r s * O_q†(r) O_q(s)⟩` that belongs to the particles `i` and `j`. -/
noncomputable def overlap (i j : Fin N) : ℝ := gram M (Ψ.kick φ q i) (Ψ.kick φ q j)

/-- One particle goes from `p` to `p - q`, and back. -/
theorem overlap_self :
    Ψ.overlap φ q M i i = ∫ P, quad M (row (φ ·) (P i) (P i - q)) * ‖Ψ P‖ ^ 2 := by
  rw [overlap, gram_eq, ← integral_sub_right_eq_self _ (Pi.single i q)]
  --> ⊢ (∫ (x : Fin N → Point d), gram M (fun x_1 => (Ψ.kick φ q i x_1) (x - Pi.single i q)) fun x_1 => (Ψ.kick φ q i x_1) (x - Pi.single i q)) = …
  simp only [gram, kick_apply, real_inner_smul_left]
  --> ⊢ ∫ (x : Fin N → Point d), ∑ x_1, ∑ x_2, M x_1 x_2 * (row (fun x => ⇑(φ x)) ((x - Pi.single i q) i + q) ((x - Pi.single i q) i) x_1 * ⟪Ψ (x - Pi.single i q + Pi.single i q), row (fun x => ⇑(φ x)) ((x - Pi.single i q) i + q) ((x - Pi.single i q) i) x_2 • Ψ (x - Pi.single i q + Pi.single i q)⟫) = …
  simp only [real_inner_smul_right, real_inner_self_eq_norm_sq]
  --> ⊢ ∫ (x : Fin N → Point d), ∑ x_1, ∑ x_2, M x_1 x_2 * (… * (… * ‖…‖ ^ 2)) = …
  simp [quad, sum_mul, mul_assoc]

/-- Two particles exchange the momentum `q`. -/
theorem overlap_pair {i j : Fin N} (ne : i ≠ j) : Ψ.overlap φ q M i j = gram (crossed M)
    (Ψ.pair i j φ) fun r => (Ψ.pair i j φ r).shift (Pi.single j q - Pi.single i q) := by
  simp only [overlap, gram, ← Fintype.sum_prod_type']
  --> ⊢ ∑ x, M x.1 x.2 * ⟪Ψ.kick φ q i x.1, Ψ.kick φ q j x.2⟫ = ∑ x, crossed M x.1 x.2 * ⟪Ψ.pair i j φ x.1, (Ψ.pair i j φ x.2).shift (Pi.single j q - Pi.single i q)⟫
  refine Fintype.sum_equiv ⟨fun ((a, b), c, e) => ((a, e), b, c),
    fun ((a, e), b, c) => ((a, b), c, e), fun _ => rfl, fun _ => rfl⟩ _ _ fun r => ?_
  --> r : (ι × ι) × ι × ι  ⊢ (long)
  rw [inner_eq, inner_eq, ← integral_sub_right_eq_self _ (Pi.single i q)]
  congr 2 with P
  --> P : Fin N → Point d  ⊢ (long)
  simp [kick, pair, ne, ne.symm, sub_add_eq_add_sub, add_sub]
  ring

end Packet

end Jellium.Band

end Band.Packet

section Band.Momentum

/-! # From positions to momenta

The Fourier transform turns a function of the positions into one of the momenta. It turns a plane
wave into a transfer of momentum, and so any function of the positions into a sum of transfers. -/

open BoundedContinuousFunction Complex ComplexConjugate Finset MeasureTheory SchwartzMap
open scoped FourierTransform RealInnerProductSpace

namespace Jellium.Band

open Ground SumRule

variable {d N : ℕ}

/-- The scalar product of all the momenta with all the positions. -/
noncomputable def phase (P : Config d N) : Config d N →L[ℝ] ℝ := ∑ i, innerSL ℝ (P i) ∘L .proj i

/-- The phase is a sum over the particles. -/
theorem phase_apply (P x : Config d N) : phase P x = ∑ i, ⟪P i, x i⟫ := by simp [phase]

/-- It is symmetric in momenta and positions. -/
theorem phase_comm (P x : Config d N) : phase P x = phase x P := by
  simp [phase_apply, real_inner_comm]

/-- If only one particle moves, then only its momentum counts. -/
@[simp] theorem phase_single (P : Config d N) (i : Fin N) (y : Point d) :
    phase P (Pi.single i y) = ⟪P i, y⟫ := by
  simp [phase_apply, Pi.single_apply, apply_ite]

/-- Plancherel's theorem. We never need to know that the constant is `(2 * π) ^ (-d * N / 2)`. -/
theorem plancherel (d N : ℕ) : ∃ (T : Packet d N ≃ₗᵢ[ℝ] Packet d N) (c : ℂ),
    ∀ u P, T u P = c * ∫ x, exp (phase P x * I) * u x := by
  -- Mathlib's transform needs a Euclidean norm, and has `2 π` in its exponent. Each of these
  -- changes the volume by a constant factor.
  have jacobian (L : Config d N ≃L[ℝ] WithLp 2 (Config d N)) : ∃ a > (0 : ℝ),
      ∀ (E : Type) [NormedAddCommGroup E] [NormedSpace ℝ E] (F : _ → E),
        ∫ x, F (L x) = a • ∫ y, F y :=
    ⟨_, (volume.map L).addHaarScalarFactor_pos_of_isAddHaarMeasure volume, fun E _ _ F =>
      (L.toHomeomorph.measurableEmbedding.integral_map F).symm.trans <|
        (congrArg (∫ y, F y ∂·) ((volume.map L).isAddLeftInvariant_eq_smul volume)).trans
          (integral_smul_nnreal_measure ..)⟩
  --> jacobian : ∀ (L : Config d N ≃L[ℝ] WithLp 2 (Config d N)), ∃ a > 0, ∀ (E : Type) [inst : NormedAddCommGroup E] [inst_1 : NormedSpace ℝ E] (F : WithLp 2 (Config d N) → E), ∫ (x : Config d N), F (L x) = a • ∫ (y : WithLp 2 (Config d N)), F y
  let pull (L : Config d N ≃L[ℝ] WithLp 2 (Config d N)) :
      𝓢(WithLp 2 (Config d N), ℂ) ≃ₗ[ℝ] 𝓢(Config d N, ℂ) :=
    ⟨(compCLMOfContinuousLinearEquiv ℝ L).toLinearMap, compCLMOfContinuousLinearEquiv ℝ L.symm,
      fun _ => by ext; simp, fun _ => by ext; /-> L : Config d N ≃L[ℝ] WithLp 2 (Config d N);  x✝¹ : 𝓢(Config d N, ℂ);  x✝ : Config d N  ⊢ ((↑(compCLMOfContinuousLinearEquiv ℝ L)).toFun ((compCLMOfContinuousLinearEquiv ℝ L.symm) x✝¹)) x✝ = x✝¹ x✝ -/ simp⟩
  let L := (PiLp.continuousLinearEquiv 2 ℝ fun _ : Fin N => Point d).symm
  let K := L.trans (.smulLeft (Units.mk0 (-2 * Real.pi)⁻¹ (by simp)))
  obtain ⟨a, ha, hL⟩ := jacobian L
  --> a : ℝ;  ha : a > 0
  --> hL : ∀ (E : Type) [inst : NormedAddCommGroup E] [inst_1 : NormedSpace ℝ E] (F : WithLp 2 (Config d N) → E), ∫ (x : Config d N), F (L x) = a • ∫ (y : WithLp 2 (Config d N)), F y
  obtain ⟨b, hb, hK⟩ := jacobian K
  --> b : ℝ;  hb : b > 0
  --> hK : ∀ (E : Type) [inst : NormedAddCommGroup E] [inst_1 : NormedSpace ℝ E] (F : WithLp 2 (Config d N) → E), ∫ (x : Config d N), F (K x) = b • ∫ (y : WithLp 2 (Config d N)), F y
  let T := (pull L).symm ≪≫ₗ FourierTransform.fourierEquiv ℝ _ ≪≫ₗ pull K ≪≫ₗ
    .smulOfNeZero ℝ _ √(a / b) (by positivity)
  refine ⟨⟨T, fun u => (sq_eq_sq₀ (norm_nonneg _) (norm_nonneg _)).1 ?_⟩, √(a / b) / a,
    fun u P => ?_⟩ <;> let v := (pull L).symm u
  --> u : Packet d N;  v : 𝓢(WithLp 2 (Config d N), ℂ)  ⊢ ‖T u‖ ^ 2 = ‖u‖ ^ 2
  · refine (Packet.norm_sq _).trans ((hK ℝ fun y => ‖√(a / b) • 𝓕 v y‖ ^ 2).trans
      (.trans ?_ (u.norm_sq.trans (hL ℝ fun y => ‖v y‖ ^ 2)).symm))
    --> ⊢ b • ∫ (y : WithLp 2 (Config d N)), ‖√(a / b) • (𝓕 v) y‖ ^ 2 = a • ∫ (y : WithLp 2 (Config d N)), ‖v y‖ ^ 2
    simp only [norm_smul, mul_pow, integral_const_mul, v.integral_norm_sq_fourier,
      Real.norm_eq_abs, sq_abs, Real.sq_sqrt (div_pos ha hb).le, smul_eq_mul]
    --> ⊢ b * (a / b * ∫ (x : WithLp 2 (Config d N)), ‖v x‖ ^ 2) = a * ∫ (y : WithLp 2 (Config d N)), ‖v y‖ ^ 2
    field_simp
  --> u : Packet d N;  P : Config d N;  v : 𝓢(WithLp 2 (Config d N), ℂ)
  --> ⊢ ({ toLinearEquiv := T, norm_map' := ⋯ } u) P = ↑√(a / b) / ↑a * …
  · change √(a / b) • 𝓕 (⇑v) (K P) = _
    --> ⊢ √(a / b) • 𝓕 (⇑v) (K P) = ↑√(a / b) / ↑a * ∫ (x : Config d N), cexp (↑((phase P) x) * I) * u x
    have angle (x) : -2 * Real.pi * ⟪L x, K P⟫ = phase P x := by
      rw [show K P = (-2 * Real.pi)⁻¹ • L P from rfl, inner_smul_right,
        mul_inv_cancel_left₀ (by simp), real_inner_comm, phase_apply]
      --> ⊢ ⟪L P, L x⟫ = ∑ i, ⟪P i, x i⟫
      rfl
    rw [Real.fourier_eq', ← inv_smul_smul₀ ha.ne' (∫ _, _), ← hL]
    --> ⊢ √(a / b) • a⁻¹ • ∫ (x : Config d N), cexp (↑(-2 * Real.pi * ⟪L x, K P⟫) * I) • v (L x) = …
    simp only [angle, show ∀ x, v (L x) = u x from fun _ => rfl]
    --> ⊢ √(a / b) • a⁻¹ • ∫ (x : Config d N), cexp (↑((phase P) x) * I) • u x = …
    simp [mul_assoc, div_eq_mul_inv]

/-- The Fourier transform. -/
noncomputable irreducible_def transform : Packet d N ≃ₗᵢ[ℝ] Packet d N := (plancherel d N).choose

/-- The transform is Fourier's integral, up to a constant. -/
theorem transform_apply (d N : ℕ) :
    ∃ c : ℂ, ∀ (u : Packet d N) P, transform u P = c * ∫ x, exp (phase P x * I) * u x :=
  transform_def ▸ (plancherel d N).choose_spec

/-- A transfer of momentum multiplies the wave function by a plane wave. -/
theorem inner_shift_transform (u w : Packet d N) (g : ℂ) (Q : Config d N) :
    ⟪transform u, g • (transform w).shift Q⟫ = ∫ x, ⟪u x, g * exp (phase x Q * I) * w x⟫ := by
  obtain ⟨c, eq⟩ := transform_apply d N
  --> c : ℂ
  --> eq : ∀ (u : Packet d N) (P : Config d N), (transform u) P = c * ∫ (x : Config d N), cexp (↑((phase P) x) * I) * u x
  obtain ⟨v, hv⟩ : ∃ v : Packet d N, ∀ x, v x = exp (phase Q x * I) * w x :=
    ⟨bilinLeftCLM (.flip (.mul ℂ ℂ))
      (hasTemperateGrowth_exp_mul_I.comp (phase Q).hasTemperateGrowth) w, fun _ => rfl⟩
  have : g • (transform w).shift Q = transform (g • v) := by
    ext P
    --> P : Config d N  ⊢ (g • (transform w).shift Q) P = (transform (g • v)) P
    simp [eq, hv, phase_comm (P + Q), phase_comm P, phase_comm Q, add_mul, exp_add, mul_assoc,
      mul_left_comm _ g, integral_const_mul]
  rw [this, LinearIsometryEquiv.inner_map_map]
  --> ⊢ ⟪u, g • v⟫ = ∫ (x : Config d N), ⟪u x, g * cexp (↑((phase x) Q) * I) * w x⟫
  simp only [Packet.inner_eq, _root_.smul_apply, hv, smul_eq_mul, mul_assoc, phase_comm Q]

/-- So a sum of transfers multiplies it by a function `W` of the positions. -/
theorem integral_inner_shift (u w : Packet d N) {g : Point d → ℂ} (hg : Integrable g)
    {Q : Point d → Config d N} {W : Config d N → ℝ}
    (sum : ∀ x, ∫ q, g q * exp (phase x (Q q) * I) = W x) (cont : Continuous Q := by fun_prop) :
    Integrable (fun x => W x * ⟪u x, w x⟫) ∧
      ∫ q, ⟪transform u, g q • (transform w).shift (Q q)⟫ = ∫ x, W x * ⟪u x, w x⟫ := by
  have wave : Continuous fun y : Point d × Config d N => exp (phase y.2 (Q y.1) * I) := by
    simp only [phase_apply]
    --> ⊢ Continuous fun y => cexp (↑(∑ i, ⟪y.2 i, Q y.1 i⟫) * I)
    fun_prop
  have int : Integrable (fun y : Point d × Config d N =>
      ⟪u y.2, g y.1 * exp (phase y.2 (Q y.1) * I) * w y.2⟫) (volume.prod volume) := by
    obtain ⟨C, hC⟩ := u.bounded
    --> C : ℝ;  hC : ∀ (P : Config d N), ‖u P‖ ≤ C
    refine ((hg.mul_prod w.integrable).norm.const_mul C).mono' (.inner (by fun_prop)
      ((hg.1.comp_fst.mul wave.aestronglyMeasurable).mul (by fun_prop))) (.of_forall fun y => ?_)
    --> y : Point d × Config d N
    --> ⊢ ‖⟪u y.2, g y.1 * cexp (↑((phase y.2) (Q y.1)) * I) * w y.2⟫‖ ≤ C * ‖g y.1 * w y.2‖
    grw [norm_inner_le_norm, hC]
    --> ⊢ C * ‖g y.1 * cexp (↑((phase y.2) (Q y.1)) * I) * w y.2‖ ≤ C * ‖g y.1 * w y.2‖
    simp
  have each (x) : ∫ q, ⟪u x, g q * exp (phase x (Q q) * I) * w x⟫ = W x * ⟪u x, w x⟫ := by
    rw [integral_inner ((hg.mul_bdd (c := 1) (by fun_prop) (by simp)).mul_const _),
      integral_mul_const, sum, ← real_smul, real_inner_smul_right]
  simp only [inner_shift_transform, ← each]
  --> ⊢ Integrable (fun x => ∫ (q : Point d), ⟪u x, g q * cexp (↑((phase x) (Q q)) * I) * w x⟫) volume ∧ ∫ (q : Point d) (x : Config d N), ⟪u x, g q * cexp (↑((phase x) (Q q)) * I) * w x⟫ = ∫ (x : Config d N) (q : Point d), ⟪u x, g q * cexp (↑((phase x) (Q q)) * I) * w x⟫
  exact ⟨int.integral_prod_right, integral_integral_swap int⟩

/-! ## Real wave functions -/

/-- A real wave function, as a complex one. -/
noncomputable def Packet.ofWave (ψ : Wave d N) : Packet d N := postcompCLM ofRealCLM ψ

variable (ψ : Wave d N)

/-- The packet has the same values. -/
@[simp] theorem Packet.ofWave_apply (x : Config d N) : Packet.ofWave ψ x = ψ x := rfl

/-- The packet has the same norm as the wave. -/
@[simp] theorem Packet.norm_ofWave : ‖Packet.ofWave ψ‖ = ‖ψ‖ :=
  (sq_eq_sq₀ (norm_nonneg _) (norm_nonneg _)).1 (by simp [Packet.norm_sq, Wave.norm_sq])

/-- `Ψ` changes sign if two particles of the same spin are exchanged. -/
def Packet.IsOdd {σ : Type*} (Ψ : Packet d N) (spin : Fin N → σ) : Prop :=
  ∀ i j, i ≠ j → spin i = spin j → ∀ P, Ψ (P ∘ Equiv.swap i j) = -Ψ P

/-- Fermions are odd in their momenta too. -/
theorem isOdd_transform {σ : Type*} {spin : Fin N → σ} (odd : ψ ∈ fermions spin) :
    (transform (.ofWave ψ)).IsOdd spin := fun i j ne same P => by
  --> ⊢ (transform (Packet.ofWave ψ)) (P ∘ ⇑(Equiv.swap i j)) = -(transform (Packet.ofWave ψ)) P
  obtain ⟨c, eq⟩ := transform_apply d N
  --> c : ℂ
  --> eq : ∀ (u : Packet d N) (P : Config d N), (transform u) P = c * ∫ (x : Config d N), cexp (↑((phase P) x) * I) * u x
  rw [eq, eq, ← mul_neg, ← integral_neg,
    ← (volume_preserving_arrowCongr' (.swap i j) (.refl (Point d)) (.id _)).integral_comp']
  --> ⊢ c * ∫ (x : Fin N → Point d), cexp (↑((phase (P ∘ ⇑(Equiv.swap i j))) ((MeasurableEquiv.arrowCongr' (Equiv.swap i j) (MeasurableEquiv.refl (Point d))) x)) * I) * (Packet.ofWave ψ) ((MeasurableEquiv.arrowCongr' (Equiv.swap i j) (MeasurableEquiv.refl (Point d))) x) ∂volume = c * ∫ (a : Config d N), -(cexp (↑((phase P) a) * I) * (Packet.ofWave ψ) a)
  congr 2 with x
  --> x : Fin N → Point d  ⊢ … = -(cexp (↑((phase P) x) * I) * (Packet.ofWave ψ) x)
  change exp (phase _ (x ∘ Equiv.swap i j) * I) * ψ (x ∘ Equiv.swap i j) = _
  --> ⊢ cexp (↑((phase (P ∘ ⇑(Equiv.swap i j))) (x ∘ ⇑(Equiv.swap i j))) * I) * ↑(ψ (x ∘ ⇑(Equiv.swap i j))) = …
  simp [odd i j ne same, phase_apply, Equiv.sum_comp _ fun i => ⟪P i, x i⟫, -ofReal_sum]

/-- A derivative multiplies the amplitude by the momentum. -/
theorem transform_deriv (y P : Config d N) :
    transform (.ofWave (∇[y] ψ)) P = -(phase P y * I * transform (.ofWave ψ) P) := by
  obtain ⟨c, eq⟩ := transform_apply d N
  --> c : ℂ
  --> eq : ∀ (u : Packet d N) (P : Config d N), (transform u) P = c * ∫ (x : Config d N), cexp (↑((phase P) x) * I) * u x
  have int (ψ : Wave d N) : Integrable fun x => exp (phase P x * I) * ψ x :=
    (Packet.ofWave ψ).integrable.bdd_mul (c := 1) (by fun_prop) (by simp)
  rw [eq, eq, mul_left_comm, ← mul_neg, ← integral_const_mul (_ * I)]
  --> ⊢ c * ∫ (x : Config d N), cexp (↑((phase P) x) * I) * (Packet.ofWave ((Wave.deriv y) ψ)) x = c * -∫ (a : Config d N), ↑((phase P) y) * I * (cexp (↑((phase P) a) * I) * (Packet.ofWave ψ) a)
  simp only [← mul_assoc]
  --> ⊢ … = c * -∫ (a : Config d N), ↑((phase P) y) * I * cexp (↑((phase P) a) * I) * (Packet.ofWave ψ) a
  refine congrArg _ <| integral_bilinear_hasLineDerivAt_right_eq_neg_left_of_integrable
    (B := .mul ℝ ℂ) (v := y) (by simpa [mul_assoc] using (int ψ).const_mul (phase P y * I))
    (int (∇[y] ψ)) (int ψ) (fun x _ => ?_) fun x _ =>
      .ofReal_comp ((hasFDerivAt ψ x).hasLineDerivAt y)
  --> x : Config d N;  x✝ : x ∈ tsupport ⇑(Packet.ofWave ψ)
  --> ⊢ HasLineDerivAt ℝ (fun x => cexp (↑((phase P) x) * I)) (↑((phase P) y) * I * cexp (↑((phase P) x) * I)) x y
  exact (((phase P).hasFDerivAt.hasLineDerivAt y).ofReal_comp.mul_const I).cexp.congr_deriv
    (by simp [mul_comm])

/-- The kinetic energy is the mean of `‖p‖ ^ 2 / 2`. -/
theorem sum_mean_le_kinetic {u : Point d →ᵇ ℝ} (le : ∀ p, u p ≤ ‖p‖ ^ 2 / 2) :
    ∑ i, (transform (.ofWave ψ)).mean i u ≤ ⟪ψ, kinetic ψ⟫ := by
  simp only [inner_kinetic, real_inner_self_eq_norm_sq, ← Packet.norm_ofWave,
    ← transform.norm_map (.ofWave _), Packet.norm_sq, Fintype.sum_prod_type]
  --> ⊢ … ≤ (∑ x, ∑ y, ∫ (P : Config d N), ‖(transform (Packet.ofWave ((Wave.deriv (axis (x, y))) ψ))) P‖ ^ 2) / 2
  rw [sum_div]
  --> ⊢ … ≤ ∑ i, (∑ y, ∫ (P : Config d N), ‖(transform (Packet.ofWave ((Wave.deriv (axis (i, y))) ψ))) P‖ ^ 2) / 2
  refine sum_le_sum fun i _ => ?_
  --> i : Fin N;  x✝ : i ∈ univ
  --> ⊢ ((transform (Packet.ofWave ψ)).mean i) u ≤ (∑ y, ∫ (P : Config d N), ‖(transform (Packet.ofWave ((Wave.deriv (axis (i, y))) ψ))) P‖ ^ 2) / 2
  rw [← integral_finsetSum _ (by intros; fun_prop), ← integral_div]
  --> ⊢ … ≤ ∫ (a : Config d N), (∑ i_1, ‖(transform (Packet.ofWave ((Wave.deriv (axis (i, i_1))) ψ))) a‖ ^ 2) / 2
  refine integral_mono (Packet.integrable_mul_norm_sq ..) (by fun_prop) fun P => ?_
  --> P : Config d N  ⊢ u (P i) * ‖(transform (Packet.ofWave ψ)) P‖ ^ 2 ≤ (∑ i_1, ‖… P‖ ^ 2) / 2
  grw [le, EuclideanSpace.norm_sq_eq]
  --> ⊢ (∑ i_1, ‖(P i).ofLp i_1‖ ^ 2) / 2 * … ≤ …
  simp [transform_deriv, axis, EuclideanSpace.inner_single_right, mul_pow, ← sum_mul,
    div_eq_inv_mul, mul_assoc]

end Jellium.Band

end Band.Momentum

section Band.Exchange

/-! # Two ways to pay for fluctuations

We sum the products `O_q† O_q'` over all wave vectors `q`, with a matrix of weights. The terms with
one particle are a function of its momentum. We bound those with two in either of two ways.

* If the weights decay with `q`, their Fourier transform is a matrix of pair potentials. We ask that
  it lie below the true potential at each separation. This is `integral_fluctuation_le_pairs`.
* If they are constant, they act only on contact, where two fermions of one spin are odd in their
  modes. We ask that they attract such pairs. This generalises `n² = n` for the occupation of an
  orbital. It is `IsFrame.integral_fluctuation_le`, which is our only use of antisymmetry. -/

open BoundedContinuousFunction Finset MeasureTheory Real
open scoped RealInnerProductSpace

namespace Jellium.Band

open Ground SumRule Packet

variable {d N : ℕ} {ι κ σ : Type*} [Fintype ι] [Fintype κ] [Fintype σ] {i j : Fin N}
  (φ : ι → Obs (Point d) ℝ) (Ψ : Packet d N)

/-- The expectation of `∑ M r s * O_q†(r) O_q(s)`. -/
noncomputable def fluctuation (M : ι × ι → ι × ι → ℝ) (q : Point d) : ℝ :=
  ∑ i, ∑ j, Ψ.overlap φ q M i j

/-- The fluctuation is additive in the matrix. -/
theorem fluctuation_add (M M' : ι × ι → ι × ι → ℝ) (q : Point d) :
    fluctuation φ Ψ (M + M') q = fluctuation φ Ψ M q + fluctuation φ Ψ M' q := by
  simp only [fluctuation, overlap, gram_add, sum_add_distrib]

variable {φ Ψ} in
/-- We can sum it over the wave vectors, if we can do so for every two particles. -/
theorem integrable_fluctuation {Y : Point d → ι × ι → ι × ι → ℝ}
    (int : ∀ i j, Integrable fun q => Ψ.overlap φ q (Y q) i j) :
    Integrable fun q => fluctuation φ Ψ (Y q) q :=
  integrable_finsetSum _ fun i _ => integrable_finsetSum _ fun j _ => int i j

/-! ## One particle -/

/-- A continuous rate of scattering, with a bound that we can integrate over the second argument. -/
structure IsRate (G : Point d → Point d → ℝ) : Prop where
  continuous : Continuous G.uncurry
  dominated : ∃ w, Integrable w ∧ ∀ p q, ‖G p q‖ ≤ w q

namespace IsRate

variable {G : Point d → Point d → ℝ} (h : IsRate G)

/-- The total rate at which a particle leaves each momentum. -/
noncomputable def total : Point d →ᵇ ℝ :=
  have spec := h.dominated.choose_spec
  .ofNormedAddCommGroup (∫ q, G · q)
    (continuous_of_dominated (fun p => (h.continuous.uncurry_left p).aestronglyMeasurable)
      (fun p => .of_forall (spec.2 p)) spec.1 (.of_forall (h.continuous.uncurry_right ·))) _
    fun p => norm_integral_le_of_norm_le spec.1 (.of_forall (spec.2 p))

/-- The total rate, as an integral. -/
@[simp] theorem total_apply (p : Point d) : h.total p = ∫ q, G p q := rfl

include h in
/-- So we may sum the rate and take its mean in either order. -/
theorem integrable (i : Fin N) : Integrable
    (fun y : Config d N × Point d => G (y.1 i) y.2 * ‖Ψ y.1‖ ^ 2) (volume.prod volume) := by
  obtain ⟨cont, w, int, le⟩ := h
  --> cont : Continuous (Function.uncurry G);  w : Point d → ℝ;  int : Integrable w volume
  --> le : ∀ (p q : Point d), ‖G p q‖ ≤ w q
  refine (Ψ.integrable_norm_sq.mul_prod int).mono' (Continuous.aestronglyMeasurable (by fun_prop))
    (.of_forall fun y => ?_)
  --> y : Config d N × Point d  ⊢ ‖G (y.1 i) y.2 * ‖Ψ y.1‖ ^ 2‖ ≤ ‖Ψ y.1‖ ^ 2 * w y.2
  grw [norm_mul, le, norm_pow, norm_norm, mul_comm]

end IsRate

omit [Fintype ι] in
/-- Finitely many modes have one bound. -/
theorem exists_norm_le [Finite ι] : ∃ C, ∀ a p, ‖φ a p‖ ≤ C :=
  have := Fintype.ofFinite ι
  ⟨_, fun a p => ((toBounded (φ a)).norm_coe_le_norm p).trans
    (norm_le_pi_norm (fun a => toBounded (φ a)) a)⟩

/-! ## Weights that decay -/

variable (d) in
/-- The functions of a wave vector that are continuous, integrable, bounded and even. -/
def spectra : Submodule ℝ (Point d → ℝ) where
  carrier := {g | Continuous g ∧ Integrable g ∧ (∃ C, ∀ q, ‖g q‖ ≤ C) ∧ g.Even}
  zero_mem' := ⟨continuous_const, integrable_zero .., ⟨0, by simp⟩, .zero⟩
  add_mem' := fun ⟨a, b, ⟨_, c⟩, e⟩ ⟨a', b', ⟨_, c'⟩, e'⟩ =>
    ⟨a.add a', b.add b', ⟨_, fun q => norm_add_le_of_le (c q) (c' q)⟩, e.add e'⟩
  smul_mem' z _ := fun ⟨a, b, ⟨_, c⟩, e⟩ =>
    ⟨a.const_smul z, b.smul z, ⟨_, fun q => norm_mul_le_of_le le_rfl (c q)⟩, e.const_smul z⟩

/-- An even function has a real Fourier transform. -/
theorem integral_mul_exp {g : Point d → ℝ} (hg : g ∈ spectra d) (y : Point d) :
    ∫ q, g q * Complex.exp (-⟪q, y⟫ * .I) = (∫ q, g q * cos ⟪q, y⟫ : ℝ) := by
  obtain ⟨-, int, -, even⟩ := hg
  --> int : Integrable g volume;  even : Function.Even g
  have odd : ∫ q, g q * sin ⟪q, y⟫ = 0 := self_eq_neg.1 <| by
    --> ⊢ ∫ (q : Point d), g q * sin ⟪q, y⟫ = -∫ (q : Point d), g q * sin ⟪q, y⟫
    simpa [even _, integral_neg] using (integral_neg_eq_self (fun q => g q * sin ⟪q, y⟫) _).symm
  refine (integral_re_add_im (int.ofReal.mul_bdd (c := 1) (by fun_prop) ?_)).symm.trans ?_
  --> ⊢ ∀ᵐ (x : Point d), ‖Complex.exp (-↑⟪x, y⟫ * Complex.I)‖ ≤ 1
  · simp [Complex.norm_exp]
  --> ⊢ ↑(∫ (x : Point d), RCLike.re (↑(g x) * Complex.exp (-↑⟪x, y⟫ * Complex.I)) ∂volume) + ↑(∫ (x : Point d), RCLike.im (↑(g x) * Complex.exp (-↑⟪x, y⟫ * Complex.I)) ∂volume) * RCLike.I = …
  simp [Complex.exp_re, Complex.exp_im, integral_neg, odd]

/-- Such a weight makes the inner product of two bounded families integrable. -/
theorem integrable_mul_inner {g : Point d → ℝ} (hg : g ∈ spectra d) {u v : Point d → Packet d N}
    {A B : ℝ} (hu : ∀ q, ‖u q‖ ≤ A) (hv : ∀ q, ‖v q‖ ≤ B)
    (cont : Continuous fun q => ⟪u q, v q⟫ := by fun_prop) : Integrable fun q => g q * ⟪u q, v q⟫ :=
  hg.2.1.mul_bdd cont.aestronglyMeasurable <| .of_forall fun q => (norm_inner_le_norm ..).trans
    (mul_le_mul (hu q) (hv q) (norm_nonneg _) ((norm_nonneg _).trans (hu q)))

/-- We may integrate a matrix entry by entry. -/
theorem integral_sum_sum {α : Type*} [MeasureSpace α] {f : κ → κ → α → ℝ}
    (int : ∀ r s, Integrable (f r s)) : ∫ x, ∑ r, ∑ s, f r s x = ∑ r, ∑ s, ∫ x, f r s x := by
  simp (disch := intros; fun_prop) only [integral_finsetSum]

/-- A matrix of transfers is a matrix of pair potentials. If that lies below the potential `V` in
the component `o`, then so does its expectation. -/
theorem integral_gram_shift_le {Y : Point d → κ → κ → ℝ} (hY : ∀ r s, (Y · r s) ∈ spectra d)
    {V : Obs (Point d) ℝ} {o : κ} (below : ∀ y x, ∫ q, quad (Y q) x * cos ⟪q, y⟫ ≤ V y * x o ^ 2)
    (Φ : κ → Packet d N) (i j : Fin N) :
    ∫ q, gram (Y q) Φ (fun r => (Φ r).shift (Pi.single j q - Pi.single i q)) ≤
      ∫ x, V (x i - x j) * ‖transform.symm (Φ o) x‖ ^ 2 := by
  -- Go over to the positions, where the transfers add up to the matrix `W`.
  let u (r) := transform.symm (Φ r)
  let W (y : Point d) (r s) := ∫ q, Y q r s * cos ⟪q, y⟫
  replace below (y x) : quad (W y) x ≤ V y * x o ^ 2 := by
    have int (r s) := integrable_mul_cos_comp (θ := (⟪·, y⟫)) (hY r s).2.1 (by fun_prop)
    --> int : ∀ (r s : κ), Integrable (fun a => Y a r s * cos ⟪a, y⟫) volume
    simp only [quad, W, ← integral_mul_const]
    --> ⊢ ∑ x_1, ∑ x_2, ∫ (a : Point d), Y a x_1 x_2 * cos ⟪a, y⟫ * (x x_1 * x x_2) ≤ V y * x o ^ 2
    rw [← integral_sum_sum fun r s => (int r s).mul_const _]
    --> ⊢ ∫ (x_1 : Point d), ∑ r, ∑ s, Y x_1 r s * cos ⟪x_1, y⟫ * (x r * x s) ≤ V y * x o ^ 2
    simpa only [quad, sum_mul, mul_right_comm _ (x _ * x _)] using below y x
  choose int eq using fun r s => integral_inner_shift (u r) (u s) (hY r s).2.1.ofReal
    (Q := fun q => Pi.single j q - Pi.single i q) (W := fun x => W (x i - x j) r s) fun x => by
      --> r s : κ;  x : Config d N
      --> ⊢ ∫ (q : Point d), ↑(Y q r s) * Complex.exp (↑((phase x) (Pi.single j q - Pi.single i q)) * Complex.I) = ↑(W (x i - x j) r s)
      rw [← integral_mul_exp (hY r s)]
      --> ⊢ … = ∫ (q : Point d), ↑(Y q r s) * Complex.exp (-↑⟪q, x i - x j⟫ * Complex.I)
      simp [inner_sub_right, real_inner_comm]
  --> int : ∀ (r s : κ), Integrable (fun x => W (x i - x j) r s * ⟪(u r) x, (u s) x⟫) volume
  --> eq : ∀ (r s : κ), ∫ (q : Point d), ⟪transform (u r), ↑(Y q r s) • (transform (u s)).shift (Pi.single j q - Pi.single i q)⟫ = ∫ (x : Config d N), W (x i - x j) r s * ⟪(u r) x, (u s) x⟫
  simp only [u, RCLike.ofReal_eq_complex_ofReal, Complex.coe_smul, real_inner_smul_right,
    LinearIsometryEquiv.apply_symm_apply] at eq
  --> eq : ∀ (r s : κ), ∫ (q : Point d), Y q r s * ⟪Φ r, (Φ s).shift (Pi.single j q - Pi.single i q)⟫ = ∫ (x : Config d N), W (x i - x j) r s * ⟪(transform.symm (Φ r)) x, (transform.symm (Φ s)) x⟫
  have terms (r s) := integrable_mul_inner (hY r s) (fun _ => le_refl ‖Φ r‖)
    (v := fun q => (Φ s).shift (Pi.single j q - Pi.single i q)) (B := ‖Φ s‖) (by simp)
  --> terms : ∀ (r s : κ), Integrable (fun q => Y q r s * ⟪Φ r, (Φ s).shift (Pi.single j q - Pi.single i q)⟫) volume
  simp only [gram, integral_sum_sum terms, eq]
  --> ⊢ ∑ x, ∑ x_1, ∫ (x_2 : Config d N), W (x_2 i - x_2 j) x x_1 * ⟪(transform.symm (Φ x)) x_2, (transform.symm (Φ x_1)) x_2⟫ ≤ …
  rw [← integral_sum_sum int]
  --> ⊢ ∫ (x : Config d N), ∑ r, ∑ s, W (x i - x j) r s * ⟪(u r) x, (u s) x⟫ ≤ …
  refine integral_mono (integrable_finsetSum _ fun r _ => integrable_finsetSum _ fun s _ => int r s)
    ((u o).integrable_norm_sq.bdd_mul (Continuous.aestronglyMeasurable (by fun_prop))
      (.of_forall fun x => V.bounded.choose_spec.2 (x i - x j))) fun x => ?_
  -- At given positions, the hypothesis applies to the real and to the imaginary part.
  --> x : Config d N
  --> ⊢ ∑ r, ∑ s, W (x i - x j) r s * ⟪(u r) x, (u s) x⟫ ≤ V (x i - x j) * ‖(transform.symm (Φ o)) x‖ ^ 2
  refine (gram_complex (W (x i - x j)) (u · x)).trans_le ?_
  --> ⊢ ((quad (W (x i - x j)) fun x_1 => ((u x_1) x).re) + quad (W (x i - x j)) fun x_1 => ((u x_1) x).im) ≤ …
  grw [below, below]
  --> ⊢ V (x i - x j) * ((u o) x).re ^ 2 + V (x i - x j) * ((u o) x).im ^ 2 ≤ …
  simp [u, Complex.sq_norm, Complex.normSq_apply, ← sq, mul_add]

section Decaying

variable {Y : Point d → ι × ι → ι × ι → ℝ} (hY : ∀ r s, (Y · r s) ∈ spectra d)
include hY

/-- Such weights have a finite rate. -/
theorem isRate_of_spectra : IsRate fun p q => quad (Y q) (row (φ ·) p (p - q)) := by
  obtain ⟨C, le⟩ := exists_norm_le φ
  --> C : ℝ;  le : ∀ (a : ι) (p : Point d), ‖(φ a) p‖ ≤ C
  choose cont int _ using hY
  --> cont : ∀ (r s : ι × ι), Continuous fun x => Y x r s
  --> int : ∀ (r s : ι × ι), Integrable (fun x => Y x r s) volume
  --> a✝ : ∀ (r s : ι × ι), (∃ C, ∀ (q : Point d), ‖(fun x => Y x r s) q‖ ≤ C) ∧ Function.Even fun x => Y x r s
  exact ⟨by unfold quad row Function.uncurry; /-> ⊢ Continuous fun a => (fun p q => ∑ r, ∑ s, Y q r s * ((fun x => ⇑(φ x)) r.1 p * (fun x => ⇑(φ x)) r.2 (p - q) * ((fun x => ⇑(φ x)) s.1 p * (fun x => ⇑(φ x)) s.2 (p - q)))) a.1 a.2 -/ fun_prop,
    fun q => ∑ r, ∑ s, ‖Y q r s‖ * (C * C * (C * C)), by fun_prop,
    fun p q => norm_quad_le _ fun r => norm_mul_le_of_le (le ..) (le ..)⟩

/-- With such weights, each term of the fluctuation has a finite sum over the wave vectors. -/
theorem integrable_overlap (i j : Fin N) : Integrable fun q => Ψ.overlap φ q (Y q) i j :=
  integrable_finsetSum _ fun r _ => integrable_finsetSum _ fun s _ =>
    integrable_mul_inner (hY r s) (Ψ.norm_kick_le i φ · r) (Ψ.norm_kick_le j φ · s)

/-- **The potential pays** for weights whose transform lies below it. The mode `o` is constant. -/
theorem integral_fluctuation_le_pairs {V : Obs (Point d) ℝ} {o : ι} (one : φ o = 1)
    (below : ∀ y x, ∫ q, quad (crossed (Y q)) x * cos ⟪q, y⟫ ≤ V y * x (o, o) ^ 2) :
    ∫ q, fluctuation φ Ψ (Y q) q ≤ ∑ i, (Ψ.mean i (isRate_of_spectra φ hY).total +
      ∑ j ∈ {i}ᶜ, ∫ x, V (x i - x j) * ‖transform.symm Ψ x‖ ^ 2) := by
  simp only [fluctuation, integral_sum_sum (integrable_overlap φ Ψ hY)]
  --> ⊢ ∑ r, ∑ s, ∫ (x : Point d), Ψ.overlap φ x (Y x) r s ≤ …
  refine sum_le_sum fun i _ => (Fintype.sum_eq_add_sum_compl i _).trans_le
    (add_le_add ?_ (sum_le_sum fun j hj => ?_))
  --> i : Fin N;  x✝ : i ∈ univ  ⊢ ∫ (x : Point d), Ψ.overlap φ x (Y x) i i ≤ (Ψ.mean i) ⋯.total
  · simp only [overlap_self, mean_eq, IsRate.total_apply, ← integral_mul_const]
    --> ⊢ ∫ (x : Point d) (P : Config d N), quad (Y x) (row (fun x => ⇑(φ x)) (P i) (P i - x)) * ‖Ψ P‖ ^ 2 ≤ ∫ (P : Config d N) (a : Point d), quad (Y a) (row (fun x => ⇑(φ x)) (P i) (P i - a)) * ‖Ψ P‖ ^ 2
    exact (integral_integral_swap ((isRate_of_spectra φ hY).integrable Ψ i)).ge
  --> i : Fin N;  x✝ : i ∈ univ;  j : Fin N;  hj : j ∈ {i}ᶜ
  --> ⊢ ∫ (x : Point d), Ψ.overlap φ x (Y x) i j ≤ ∫ (x : Config d N), V (x i - x j) * ‖(transform.symm Ψ) x‖ ^ 2
  · have whole : Ψ.pair i j φ (o, o) = Ψ := by ext; /-> P✝ : Config d N  ⊢ (Ψ.pair i j φ (o, o)) P✝ = Ψ P✝ -/ simp [pair, one]
    simpa only [whole, overlap_pair (ne := show i ≠ j by grind [mem_compl])] using
      integral_gram_shift_le (Y := fun q => crossed (Y q)) (fun _ _ => hY ..) below
        (Ψ.pair i j φ) i j

end Decaying

/-! ## Constant weights -/

/-- We may integrate over a particle's final momentum, instead of the transfer. -/
theorem measurePreserving_shear (i : Fin N) :
    MeasurePreserving (fun y : Config d N × Point d => (y.1, y.1 i - y.2)) (volume.prod volume)
      (volume.prod volume) :=
  (MeasurePreserving.id volume).skew_product (g := fun (P : Config d N) k => P i - k) (by fun_prop)
    (.of_forall fun _ => Measure.map_sub_left_eq_self volume _)

/-- Fubini's theorem, for parallel planes on which `P i` is a coordinate. -/
theorem integral_nonpos_of_planes {G : Config d N → ℝ} (hG : Integrable G)
    {Q : Point d → Config d N} (cont : Continuous Q) (i : Fin N) (coordinate : ∀ k, Q k i = k)
    (nonpos : ∀ P, ∫ k, G (P + Q k) ≤ 0) : ∫ P, G P ≤ 0 := by
  let u : ContDiffBump (0 : Point d) := default
  have shear := ((measurePreserving_shear i).comp Measure.measurePreserving_swap).comp
    ((MeasurePreserving.id volume).skew_product (g := fun k P => P + Q k) (by fun_prop)
      (.of_forall fun _ => map_add_right_eq_self ..))
  --> shear : MeasurePreserving (((fun y => (y.1, y.1 i - y.2)) ∘ Prod.swap) ∘ fun p => (id p.1, p.2 + Q p.1)) (volume.prod volume) (volume.prod volume)
  have int := hG.mul_prod (u.integrable_normed (μ := volume))
  --> int : Integrable (fun z => G z.1 * u.normed volume z.2) (volume.prod volume)
  rw [← mul_one (∫ P, G P), ← u.integral_normed (μ := volume), ← integral_prod_mul, ← shear.map_eq,
    integral_map shear.aemeasurable (shear.map_eq.symm ▸ int.1)]
  --> ⊢ ∫ (x : Point d × Config d N), G ((((fun y => (y.1, y.1 i - y.2)) ∘ Prod.swap) ∘ fun p => (id p.1, p.2 + Q p.1)) x).1 * u.normed volume ((((fun y => (y.1, y.1 i - y.2)) ∘ Prod.swap) ∘ fun p => (id p.1, p.2 + Q p.1)) x).2 ∂volume.prod volume ≤ 0
  refine (integral_prod_symm _ (shear.integrable_comp_of_integrable int)).trans_le
    (integral_nonpos fun P => ?_)
  --> P : Config d N
  --> ⊢ ∫ (x : Point d), ((fun z => G z.1 * u.normed volume z.2) ∘ … ∘ fun p => (id p.1, p.2 + Q p.1)) (x, P) ≤ 0 P
  simpa [coordinate, integral_mul_const] using
    mul_nonpos_of_nonpos_of_nonneg (nonpos P) (u.nonneg_normed (P i))

/-- A packet decays in each momentum, uniformly in the others. -/
theorem Packet.exists_envelope (i : Fin N) : ∃ w, Integrable w ∧ ∀ P, ‖Ψ P‖ ≤ w (P i) := by
  obtain ⟨C, le⟩ : ∃ C, ∀ P, (1 + ‖P‖) ^ (d + 1) * ‖iteratedFDeriv ℝ 0 Ψ P‖ ≤ C :=
    ⟨_, SchwartzMap.one_add_le_sup_seminorm_apply (𝕜 := ℝ) (m := (d + 1, 0)) le_rfl le_rfl Ψ⟩
  refine ⟨_, (integrable_one_add_norm (r := (d + 1 : ℕ)) (by simp)).mul_const C, fun P => ?_⟩
  --> P : Config d N  ⊢ ‖Ψ P‖ ≤ (1 + ‖P i‖) ^ (-↑(d + 1)) * C
  rw [rpow_neg (by positivity), rpow_natCast, le_inv_mul_iff₀ (by positivity)]
  --> ⊢ (1 + ‖P i‖) ^ (d + 1) * ‖Ψ P‖ ≤ C
  grw [norm_le_pi_norm, ← le P, norm_iteratedFDeriv_zero]

/-- A positive matrix that attracts two fermions on contact. -/
structure IsFrame (F : ι × ι → ι × ι → ℝ) : Prop where
  nonneg (x : ι × ι → ℝ) : 0 ≤ quad F x
  /-- Here `x` is the amplitude for each pair of modes, which is odd if the two are at one point. -/
  attracts (x : ι × ι → ℝ) : (∀ r, x r.swap = -x r) → quad (crossed F) x ≤ 0

variable {F : ι × ι → ι × ι → ℝ}

/-- Two particles can hardly exchange a large momentum, so constant weights converge. -/
theorem integrable_exchange (ne : i ≠ j) (Φ : κ → Packet d N) (M : κ → κ → ℝ) :
    Integrable (fun y : Config d N × Point d => gram M (Φ · y.1)
      (Φ · (y.1 + (Pi.single j y.2 - Pi.single i y.2)))) (volume.prod volume) := by
  refine integrable_finsetSum _ fun r _ => integrable_finsetSum _ fun s _ => .const_mul ?_ _
  --> r : κ;  x✝¹ : r ∈ univ;  s : κ;  x✝ : s ∈ univ
  --> ⊢ Integrable (fun y => ⟪(fun x => (Φ x) y.1) r, (fun x => …) s⟫) (volume.prod volume)
  obtain ⟨w, int, le⟩ := (Φ s).exists_envelope i
  --> w : Point d → ℝ;  int : Integrable w volume;  le : ∀ (P : Config d N), ‖(Φ s) P‖ ≤ w (P i)
  refine ((measurePreserving_shear i).integrable_comp_of_integrable
    ((Φ r).integrable.norm.mul_prod int)).mono' (Continuous.aestronglyMeasurable (by fun_prop))
    (.of_forall fun y => ?_)
  --> y : Config d N × Point d  ⊢ ‖…‖ ≤ ((fun z => ‖(Φ r) z.1‖ * w z.2) ∘ fun y => (y.1, y.1 i - y.2)) y
  grw [norm_inner_le_norm, le]
  --> ⊢ ‖(fun x => (Φ x) y.1) r‖ * w (… i) ≤ …
  simp [ne, sub_eq_add_neg]

/-- Two fermions of the same spin contribute nothing positive. -/
theorem IsFrame.pair_nonpos (h : IsFrame F) (ne : i ≠ j)
    (odd : ∀ P, Ψ (P ∘ Equiv.swap i j) = -Ψ P) : ∫ q, Ψ.overlap φ q F i j ≤ 0 := by
  have joint := integrable_exchange ne (Ψ.pair i j φ) (crossed F)
  --> joint : Integrable (fun y => gram (crossed F) (fun x => (Ψ.pair i j φ x) y.1) fun x => (Ψ.pair i j φ x) (y.1 + (Pi.single j y.2 - Pi.single i y.2))) (volume.prod volume)
  simp only [overlap_pair (ne := ne), gram_eq, shift_apply]
  --> ⊢ (∫ (q : Point d) (P : Config d N), gram (crossed F) (fun x => (Ψ.pair i j φ x) P) fun x => (Ψ.pair i j φ x) (P + (Pi.single j q - Pi.single i q))) ≤ 0
  rw [← integral_integral_swap (by exact joint)]
  -- Fix the total momentum of the two, and all the other particles.
  --> ⊢ (∫ (x : Config d N) (y : Point d), gram (crossed F) (fun x_1 => (Ψ.pair i j φ x_1) x) fun x_1 => (Ψ.pair i j φ x_1) (x + (Pi.single j y - Pi.single i y))) ≤ 0
  let Q (q : Point d) : Config d N := Pi.single j q - Pi.single i q
  refine integral_nonpos_of_planes joint.integral_prod_left (Q := Q) (by fun_prop) j
    (by simp [Q, ne.symm]) fun P => ?_
  -- The integral of `u r` is the amplitude for the two to meet, in the modes `r`.
  --> P : Config d N
  --> ⊢ (∫ (k : Point d) (y : Point d), gram (crossed F) (fun x => (Ψ.pair i j φ x) (P + Q k)) fun x => (Ψ.pair i j φ x) (P + Q k + (Pi.single j y - Pi.single i y))) ≤ 0
  let u (r q) := Ψ.pair i j φ r (P + Q q)
  have int (r) : Integrable (u r) := by
    obtain ⟨w, int, le⟩ := (Ψ.pair i j φ r).exists_envelope j
    --> w : Point d → ℝ;  int : Integrable w volume;  le : ∀ (P : Config d N), ‖(Ψ.pair i j φ r) P‖ ≤ w (P j)
    exact (int.comp_add_left (P j)).mono' (Continuous.aestronglyMeasurable (by fun_prop))
      (.of_forall fun q => (le _).trans (by simp [Q, ne.symm]))
  have swap (r : ι × ι) : ∫ q, u r.swap q = -∫ q, u r q := by
    have mirror (q) : P + Q (P i - P j - q) = (P + Q q) ∘ Equiv.swap i j := funext fun l => by
      --> q : Point d;  l : Fin N  ⊢ (P + Q (P i - P j - q)) l = ((P + Q q) ∘ ⇑(Equiv.swap i j)) l
      rw [Function.comp_apply, Equiv.swap_apply_def]
      --> ⊢ (P + Q (P i - P j - q)) l = (P + Q q) (if l = i then j else if l = j then i else l)
      split_ifs with hi hj <;> simp [Q, ne.symm, *] <;> abel
    rw [← integral_neg, ← integral_sub_left_eq_self _ volume (P i - P j)]
    --> ⊢ ∫ (x : Point d), u r.swap (P i - P j - x) = ∫ (a : Point d), -u r a
    congr 1 with q
    --> q : Point d  ⊢ u r.swap (P i - P j - q) = -u r q
    simp only [u, mirror, pair, weigh_apply, odd, Function.comp_apply, Equiv.swap_apply_left,
      Equiv.swap_apply_right, smul_neg]
    --> ⊢ -((φ r.swap.1) ((P + Q q) j) • (φ r.swap.2) ((P + Q q) i) • Ψ (P + Q q)) = -((φ r.1) ((P + Q q) i) • (φ r.2) ((P + Q q) j) • Ψ (P + Q q))
    exact congrArg _ (smul_comm ..)
  calc _ = ∫ k, ∫ q, gram (crossed F) (u · k) (u · q) := by
        congr 1 with k
        --> k : Point d  ⊢ (∫ (y : Point d), …) = ∫ (q : Point d), …
        rw [← integral_sub_right_eq_self _ k]
        --> ⊢ ∫ (x : Point d), gram (crossed F) … fun x_1 => (Ψ.pair i j φ x_1) (P + Q k + (Pi.single j (x - k) - Pi.single i (x - k))) ∂volume = …
        simp only [u, Q, Pi.single_sub]
        --> ⊢ ∫ (x : Point d), gram (crossed F) (fun x => (Ψ.pair i j φ x) (P + (Pi.single j k - Pi.single i k))) fun x_1 => (Ψ.pair i j φ x_1) (P + (Pi.single j k - Pi.single i k) + (Pi.single j x - Pi.single j k - (Pi.single i x - Pi.single i k))) ∂volume = ∫ (q : Point d), gram (crossed F) (fun x => (Ψ.pair i j φ x) (P + (Pi.single j k - Pi.single i k))) fun x => (Ψ.pair i j φ x) (P + (Pi.single j q - Pi.single i q))
        abel_nf
    _ = gram (crossed F) (∫ q, u · q) (∫ q, u · q) := by
        clear_value u
        have left (r z) : ∫ k, ⟪u r k, z⟫ = ⟪∫ k, u r k, z⟫ :=
          ((innerSL ℝ).flip z).integral_comp_comm (int r)
        simp (disch := intros; fun_prop) only [gram, integral_finsetSum, integral_const_mul,
          integral_inner, left]
    _ ≤ 0 := (gram_complex ..).trans_le <| add_nonpos
        (h.attracts _ fun r => congr(($(swap r)).re)) (h.attracts _ fun r => congr(($(swap r)).im))

/-- A constant matrix has a finite rate, if it moves particles only into integrable modes. -/
theorem isRate_of_local (int : ∀ r s, Integrable fun h => F r s * φ r.2 h) :
    IsRate fun p h => quad F (row (φ ·) p h) := by
  obtain ⟨C, le⟩ := exists_norm_le φ
  --> C : ℝ;  le : ∀ (a : ι) (p : Point d), ‖(φ a) p‖ ≤ C
  refine ⟨by unfold quad row Function.uncurry; /-> ⊢ Continuous fun a => (fun p h => ∑ r, ∑ s, F r s * ((fun x => ⇑(φ x)) r.1 p * (fun x => ⇑(φ x)) r.2 h * ((fun x => ⇑(φ x)) s.1 p * (fun x => ⇑(φ x)) s.2 h))) a.1 a.2 -/ fun_prop,
    fun h => ∑ r, ∑ s, ‖F r s * φ r.2 h‖ * (C * (C * C)), by fun_prop,
    fun p h => norm_sum_le_of_le _ fun r _ => norm_sum_le_of_le _ fun s _ => ?_⟩
  --> p h : Point d;  r : ι × ι;  x✝¹ : r ∈ univ;  s : ι × ι;  x✝ : s ∈ univ
  --> ⊢ ‖F r s * (row (fun x => ⇑(φ x)) p h r * row (fun x => ⇑(φ x)) p h s)‖ ≤ ‖F r s * (φ r.2) h‖ * (C * (C * C))
  rw [row, mul_comm (φ _ p), mul_assoc, ← mul_assoc]
  --> ⊢ ‖F r s * (φ r.2) h * ((φ r.1) p * row (fun x => ⇑(φ x)) p h s)‖ ≤ ‖F r s * (φ r.2) h‖ * (C * (C * C))
  exact norm_mul_le_of_le le_rfl (norm_mul_le_of_le (le ..) (norm_mul_le_of_le (le ..) (le ..)))

variable {φ} (rate : IsRate fun p h => quad F (row (φ ·) p h))

include rate in
/-- Then each term of its fluctuation has a finite sum over the wave vectors. -/
theorem integrable_overlap_const (i j : Fin N) : Integrable fun q => Ψ.overlap φ q F i j := by
  rcases eq_or_ne i j with rfl | ne
  --> ⊢ Integrable (fun q => Ψ.overlap φ q F i i) volume
  · simp only [overlap_self]
    --> ⊢ Integrable (fun q => ∫ (P : Config d N), quad F (row (fun x => ⇑(φ x)) (P i) (P i - q)) * ‖Ψ P‖ ^ 2) volume
    exact ((measurePreserving_shear i).integrable_comp_of_integrable
      (rate.integrable Ψ i)).integral_prod_right
  --> ne : i ≠ j
  · simp only [overlap_pair (ne := ne), gram_eq, shift_apply]
    --> ⊢ Integrable (fun q => ∫ (P : Config d N), gram (crossed F) (fun x => (Ψ.pair i j φ x) P) fun x => (Ψ.pair i j φ x) (P + (Pi.single j q - Pi.single i q))) volume
    exact (integrable_exchange ne (Ψ.pair i j φ) _).integral_prod_right

/-- **Pauli's principle pays** for a frame. Fermions make it fluctuate no more than they would
apart, times the number of spins. -/
theorem IsFrame.integral_fluctuation_le (h : IsFrame F) {spin : Fin N → σ} (odd : Ψ.IsOdd spin) :
    ∫ q, fluctuation φ Ψ F q ≤ Fintype.card σ * ∑ i, Ψ.mean i rate.total := by
  have int := integrable_overlap_const Ψ rate
  --> int : ∀ (i j : Fin N), Integrable (fun q => Ψ.overlap φ q F i j) volume
  have self (i) : Ψ.mean i rate.total = ∫ q, Ψ.overlap φ q F i i := by
    simp only [overlap_self, mean_eq, IsRate.total_apply, ← integral_mul_const]
    --> ⊢ ∫ (P : Config d N) (a : Point d), quad F (row (fun x => ⇑(φ x)) (P i) a) * ‖Ψ P‖ ^ 2 = ∫ (q : Point d) (P : Config d N), quad F (row (fun x => ⇑(φ x)) (P i) (P i - q)) * ‖Ψ P‖ ^ 2
    refine .trans ?_ (integral_integral_swap
      ((measurePreserving_shear i).integrable_comp_of_integrable (rate.integrable Ψ i)))
    --> ⊢ … = ∫ (x : Config d N) (y : Point d), quad F (row (fun x => ⇑(φ x)) (x i) (x i - y)) * ‖Ψ x‖ ^ 2
    exact integral_congr_ae (.of_forall fun P => (integral_sub_left_eq_self _ volume (P i)).symm)
  simp only [fluctuation, integral_sum_sum int, self]
  --> ⊢ ∑ r, ∑ s, ∫ (x : Point d), Ψ.overlap φ x F r s ≤ ↑(Fintype.card σ) * ∑ x, ∫ (q : Point d), Ψ.overlap φ q F x x
  refine sum_le_card_mul_trace spin (fun c => ?_) fun i j ne same =>
    h.pair_nonpos φ Ψ ne (odd i j ne same)
  --> c : Fin N → ℝ  ⊢ 0 ≤ quad (fun r s => ∫ (x : Point d), Ψ.overlap φ x F r s) c
  simp only [quad, ← integral_mul_const]
  --> ⊢ 0 ≤ ∑ x, ∑ x_1, ∫ (a : Point d), Ψ.overlap φ a F x x_1 * (c x * c x_1)
  rw [← integral_sum_sum fun i j => (int i j).mul_const _]
  --> ⊢ 0 ≤ ∫ (x : Point d), ∑ r, ∑ s, Ψ.overlap φ x F r s * (c r * c s)
  exact integral_nonneg fun q => (gram_nonneg h.nonneg _).trans_eq (gram_sum F c (Ψ.kick φ q))

end Jellium.Band

end Band.Exchange

section Band.Peak

/-! # The peak at long waves

If `N` particles are confined to a box, then the mean of `O_q` is of the order of `N` for the waves
that are as long as the box. So a sum of squares `O_q† O_q` has a narrow peak at `q = 0`, whose area
is of the order of `N`. This is the mean field, and it is how the density enters our bound.

To prove it, we subtract from `O_q` a multiple `z` of the box's Fourier transform, and square. -/

open BoundedContinuousFunction ComplexConjugate Filter Finset MeasureTheory Real Topology
open scoped FourierTransform RealInnerProductSpace SchwartzMap

namespace Jellium.Band

open Ground SumRule Packet

variable {d N : ℕ} {ι : Type*} [Fintype ι] {v δ : ℝ} (B : Box d v) (φ : ι → Obs (Point d) ℝ)
  (z : ι × ι → ℝ)

/-- The probability that particle `i` is outside the box, if `ψ` is a function of the positions. -/
noncomputable def stray (n : ℕ) (ψ : Packet d N) (i : Fin N) : ℝ :=
  ψ.mean i (toBounded (B.wall 1 n))

/-- The Fourier transform of the box. -/
theorem exists_spectrum : ∃ g : 𝓢(Point d, ℂ), ∫ k, ‖g k‖ ^ 2 ≤ v ∧ ∀ (n : ℕ) y,
    ∫ k, g k * Complex.exp (⟪y, (2 * π / n) • k⟫ * .I) = (1 - B.wall 1 n y : ℝ) := by
  obtain ⟨χ, eq⟩ : ∃ χ : 𝓢(Point d, ℂ), ∀ y, χ y = (B.window y ^ 2 : ℝ) :=
    ⟨.postcompCLM Complex.ofRealCLM ((B.compact.comp_left (g := (· ^ 2)) (by simp)).toSchwartzMap
      (B.window.hasTemperateGrowth.1.pow 2)), fun _ => rfl⟩
  refine ⟨𝓕 χ, ?_, fun n y => ?_⟩
  --> ⊢ ∫ (k : Point d), ‖(𝓕 χ) k‖ ^ 2 ≤ v
  · rw [χ.integral_norm_sq_fourier]
    --> ⊢ ∫ (x : Point d), ‖χ x‖ ^ 2 ≤ v
    refine (integral_mono (χ.memLp 2).norm.integrable_sq B.integrable fun y => ?_).trans B.volume_le
    --> y : Point d  ⊢ ‖χ y‖ ^ 2 ≤ B.window y ^ 2
    simpa [eq] using sq_le (sq_nonneg _) ((sq_le_one_iff_abs_le_one _).2 (B.abs_le y))
  --> n : ℕ;  y : Point d
  --> ⊢ ∫ (k : Point d), (𝓕 χ) k * Complex.exp (↑⟪y, (2 * π / ↑n) • k⟫ * Complex.I) = ↑(1 - (B.wall 1 n) y)
  · have : 𝓕⁻ (𝓕 χ) ((n : ℝ)⁻¹ • y) = (1 - B.wall 1 n y : ℝ) := by simp [eq, B.wall_apply]
    rw [← this, SchwartzMap.fourierInv_coe, fourierInv_eq']
    --> ⊢ … = ∫ (v : Point d), Complex.exp (↑(2 * π * ⟪v, (↑n)⁻¹ • y⟫) * Complex.I) • (𝓕 χ) v
    simp only [real_inner_smul_right, real_inner_comm y, smul_eq_mul, div_eq_mul_inv, mul_assoc,
      mul_comm (𝓕 χ _)]

/-- Transfers that add up to the box have little effect on a particle that is inside it. -/
theorem le_integral_inner_shift {g : 𝓢(Point d, ℂ)} {n : ℕ} {t : ℝ}
    (sum : ∀ y, ∫ k, g k * Complex.exp (⟪y, t • k⟫ * .I) = (1 - B.wall 1 n y : ℝ))
    (hδ : 0 < δ) {ψ : Packet d N} (unit : ‖ψ‖ = 1) (f : Obs (Point d) ℝ) (i : Fin N) :
    (transform ψ).mean i (toBounded f) - δ - ‖toBounded f‖ ^ 2 / δ * stray B n ψ i ≤
      ∫ k, ⟪weigh i f (transform ψ), g k • (transform ψ).shift (Pi.single i (t • k))⟫ := by
  obtain ⟨u, hu⟩ := transform.surjective (weigh i f (transform ψ))
  --> u : Packet d N;  hu : transform u = (weigh i f) (transform ψ)
  have norm : ‖u‖ ≤ ‖toBounded f‖ := by simpa [← hu, unit] using (transform ψ).norm_weigh_le i f
  have mean : (transform ψ).mean i (toBounded f) = ⟪u, ψ⟫ := by
    rw [← transform.inner_map_map, hu, inner_eq]
    --> ⊢ ((transform ψ).mean i) (toBounded f) = ∫ (P : Config d N), ⟪((weigh i f) (transform ψ)) P, (transform ψ) P⟫
    simp only [weigh_apply, real_inner_smul_left, real_inner_self_eq_norm_sq]
    --> ⊢ ((transform ψ).mean i) (toBounded f) = ∫ (P : Config d N), f (P i) * ‖(transform ψ) P‖ ^ 2
    rfl
  have outside : ‖weigh i (B.wall 1 n) ψ‖ ^ 2 ≤ stray B n ψ i := by
    refine (norm_sq _).trans_le <|
      integral_mono (by fun_prop) (ψ.integrable_mul_norm_sq ..) fun x => ?_
    --> x : Config d N  ⊢ ‖((weigh i (B.wall 1 n)) ψ) x‖ ^ 2 ≤ (toBounded (B.wall 1 n)) (x i) * ‖ψ x‖ ^ 2
    simp only [weigh_apply, norm_smul, mul_pow, norm_eq_abs, sq_abs, coe_toBounded, B.wall_apply,
      one_mul]
    --> ⊢ (1 - ((magnify n) B.window) (x i) ^ 2) ^ 2 * ‖ψ x‖ ^ 2 ≤ (1 - ((magnify n) B.window) (x i) ^ 2) * ‖ψ x‖ ^ 2
    grw [sq_le (sub_nonneg.2 (B.sq_magnify_le _)) (sub_le_self _ (sq_nonneg _))]
  rw [← hu, (integral_inner_shift u ψ g.integrable (Q := fun k => Pi.single i (t • k))
    fun x => by simpa only [phase_single] using sum (x i)).2]
  --> ⊢ … ≤ ∫ (x : Config d N), (1 - (B.wall 1 n) (x i)) * ⟪u x, ψ x⟫
  calc _ ≤ ⟪u, ψ - weigh i (B.wall 1 n) ψ⟫ := by
        grw [inner_sub_right, mean, real_inner_le_norm u (weigh _ _ ψ), norm, ← outside]
        --> ⊢ ⟪u, ψ⟫ - δ - ‖toBounded f‖ ^ 2 / δ * ‖(weigh i (B.wall 1 n)) ψ‖ ^ 2 ≤ ⟪u, ψ⟫ - ‖toBounded f‖ * ‖(weigh i (B.wall 1 n)) ψ‖
        field_simp
        --> ⊢ δ * (⟪u, ψ⟫ - δ) - ‖toBounded f‖ ^ 2 * ‖(weigh i (B.wall 1 n)) ψ‖ ^ 2 ≤ δ * (⟪u, ψ⟫ - …)
        nlinarith [sq_nonneg (2 * ‖toBounded f‖ * ‖weigh i (B.wall 1 n) ψ‖ - δ)]
    _ = _ := by
        rw [inner_eq]
        --> ⊢ ∫ (P : Config d N), ⟪u P, (ψ - (weigh i (B.wall 1 n)) ψ) P⟫ = …
        simp only [_root_.sub_apply, weigh_apply, inner_sub_right, inner_smul_right, one_sub_mul]

/-- A square lies above its tangent. Here the function `f` stands in for the tangent's slope. -/
theorem le_fluctuation {M : ι × ι → ι × ι → ℝ} (nonneg : ∀ x, 0 ≤ quad M x) {Ψ : Packet d N}
    (unit : ‖Ψ‖ = 1) {f : Obs (Point d) ℝ} {q : Point d}
    (near : ∀ p, ‖f p - polar M z (row (φ ·) (p + q) p)‖ ≤ δ) (c : ℂ) :
    ∑ i, (⟪weigh i f Ψ, c • Ψ.shift (Pi.single i q)⟫ - δ * ‖c‖) - quad M z * ‖c‖ ^ 2 ≤
      fluctuation φ Ψ M q := by
  let X (u : ι × ι → Packet d N) := ∑ r, ∑ s, M r s • (z r • u s + z s • u r)
  have square (u Θ) : ⟪Θ, X u⟫ - quad M z * ‖Θ‖ ^ 2 ≤ gram M u u := by
    refine sub_nonneg.1 ((gram_nonneg nonneg fun r => u r - z r • Θ).trans_eq ?_)
    --> ⊢ (gram M (fun r => u r - z r • Θ) fun r => u r - z r • Θ) = gram M u u - (⟪Θ, X u⟫ - quad M z * ‖Θ‖ ^ 2)
    simp only [X, gram, quad, inner_sum, sum_mul, ← sum_sub_distrib, inner_sub_left,
      inner_sub_right, inner_add_right, inner_smul_right, real_inner_smul_left,
      real_inner_comm Θ (u _), ← real_inner_self_eq_norm_sq]
    --> ⊢ ∑ x, ∑ x_1, M x x_1 * (⟪u x, u x_1⟫ - z x * ⟪Θ, u x_1⟫ - z x_1 * (⟪Θ, u x⟫ - z x * ⟪Θ, Θ⟫)) = ∑ x, ∑ x_1, (M x x_1 * ⟪u x, u x_1⟫ - (M x x_1 * (z x * ⟪Θ, u x_1⟫ + z x_1 * ⟪Θ, u x⟫) - M x x_1 * (z x * z x_1) * ⟪Θ, Θ⟫))
    congr! 2
    --> x✝¹ : ι × ι;  a✝¹ : x✝¹ ∈ univ;  x✝ : ι × ι;  a✝ : x✝ ∈ univ
    --> ⊢ M x✝¹ x✝ * (⟪u x✝¹, u x✝⟫ - z x✝¹ * ⟪Θ, u x✝⟫ - z x✝ * (⟪Θ, u x✝¹⟫ - z x✝¹ * ⟪Θ, Θ⟫)) = M x✝¹ x✝ * ⟪u x✝¹, u x✝⟫ - (M x✝¹ x✝ * (z x✝¹ * ⟪Θ, u x✝⟫ + z x✝ * ⟪Θ, u x✝¹⟫) - M x✝¹ x✝ * (z x✝¹ * z x✝) * ⟪Θ, Θ⟫)
    ring
  -- The tangent is a sum over the particles, and each term is within `δ` of a plain transfer.
  have each (i) : ⟪weigh i f Ψ, c • Ψ.shift (Pi.single i q)⟫ - δ * ‖c‖ ≤
      ⟪conj c • Ψ, X (Ψ.kick φ q i)⟫ := by
    have adjoint (Θ : Packet d N) : ⟪weigh i f Ψ, c • Θ⟫ = ⟪conj c • Ψ, weigh i f Θ⟫ :=
      integral_congr_ae (.of_forall fun P => by simp; /-> Θ : Packet d N;  P : Config d N  ⊢ (c.re * (Θ P).re - c.im * (Θ P).im) * (f (P i) * (Ψ P).re) + (c.re * (Θ P).im + c.im * (Θ P).re) * (f (P i) * (Ψ P).im) = f (P i) * (Θ P).re * (c.re * (Ψ P).re + c.im * (Ψ P).im) - f (P i) * (Θ P).im * (-(c.re * (Ψ P).im) + c.im * (Ψ P).re) -/ ring)
    have := norm_le_mul (Φ := weigh i f (Ψ.shift (Pi.single i q)) - X (Ψ.kick φ q i))
      (Ψ := Ψ.shift (Pi.single i q)) (fun P => ?_) fun P => near (P i)
    --> this : ‖(weigh i f) (Ψ.shift (Pi.single i q)) - X (Ψ.kick φ q i)‖ ≤ δ * ‖Ψ.shift (Pi.single i q)‖
    · grw [adjoint, sub_le_comm, ← inner_sub_right, real_inner_le_norm, this]
      --> ⊢ ‖(starRingEnd ℂ) c • Ψ‖ * (δ * ‖Ψ.shift (Pi.single i q)‖) ≤ δ * ‖c‖
      simp [norm_smul, unit, mul_comm]
    --> P : Config d N
    --> ⊢ ((weigh i f) (Ψ.shift (Pi.single i q)) - X (Ψ.kick φ q i)) P = (f (P i) - polar M z (row (fun x => ⇑(φ x)) (P i + q) (P i))) • (Ψ.shift (Pi.single i q)) P
    · simp [X, kick_apply, polar, sub_mul, sum_mul, mul_assoc, add_mul, mul_add]
  grw [each, ← inner_sum]
  --> ⊢ ⟪(starRingEnd ℂ) c • Ψ, ∑ i, X (Ψ.kick φ q i)⟫ - quad M z * ‖c‖ ^ 2 ≤ fluctuation φ Ψ M q
  convert square (∑ i, Ψ.kick φ q i) (conj c • Ψ) using 3
  --> ⊢ ∑ i, X (Ψ.kick φ q i) = X (∑ i, Ψ.kick φ q i)
  · simp only [X, Finset.sum_apply, smul_sum, ← sum_add_distrib, sum_comm (γ := Fin N) (α := ι × ι)]
  --> ⊢ ‖c‖ ^ 2 = ‖(starRingEnd ℂ) c • Ψ‖ ^ 2
  · simp [norm_smul, unit]
  --> ⊢ fluctuation φ Ψ M q = gram M (∑ i, Ψ.kick φ q i) (∑ i, Ψ.kick φ q i)
  · simpa [quad, fluctuation, overlap] using (gram_sum M 1 (Ψ.kick φ q)).symm

/-- The mean field of a matrix, if the means of the rows are `z` for each particle. -/
noncomputable def meanField (M : ι × ι → ι × ι → ℝ) : Obs (Point d) ℝ :=
  ∑ r, ∑ s, M r s • (z r • (φ s.1 * φ s.2) + z s • (φ r.1 * φ r.2))

/-- The mean field is the slope of the matrix's form at `z`, along the particle's own row. -/
theorem meanField_apply (M : ι × ι → ι × ι → ℝ) (p : Point d) :
    meanField φ z M p = polar M z (row (φ ·) p p) := by
  simp [meanField, polar, row, mul_add]

/-- At long waves the slope tends to the mean field, uniformly in the momentum. -/
theorem exists_modulus (Z : ι × ι → ι × ι → Point d →ᵇ ℝ) : ∃ ω : Point d →ᵇ ℝ, ω 0 = 0 ∧
    ∀ q p, ‖meanField φ z (Z · · 0) p - polar (Z · · q) z (row (φ ·) (p + q) p)‖ ≤ ω q := by
  have moved (a) : ∃ A : Point d →ᵇ Point d →ᵇ ℝ, ∀ q p, A q p = φ a (p + q) := by
    obtain ⟨C, nonneg, le⟩ := ((φ a).isTame Unit).lipschitz
    --> C : ℝ;  nonneg : C ≥ 0;  le : ∀ (a_1 : Unit) (x y : Point d), ‖(φ a) y - (φ a) x‖ ≤ C * ‖y - x‖
    refine ⟨.ofNormedAddCommGroup (fun q => toBounded (Obs.shift q (φ a)))
      (LipschitzWith.of_dist_le' (K := C) fun q k => ?_).continuous ‖toBounded (φ a)‖ fun q =>
        (norm_le (norm_nonneg _)).2 fun _ => (toBounded (φ a)).norm_coe_le_norm _, fun _ _ => rfl⟩
    --> q k : Point d
    --> ⊢ dist (toBounded ((Obs.shift q) (φ a))) (toBounded ((Obs.shift k) (φ a))) ≤ C * dist q k
    exact (dist_le (by positivity)).2 fun p => by simpa [dist_eq_norm] using le () (p + k) (p + q)
  choose A eq using moved
  --> A : ι → Point d →ᵇ Point d →ᵇ ℝ;  eq : ∀ (a : ι) (q p : Point d), ((A a) q) p = (φ a) (p + q)
  let R (r : ι × ι) := A r.1 * const _ (toBounded (φ r.2))
  let S : Point d →ᵇ Point d →ᵇ ℝ := ∑ r, ∑ s, Z r s • (z r • R s + z s • R r)
  have value (q p) : S q p = polar (Z · · q) z (row (φ ·) (p + q) p) := by
    simp only [S, BoundedContinuousFunction.sum_apply, polar, row, ← eq]
    --> ⊢ ∑ x, ∑ i, ((Z x i • (z x • R i + z i • R x)) q) p = ∑ x, ∑ x_1, (Z x x_1) q * (z x * (((A x_1.1) q) p * (φ x_1.2) p) + z x_1 * (((A x.1) q) p * (φ x.2) p))
    rfl
  exact ⟨(const _ (S 0) - S).normComp, by simp, fun q p => by
    --> q p : Point d  ⊢ … ≤ (const (Point d) (S 0) - S).normComp q
    simpa [value, meanField_apply] using (S 0 - S q).norm_coe_le_norm p⟩

/-- A bounded weight keeps a function integrable, however we stretch the weight. -/
theorem integrable_stretch (u : Point d →ᵇ ℝ) {w : Point d → ℝ} (int : Integrable w) (t : ℝ) :
    Integrable fun k => u (t • k) * w k :=
  int.bdd_mul (by fun_prop) (.of_forall fun _ => u.norm_coe_le_norm _)

/-- Over the long waves of a large box, a continuous weight is nearly constant. -/
theorem eventually_stretch (u : Point d →ᵇ ℝ) {w : Point d → ℝ} (int : Integrable w) (hδ : 0 < δ) :
    ∀ᶠ n : ℕ in atTop, ∫ k, u ((2 * π / n) • k) * w k ≤ u 0 * (∫ k, w k) + δ := by
  have cont : Continuous fun t : ℝ => ∫ k, u (t • k) * w k :=
    continuous_of_dominated (fun t => (integrable_stretch u int t).1)
      (fun _ => .of_forall fun _ => norm_mul_le_of_le (u.norm_coe_le_norm _) le_rfl)
      (int.norm.const_mul _) (.of_forall (by fun_prop))
  exact ((cont.tendsto 0).comp (tendsto_const_div_atTop_nhds_zero_nat _)).eventually_le_const
    (by simpa [integral_const_mul])

/-- **The peak.** A positive sum of fluctuations is at least its mean field, if the particles are in
the box. -/
theorem eventually_peak (hv : 0 < v) (Z : ι × ι → ι × ι → Point d →ᵇ ℝ)
    (nonneg : ∀ q x, 0 ≤ quad (Z · · q) x) (hδ : 0 < δ) :
    ∃ K, ∀ᶠ n in atTop, ∀ ψ : Packet d (n ^ d), ‖ψ‖ = 1 →
      Integrable (fun q => fluctuation φ (transform ψ) (Z · · q) q) →
      ∑ i, (transform ψ).mean i (toBounded (meanField φ z (Z · · 0))) ≤
        v / (2 * π) ^ d * (∫ q, fluctuation φ (transform ψ) (Z · · q) q) +
          n ^ d * (quad (Z · · 0) z + δ) + K * ∑ i, stray B n ψ i := by
  obtain ⟨g, area, sum⟩ := exists_spectrum B
  --> g : 𝓢(Point d, ℂ);  area : ∫ (k : Point d), ‖g k‖ ^ 2 ≤ v
  --> sum : ∀ (n : ℕ) (y : Point d), ∫ (k : Point d), g k * Complex.exp (↑⟪y, (2 * π / ↑n) • k⟫ * Complex.I) = ↑(1 - (B.wall 1 n) y)
  obtain ⟨ω, zero, near⟩ := exists_modulus φ z Z
  --> ω : Point d →ᵇ ℝ;  zero : ω 0 = 0
  --> near : ∀ (q p : Point d), ‖(meanField φ z fun x1 x2 => (Z x1 x2) 0) p - polar (fun x1 x2 => (Z x1 x2) q) z (row (fun x => ⇑(φ x)) (p + q) p)‖ ≤ ω q
  obtain ⟨ζ, eq⟩ : ∃ ζ : Point d →ᵇ ℝ, ∀ q, quad (Z · · q) z = ζ q :=
    ⟨∑ r, ∑ s, Z r s * const _ (z r * z s), by simp [quad]⟩
  set f := meanField φ z (Z · · 0)
  --> ⊢ ∃ K, ∀ᶠ (n : ℕ) in atTop, ∀ (ψ : Packet d (n ^ d)), ‖ψ‖ = 1 → … → ∑ i, ((transform ψ).mean i) (toBounded f) ≤ …
  have hη : 0 < δ / 3 := by positivity
  have squares := (g.memLp 2 volume).norm.integrable_sq.div_const v
  --> squares : Integrable (fun x => ‖g x‖ ^ 2 / v) volume
  use ‖toBounded f‖ ^ 2 / (δ / 3)
  --> ⊢ ∀ᶠ (n : ℕ) in atTop, ∀ (ψ : Packet d (n ^ d)), ‖ψ‖ = 1 → … → … ≤ … + ‖toBounded f‖ ^ 2 / (δ / 3) * ∑ i, stray B n ψ i
  filter_upwards [eventually_stretch ω g.integrable.norm hη, eventually_stretch ζ squares hη,
    eventually_ne_atTop 0] with n slope height hn ψ unit int
  --> n : ℕ;  slope : ∫ (k : Point d), ω ((2 * π / ↑n) • k) * ‖g k‖ ≤ (ω 0 * ∫ (k : Point d), ‖g k‖) + δ / 3
  --> height : ∫ (k : Point d), ζ ((2 * π / ↑n) • k) * (‖g k‖ ^ 2 / v) ≤ (ζ 0 * ∫ (k : Point d), ‖g k‖ ^ 2 / v) + δ / 3
  --> hn : n ≠ 0;  ψ : Packet d (n ^ d);  unit : ‖ψ‖ = 1
  --> int : Integrable (fun q => fluctuation φ (transform ψ) (fun x1 x2 => (Z x1 x2) q) q) volume
  have window := le_integral_inner_shift B (sum n) hη unit f
  --> window : ∀ (i : Fin (n ^ d)), ((transform ψ).mean i) (toBounded f) - δ / 3 - ‖toBounded f‖ ^ 2 / (δ / 3) * stray B n ψ i ≤ ∫ (k : Point d), ⟪(weigh i f) (transform ψ), g k • (transform ψ).shift (Pi.single i ((2 * π / ↑n) • k))⟫
  set t := 2 * π / n
  set Ψ := transform ψ
  --> ⊢ ∑ i, (Ψ.mean i) (toBounded f) ≤ (v / (2 * π) ^ d * ∫ (q : Point d), fluctuation φ Ψ (fun x1 x2 => (Z x1 x2) q) q) + … + …
  let cross (i k) := ⟪weigh i f Ψ, g k • Ψ.shift (Pi.single i (t • k))⟫
  have crosses (i) : Integrable (cross i) :=
    .const_inner _ <| (g.integrable.norm.mul_const ‖Ψ‖).mono'
      (Continuous.aestronglyMeasurable (by fun_prop)) (by simp [norm_smul])
  have := integrable_stretch ω g.integrable.norm t
  --> this : Integrable (fun k => ω (t • k) * ‖g k‖) volume
  have := integrable_stretch ζ squares t
  -- At the wave vector `t • k`, take the tangent at the box's transform. Then integrate over `k`.
  --> this : Integrable (fun k => ζ (t • k) * (‖g k‖ ^ 2 / v)) volume
  have total : ∫ k, ∑ i, cross i k - n ^ d * (ω (t • k) * ‖g k‖ + ζ (t • k) * (‖g k‖ ^ 2 / v)) ≤
      ∫ k, (n ^ d / v)⁻¹ * fluctuation φ Ψ (Z · · (t • k)) (t • k) := by
    refine integral_mono (by fun_prop) ((int.comp_smul (by positivity)).const_mul _) fun k => ?_
    --> k : Point d
    --> ⊢ ∑ i, cross i k - ↑n ^ d * (ω (t • k) * ‖g k‖ + ζ (t • k) * (‖g k‖ ^ 2 / v)) ≤ (↑n ^ d / v)⁻¹ * fluctuation φ Ψ (fun x1 x2 => (Z x1 x2) (t • k)) (t • k)
    have pos : 0 < n ^ d / v := by positivity
    refine (le_inv_mul_iff₀ pos).2 (le_of_eq_of_le ?_
      (le_fluctuation φ z (nonneg _) (by simpa [Ψ]) (near _) ((n ^ d / v) • g k)))
    --> ⊢ ↑n ^ d / v * (∑ i, cross i k - …) = ∑ i, (⟪(weigh i f) Ψ, ((↑n ^ d / v) • g k) • Ψ.shift (Pi.single i (t • k))⟫ - ω (t • k) * ‖(↑n ^ d / v) • g k‖) - quad (fun x1 x2 => (Z x1 x2) (t • k)) z * ‖(↑n ^ d / v) • g k‖ ^ 2
    simp only [smul_assoc, inner_smul_right, norm_smul, norm_of_nonneg pos.le, eq, sum_sub_distrib,
      ← mul_sum, Fin.sum_const, nsmul_eq_mul, Nat.cast_pow, cross]
    --> ⊢ ↑n ^ d / v * (∑ x, ⟪(weigh x f) Ψ, g k • Ψ.shift (Pi.single x (t • k))⟫ - …) = ↑n ^ d / v * ∑ x, ⟪(weigh x f) Ψ, g k • Ψ.shift (Pi.single x (t • k))⟫ - ω (t • k) * (↑n ^ d / v * (↑n ^ d * ‖g k‖)) - ζ (t • k) * (↑n ^ d / v * ‖g k‖) ^ 2
    ring
  rw [integral_const_mul, volume.integral_comp_smul_of_nonneg
    (fun q => fluctuation φ Ψ (Z · · q) q) t (hR := by positivity), smul_eq_mul, ← mul_assoc,
    show (n ^ d / v)⁻¹ * (t ^ Module.finrank ℝ (Point d))⁻¹ = v / (2 * π) ^ d by
      simp [t, div_pow, field]] at total
  --> total : … ≤ v / (2 * π) ^ d * ∫ (x : Point d), fluctuation φ Ψ (fun x1 x2 => (Z x1 x2) x) x
  simp (disch := intros; fun_prop) only [integral_sub, integral_finsetSum, integral_const_mul,
    integral_add] at total
  -- Three errors of `δ / 3` are left: from the slope, the height, and the box's edge.
  --> total : (∑ i, ∫ (a : Point d), cross i a) - ↑n ^ d * ((∫ (a : Point d), ω (t • a) * ‖g a‖) + ∫ (a : Point d), ζ (t • a) * (‖g a‖ ^ 2 / v)) ≤ …
  have := eq 0 ▸ nonneg 0 z
  --> this : 0 ≤ ζ 0
  grw [← total, slope, height, integral_div, area, ← sum_le_sum fun i _ => window i]
  --> ⊢ ∑ i, (Ψ.mean i) (toBounded f) ≤ ∑ i, ((Ψ.mean i) (toBounded f) - δ / 3 - ‖toBounded f‖ ^ 2 / (δ / 3) * stray B n ψ i) - ↑n ^ d * ((ω 0 * ∫ (k : Point d), ‖g k‖) + δ / 3 + (ζ 0 * (v / v) + δ / 3)) + … + …
  simp [zero, eq, hv.ne', ← mul_sum]
  --> ⊢ ∑ i, (Ψ.mean i) (toBounded f) ≤ ∑ i, (Ψ.mean i) (toBounded f) - ↑n ^ d * (δ / 3) - … - ↑n ^ d * (δ / 3 + (ζ 0 + δ / 3)) + ↑n ^ d * (ζ 0 + δ) + ‖toBounded f‖ ^ 2 / (δ / 3) * ∑ i, stray B n ψ i
  linarith

end Jellium.Band

end Band.Peak

section Band.Bound

/-! # A lower bound from a band of independent fermions

Onsager bounded a classical energy by a function that lies below the potential and has a positive
spectrum. The price is each particle's energy with itself. Here that function is a matrix on pairs
of modes, and a frame helps to make its spectrum positive. The price now depends on the particle's
momentum. So the fluid has more energy than independent fermions in a certain band, whose best
course is to fill its lowest levels.

This is `Certificate.fluidAtLeast_smooth`. It holds for any smooth pair potential, in any dimension,
and for any number of spins. -/

open BoundedContinuousFunction Filter Finset MeasureTheory Real
open Fintype (card)
open scoped RealInnerProductSpace SchwartzMap

namespace Jellium.Band

open Ground SumRule Packet

variable {d : ℕ} {ι σ : Type*} [Fintype ι] [Fintype σ] {v δ : ℝ}

/-! ## The Fermi sea -/

/-- **Each level holds at most one fermion of each spin.** The frame is one orbital's occupation. -/
theorem eventually_occupation_le (B : Box d v) (hv : 0 < v) (f : 𝓢(Point d, ℝ)) {z : ℝ}
    (lt : card σ * (v / (2 * π) ^ d) * ∫ p, f p ^ 2 < z) :
    ∃ K, ∀ᶠ n in atTop, ∀ (ψ : Packet d (n ^ d)) (spin : Fin (n ^ d) → σ), ‖ψ‖ = 1 →
      (transform ψ).IsOdd spin → ∑ i, (transform ψ).mean i (toBounded (.ofSchwartz f) ^ 2) ≤
        n ^ d * z + K * ∑ i, stray B n ψ i := by
  let φ (_ : Unit) := Obs.ofSchwartz f
  have frame : IsFrame fun _ _ : Unit × Unit => 1 :=
    ⟨by simp [quad, Fintype.sum_prod_type, mul_self_nonneg],
      fun x odd => by simp [quad, fun r => self_eq_neg.1 (show x r = -x r from odd r)]⟩
  --> frame : IsFrame fun x x_1 => 1
  have rate := isRate_of_local φ (F := fun _ _ => 1) fun _ _ => f.integrable.const_mul _
  --> rate : IsRate fun p h => quad (fun x x_1 => 1) (row (fun x => ⇑(φ x)) p h)
  have total : rate.total = (∫ p, f p ^ 2) • toBounded (.ofSchwartz f) ^ 2 := by
    ext
    --> x✝ : Point d  ⊢ rate.total x✝ = ((∫ (p : Point d), f p ^ 2) • toBounded (Obs.ofSchwartz f) ^ 2) x✝
    simp [quad, row, φ, ← sq, mul_pow, integral_const_mul, mul_comm]
  have field : toBounded (meanField φ (fun _ => z) fun _ _ => 1) =
      (2 * z) • toBounded (.ofSchwartz f) ^ 2 := by
    ext
    --> x✝ : Point d
    --> ⊢ (toBounded (meanField φ (fun x => z) fun x x_1 => 1)) x✝ = ((2 * z) • toBounded (Obs.ofSchwartz f) ^ 2) x✝
    simp [meanField, φ, sq, two_mul, add_mul]
  --> field : toBounded (meanField φ (fun x => z) fun x x_1 => 1) = (2 * z) • toBounded (Obs.ofSchwartz f) ^ 2
  set c := card σ * (v / (2 * π) ^ d) * ∫ p, f p ^ 2 with hc
  have pos : 0 < z := lt.trans_le' (by positivity)
  -- The peak bounds the frame's fluctuation from below, and Pauli's principle from above.
  obtain ⟨K, peak⟩ := eventually_peak B φ (fun _ => z) hv (fun _ _ => const _ 1)
    (fun _ => frame.nonneg) (mul_pos pos (sub_pos.2 lt))
  --> K : ℝ
  refine ⟨K / (2 * z - c), peak.mono fun n peak ψ spin unit odd => ?_⟩
  --> n : ℕ;  ψ : Packet d (n ^ d);  spin : Fin (n ^ d) → σ;  unit : ‖ψ‖ = 1
  --> odd : (transform ψ).IsOdd spin  ⊢ … ≤ ↑n ^ d * z + K / (2 * z - c) * ∑ i, stray B n ψ i
  specialize peak ψ unit (integrable_fluctuation (integrable_overlap_const _ rate))
  --> peak : ∑ i, ((transform ψ).mean i) (toBounded (meanField φ (fun x => z) fun x1 x2 => (const (Point d) 1) 0)) ≤ (v / (2 * π) ^ d * ∫ (q : Point d), fluctuation φ (transform ψ) (fun x1 x2 => (const (Point d) 1) q) q) + ↑n ^ d * ((quad (fun x1 x2 => (const (Point d) 1) 0) fun x => z) + z * (z - c)) + K * ∑ i, stray B n ψ i
  simp only [const_apply] at peak
  --> peak : ∑ x, ((transform ψ).mean x) (toBounded (meanField φ (fun x => z) fun x1 x2 => 1)) ≤ (v / (2 * π) ^ d * ∫ (q : Point d), fluctuation φ (transform ψ) (fun x1 x2 => 1) q) + ↑n ^ d * ((quad (fun x1 x2 => 1) fun x => z) + z * (z - c)) + K * ∑ i, stray B n ψ i
  grw [frame.integral_fluctuation_le _ rate odd, total, field] at peak
  --> peak : ∑ x, ((transform ψ).mean x) ((2 * z) • toBounded (Obs.ofSchwartz f) ^ 2) ≤ v / (2 * π) ^ d * (↑(Fintype.card σ) * ∑ i, ((transform ψ).mean i) ((∫ (p : Point d), f p ^ 2) • toBounded (Obs.ofSchwartz f) ^ 2)) + … + K * ∑ i, stray B n ψ i
  rw [← sub_le_iff_le_add', div_mul_eq_mul_div, le_div_iff₀ (by linarith)]
  --> ⊢ (… - ↑n ^ d * z) * (2 * z - c) ≤ K * ∑ i, stray B n ψ i
  simp [quad, ← mul_sum, hc] at peak ⊢
  --> peak : 2 * z * ∑ i, ((transform ψ).mean i) (toBounded (Obs.ofSchwartz f) ^ 2) ≤ v / (2 * π) ^ d * (↑(Fintype.card σ) * ((∫ (p : Point d), f p ^ 2) * ∑ i, ((transform ψ).mean i) (toBounded (Obs.ofSchwartz f) ^ 2))) + ↑n ^ d * (z * z + z * (z - ↑(Fintype.card σ) * (v / (2 * π) ^ d) * ∫ (p : Point d), f p ^ 2)) + K * ∑ i, stray B n ψ i
  --> ⊢ … * (2 * z - ↑(Fintype.card σ) * (v / (2 * π) ^ d) * ∫ (p : Point d), f p ^ 2) ≤ K * ∑ i, stray B n ψ i
  linarith

/-- A continuous occupation is nearly the square of a smooth orbital. -/
theorem exists_smooth_sqrt {u : Point d → ℝ} (cont : Continuous u) (compact : HasCompactSupport u)
    (nonneg : ∀ p, 0 ≤ u p) (hδ : 0 < δ) :
    ∃ f : 𝓢(Point d, ℝ), ∀ p, u p - δ ≤ f p ^ 2 ∧ f p ^ 2 ≤ u p := by
  obtain ⟨f, mem⟩ := exists_contMDiffMap_forall_mem_convex_of_local_const (n := ⊤)
    (modelWithCornersSelf ℝ (Point d)) (fun p => convex_Icc √(u p - δ) √(u p)) fun p =>
    ⟨√(u p - δ / 2), ((cont.tendsto p).eventually (eventually_abs_sub_lt _ (half_pos hδ))).mono
      fun _ _ => ⟨sqrt_le_sqrt (by grind), sqrt_le_sqrt (by grind)⟩⟩
  --> f : ContMDiffMap (modelWithCornersSelf ℝ (Point d)) (modelWithCornersSelf ℝ ℝ) (Point d) ℝ ↑⊤
  --> mem : ∀ (x : Point d), f x ∈ Set.Icc √(u x - δ) √(u x)
  have le (p) := (le_sqrt (sqrt_le_iff.1 (mem p).1).1 (nonneg p)).1 (mem p).2
  --> le : ∀ (p : Point d), f p ^ 2 ≤ u p
  have : HasCompactSupport f := compact.mono fun p ne zero => ne (by simpa [zero] using le p)
  exact ⟨this.toSchwartzMap f.contMDiff.contDiff, fun p => ⟨(sqrt_le_iff.1 (mem p).1).2, le p⟩⟩

/-- Only bounded momenta have levels below the chemical potential. -/
theorem hasCompactSupport_depth {u : Point d → ℝ} {C : ℝ} (le : ∀ p, -C ≤ u p) (μ : ℝ) :
    HasCompactSupport fun p => max (μ - (‖p‖ ^ 2 / 2 + u p)) 0 :=
  .intro (isCompact_closedBall 0 (1 + μ + C)) fun p out => max_eq_right <| by
    --> ⊢ μ - (‖p‖ ^ 2 / 2 + u p) ≤ 0
    rw [mem_closedBall_zero_iff] at out
    --> out : ¬‖p‖ ≤ 1 + μ + C
    linarith [le p, sq_nonneg (‖p‖ - 1)]

/-- A lower bound on the energy of independent fermions in the band `‖p‖ ^ 2 / 2 + u p`, if each has
the volume `v`. It is exact if `μ` is their chemical potential. -/
noncomputable def seaEnergy (spins : ℕ) (v : ℝ) (u : Point d → ℝ) (μ : ℝ) : ℝ :=
  μ - spins * (v / (2 * π) ^ d) * ∫ p, max (μ - (‖p‖ ^ 2 / 2 + u p)) 0

/-- **The bathtub principle.** -/
theorem eventually_bathtub (B : Box d v) (hv : 0 < v) (u : Point d →ᵇ ℝ) (μ : ℝ) (hδ : 0 < δ) :
    ∃ K, ∀ᶠ n in atTop, ∀ spin : Fin (n ^ d) → σ, ∀ ψ ∈ fermions spin, ‖ψ‖ = 1 →
      n ^ d * (seaEnergy (card σ) v u μ - δ) ≤ ⟪ψ, kinetic ψ⟫ +
        ∑ i, (transform (ofWave ψ)).mean i u + K * ∑ i, stray B n (ofWave ψ) i := by
  have compact := hasCompactSupport_depth u.neg_norm_le_apply μ
  --> compact : HasCompactSupport fun p => max (μ - (‖p‖ ^ 2 / 2 + u p)) 0
  obtain ⟨f, near⟩ := exists_smooth_sqrt (by fun_prop) compact (by simp) (half_pos hδ)
  --> f : 𝓢(Point d, ℝ)
  --> near : ∀ (p : Point d), max (μ - (‖p‖ ^ 2 / 2 + u p)) 0 - δ / 2 ≤ f p ^ 2 ∧ f p ^ 2 ≤ max (μ - (‖p‖ ^ 2 / 2 + u p)) 0
  obtain ⟨K, pauli⟩ :=
    eventually_occupation_le (σ := σ) B hv f (lt_add_of_pos_right _ (half_pos hδ))
  --> K : ℝ
  --> pauli : ∀ᶠ (n : ℕ) in atTop, ∀ (ψ : Packet d (n ^ d)) (spin : Fin (n ^ d) → σ), ‖ψ‖ = 1 → (transform ψ).IsOdd spin → ∑ i, ((transform ψ).mean i) (toBounded (Obs.ofSchwartz f) ^ 2) ≤ ↑n ^ d * ((↑(Fintype.card σ) * (v / (2 * π) ^ d) * ∫ (p : Point d), f p ^ 2) + δ / 2) + K * ∑ i, stray B n ψ i
  refine ⟨K, pauli.mono fun n pauli spin ψ odd unit => ?_⟩
  --> n : ℕ
  --> pauli : ∀ (ψ : Packet d (n ^ d)) (spin : Fin (n ^ d) → σ), ‖ψ‖ = 1 → (transform ψ).IsOdd spin → ∑ i, ((transform ψ).mean i) (toBounded (Obs.ofSchwartz f) ^ 2) ≤ ↑n ^ d * ((↑(Fintype.card σ) * (v / (2 * π) ^ d) * ∫ (p : Point d), f p ^ 2) + δ / 2) + K * ∑ i, stray B n ψ i
  --> spin : Fin (n ^ d) → σ;  ψ : Wave d (n ^ d);  odd : ψ ∈ fermions spin;  unit : ‖ψ‖ = 1
  specialize pauli (ofWave ψ) spin (by simpa) (isOdd_transform ψ odd)
  --> pauli : ∑ i, ((transform (ofWave ψ)).mean i) (toBounded (Obs.ofSchwartz f) ^ 2) ≤ … + K * ∑ i, stray B n (ofWave ψ) i
  grw [integral_mono (f.memLp 2 volume).integrable_sq
    (Continuous.integrable_of_hasCompactSupport (by fun_prop) compact) fun p => (near p).2] at pauli
  --> pauli : … ≤ ↑n ^ d * ((… * ∫ (x : Point d), max (μ - (‖x‖ ^ 2 / 2 + u x)) 0) + δ / 2) + K * ∑ i, stray B n (ofWave ψ) i
  grw [← sum_mean_le_kinetic ψ (u := (μ - δ / 2) • 1 - u - toBounded (.ofSchwartz f) ^ 2)
    fun p => by simp; /-> p : Point d  ⊢ μ ≤ ‖p‖ ^ 2 / 2 + f p ^ 2 + u p + δ / 2 -/ grind [near p]]
  --> ⊢ … ≤ ∑ i, ((transform (ofWave ψ)).mean i) ((μ - δ / 2) • 1 - u - toBounded (Obs.ofSchwartz f) ^ 2) + … + K * ∑ i, stray B n (ofWave ψ) i
  simp [seaEnergy, unit]
  --> ⊢ ↑n ^ d * ((μ - ↑(Fintype.card σ) * (v / (2 * π) ^ d) * ∫ (p : Point d), max (μ - (‖p‖ ^ 2 / 2 + u p)) 0) - δ) ≤ ↑n ^ d * μ - ↑n ^ d * (δ / 2) - ∑ x, ((transform (ofWave ψ)).mean x) u - ∑ x, ((transform (ofWave ψ)).mean x) (toBounded (Obs.ofSchwartz f) ^ 2) + ∑ x, ((transform (ofWave ψ)).mean x) u + K * ∑ i, stray B n (ofWave ψ) i
  linarith

/-! ## Certificates -/

/-- The potential energy, with each pair counted in both orders. -/
theorem inner_times_potential {V : Obs (Point d) ℝ} (even : Function.Even V) (B : Box d v) (K : ℝ)
    (n : ℕ) {N : ℕ} (ψ : Wave d N) : ⟪ψ, times (potential V (B.wall K n)) ψ⟫ =
      (∑ i, ∑ j ∈ {i}ᶜ, ∫ x, ((2⁻¹ : ℝ) • V) (x i - x j) * ‖ofWave ψ x‖ ^ 2) +
        K * ∑ i, stray B n (ofWave ψ) i := by
  have : potential (N := N) V (B.wall K n) =
      ∑ i, ∑ j ∈ {i}ᶜ, bond i j ((2⁻¹ : ℝ) • V) + K • ∑ i, particle i (B.wall 1 n) := by
    ext x
    --> x : Config d N
    --> ⊢ (potential V (B.wall K n)) x = (∑ i, ∑ j ∈ {i}ᶜ, (bond i j) (2⁻¹ • V) + K • ∑ i, (particle i) (B.wall 1 n)) x
    simp [potential_apply, compl_eq_univ_sdiff, ← mul_sum, sum_sum_eq_pairEnergy even, B.wall_apply]
    --> ⊢ pairEnergy (⇑V) x = 2⁻¹ * (2 * pairEnergy (⇑V) x + ↑N * V 0) - ↑N * (2⁻¹ * V 0)
    ring
  rw [this, map_add, map_smul]
  --> ⊢ ⟪ψ, (times (∑ i, ∑ j ∈ {i}ᶜ, (bond i j) (2⁻¹ • V)) + K • times (∑ i, (particle i) (B.wall 1 n))) ψ⟫ = …
  simp only [map_sum, LinearMap.add_apply, LinearMap.smul_apply, LinearMap.sum_apply, inner_sum,
    inner_add_right, inner_smul_right, inner_times]
  --> ⊢ (∑ x, ∑ x_1 ∈ {x}ᶜ, ∫ (x_2 : Config d N), ((bond x x_1) (2⁻¹ • V)) x_2 * ψ x_2 ^ 2) + K * ∑ x, ∫ (x_1 : Config d N), ((particle x) (B.wall 1 n)) x_1 * ψ x_1 ^ 2 = …
  simp [stray, mean_eq]

/-- The matrices of a bound for the pair potential `V`. The mode `o` will be the constant 1, and the
others will be local orbitals. But the conditions don't depend on the modes. -/
structure Certificate (V : Point d → ℝ) (o : ι) where
  /-- The weights that the potential pays for. -/
  kernel : Point d → ι × ι → ι × ι → ℝ
  /-- The weights that Pauli's principle pays for. -/
  frame : ι × ι → ι × ι → ℝ
  /-- The kernel is continuous, integrable, bounded and even. -/
  regular (r s : ι × ι) : (kernel · r s) ∈ spectra d
  /-- On two particles at the separation `y`, its transform is at most half the potential. -/
  below (y : Point d) (x : ι × ι → ℝ) :
    ∫ q, quad (crossed (kernel q)) x * cos ⟪q, y⟫ ≤ V y / 2 * x (o, o) ^ 2
  isFrame : IsFrame frame
  /-- The frame moves particles only into local orbitals. -/
  isLocal (a : ι) (s : ι × ι) : frame (a, o) s = 0
  /-- Together they are a sum of squares, at each wave vector. -/
  nonneg (q : Point d) (x : ι × ι → ℝ) : 0 ≤ quad (kernel q + frame) x

namespace Certificate

variable {V : Obs (Point d) ℝ} {o : ι} (C : Certificate V o)

/-- What the band adds to the kinetic energy: the mean field, less the particle's energy with
itself. The vector `z` is our guess at the means of the rows. -/
noncomputable def band (spins : ℕ) (v : ℝ) (z : ι × ι → ℝ) (φ : ι → Point d → ℝ)
    (p : Point d) : ℝ :=
  (2 * π) ^ d / v * (polar (C.kernel 0 + C.frame) z (row φ p p) - quad (C.kernel 0 + C.frame) z) -
    (∫ q, quad (C.kernel q) (row φ p (p - q))) - spins * ∫ h, quad C.frame (row φ p h)

variable {φ : ι → Obs (Point d) ℝ} (int : ∀ a ≠ o, Integrable (φ a))

include int in
/-- A particle's energy with itself is finite, even though the frame does not decay. -/
theorem isRate : IsRate fun p h => quad C.frame (row (φ ·) p h) :=
  isRate_of_local φ fun (_, a) _ => by
    --> ⊢ Integrable (fun h => C.frame (fst✝, a) x✝ * (φ (fst✝, a).2) h) volume
    rcases eq_or_ne a o with rfl | ne
    --> C : Certificate (⇑V) a;  int : ∀ (a_1 : ι), a_1 ≠ a → Integrable (⇑(φ a_1)) volume
    exacts [by simp [C.isLocal], (int a ne).const_mul _]

/-- For smooth modes, what the band adds is bounded and continuous. -/
theorem band_eq (spins : ℕ) (v : ℝ) (z : ι × ι → ℝ) : C.band spins v z (φ ·) =
    ⇑(((2 * π) ^ d / v) • (toBounded (meanField φ z (C.kernel 0 + C.frame)) -
      quad (C.kernel 0 + C.frame) z • 1) - (isRate_of_spectra φ C.regular).total -
      (spins : ℝ) • (C.isRate int).total) := by
  ext
  --> x✝ : Point d  ⊢ C.band spins v z (fun x => ⇑(φ x)) x✝ = … x✝
  simp [band, meanField_apply]

include int in
/-- **The lower bound**, for smooth modes. Any `z` and any chemical potential `μ` will do. -/
theorem fluidAtLeast_smooth (even : Function.Even V) (hv : 0 < v) (one : φ o = 1) (z : ι × ι → ℝ)
    (μ : ℝ) : FluidAtLeast σ v V (seaEnergy (card σ) v (C.band (card σ) v z (φ ·)) μ) := by
  intro B δ hδ
  --> B : Box d v;  δ : ℝ;  hδ : δ > 0
  --> ⊢ ∃ K, ∀ᶠ (n : ℕ) in atTop, ∀ (spin : Fin (n ^ d) → σ), EnergyGe (hamiltonian (potential V (B.wall K n))) (fermions spin) (↑n ^ d * (seaEnergy (Fintype.card σ) v … μ - δ))
  obtain ⟨η, hη, small⟩ := exists_pos_mul_lt hδ (1 + (2 * π) ^ d / v)
  --> η : ℝ;  hη : 0 < η;  small : (1 + (2 * π) ^ d / v) * η < δ
  obtain ⟨Z, eq⟩ : ∃ Z : ι × ι → ι × ι → Point d →ᵇ ℝ, ∀ q, (Z · · q) = C.kernel q + C.frame :=
    ⟨fun r s => .ofNormedAddCommGroup _ (C.regular r s).1 _ (C.regular r s).2.2.1.choose_spec +
      const _ (C.frame r s), fun _ => rfl⟩
  obtain ⟨K, peak⟩ := eventually_peak B φ z hv Z (fun q => eq q ▸ C.nonneg q) hη
  --> K : ℝ
  --> peak : ∀ᶠ (n : ℕ) in atTop, ∀ (ψ : Packet d (n ^ d)), ‖ψ‖ = 1 → Integrable (fun q => fluctuation φ (transform ψ) (fun x1 x2 => (Z x1 x2) q) q) volume → ∑ i, ((transform ψ).mean i) (toBounded (meanField φ z fun x1 x2 => (Z x1 x2) 0)) ≤ (v / (2 * π) ^ d * ∫ (q : Point d), fluctuation φ (transform ψ) (fun x1 x2 => (Z x1 x2) q) q) + ↑n ^ d * (quad (fun x1 x2 => (Z x1 x2) 0) z + η) + K * ∑ i, stray B n ψ i
  rw [C.band_eq int]
  --> ⊢ ∃ K, ∀ᶠ (n : ℕ) in atTop, ∀ (spin : Fin (n ^ d) → σ), EnergyGe … (fermions spin) (↑n ^ d * (seaEnergy (Fintype.card σ) v (⇑(((2 * π) ^ d / v) • (toBounded (meanField φ z (C.kernel 0 + C.frame)) - quad (C.kernel 0 + C.frame) z • 1) - ⋯.total - ↑(Fintype.card σ) • ⋯.total)) μ - δ))
  generalize hu : (_ - _ : Point d →ᵇ ℝ) = u
  --> u : Point d →ᵇ ℝ
  --> hu : ((2 * π) ^ d / v) • (toBounded (meanField φ z (C.kernel 0 + C.frame)) - quad (C.kernel 0 + C.frame) z • 1) - ⋯.total - ↑(Fintype.card σ) • ⋯.total = u
  --> ⊢ ∃ K, ∀ᶠ (n : ℕ) in atTop, ∀ (spin : Fin (n ^ d) → σ), EnergyGe … (fermions spin) (↑n ^ d * (seaEnergy (Fintype.card σ) v (⇑u) μ - δ))
  obtain ⟨K', sea⟩ := eventually_bathtub (σ := σ) B hv u μ hη
  --> K' : ℝ
  --> sea : ∀ᶠ (n : ℕ) in atTop, ∀ (spin : Fin (n ^ d) → σ), ∀ ψ ∈ fermions spin, ‖ψ‖ = 1 → ↑n ^ d * (seaEnergy (Fintype.card σ) v (⇑u) μ - η) ≤ ⟪ψ, SumRule.kinetic ψ⟫ + ∑ i, ((transform (ofWave ψ)).mean i) u + K' * ∑ i, stray B n (ofWave ψ) i
  use K' + (2 * π) ^ d / v * K
  --> ⊢ ∀ᶠ (n : ℕ) in atTop, ∀ (spin : Fin (n ^ d) → σ), EnergyGe (hamiltonian (potential V (B.wall (K' + (2 * π) ^ d / v * K) n))) (fermions spin) …
  filter_upwards [peak, sea] with n peak sea spin ψ odd unit
  --> n : ℕ
  --> peak : ∀ (ψ : Packet d (n ^ d)), ‖ψ‖ = 1 → Integrable (fun q => fluctuation φ (transform ψ) (fun x1 x2 => (Z x1 x2) q) q) volume → ∑ i, ((transform ψ).mean i) (toBounded (meanField φ z fun x1 x2 => (Z x1 x2) 0)) ≤ (v / (2 * π) ^ d * ∫ (q : Point d), fluctuation φ (transform ψ) (fun x1 x2 => (Z x1 x2) q) q) + ↑n ^ d * (quad (fun x1 x2 => (Z x1 x2) 0) z + η) + K * ∑ i, stray B n ψ i
  --> sea : ∀ (spin : Fin (n ^ d) → σ), ∀ ψ ∈ fermions spin, ‖ψ‖ = 1 → ↑n ^ d * (seaEnergy (Fintype.card σ) v (⇑u) μ - η) ≤ ⟪ψ, SumRule.kinetic ψ⟫ + ∑ i, ((transform (ofWave ψ)).mean i) u + K' * ∑ i, stray B n (ofWave ψ) i
  --> spin : Fin (n ^ d) → σ;  ψ : Wave d (n ^ d);  odd : ψ ∈ fermions spin;  unit : ‖ψ‖ = 1
  --> ⊢ ↑n ^ d * … ≤ ⟪ψ, (hamiltonian (potential V (B.wall (K' + (2 * π) ^ d / v * K) n))) ψ⟫
  specialize peak (ofWave ψ) (by simpa)
  --> peak : Integrable (fun q => fluctuation φ (transform (ofWave ψ)) (fun x1 x2 => (Z x1 x2) q) q) volume → ∑ i, ((transform (ofWave ψ)).mean i) … ≤ (v / (2 * π) ^ d * ∫ (q : Point d), fluctuation φ (transform (ofWave ψ)) (fun x1 x2 => (Z x1 x2) q) q) + … + K * ∑ i, stray B n (ofWave ψ) i
  specialize sea spin ψ odd unit
  -- The band's mean field is at most the fluctuations. Pauli's principle pays for those of the
  -- frame, and the potential for those of the kernel.
  --> sea : ↑n ^ d * (seaEnergy (Fintype.card σ) v (⇑u) μ - η) ≤ ⟪ψ, SumRule.kinetic ψ⟫ + ∑ i, ((transform (ofWave ψ)).mean i) u + K' * ∑ i, stray B n (ofWave ψ) i
  have rate := C.isRate int
  --> rate : IsRate fun p h => quad C.frame (row (fun x => ⇑(φ x)) p h)
  have pauli := C.isFrame.integral_fluctuation_le _ rate (isOdd_transform ψ odd)
  --> pauli : ∫ (q : Point d), fluctuation φ (transform (ofWave ψ)) C.frame q ≤ ↑(Fintype.card σ) * ∑ i, ((transform (ofWave ψ)).mean i) rate.total
  have pairs := integral_fluctuation_le_pairs φ (transform (ofWave ψ)) C.regular
    (V := (2⁻¹ : ℝ) • V) one (by simpa [div_eq_inv_mul] using C.below)
  --> pairs : ∫ (q : Point d), fluctuation φ (transform (ofWave ψ)) (C.kernel q) q ≤ ∑ i, (((transform (ofWave ψ)).mean i) ⋯.total + ∑ j ∈ {i}ᶜ, ∫ (x : Config d (n ^ d)), (2⁻¹ • V) (x i - x j) * ‖(transform.symm (transform (ofWave ψ))) x‖ ^ 2)
  have first := integrable_fluctuation (integrable_overlap φ (transform (ofWave ψ)) C.regular)
  --> first : Integrable (fun q => fluctuation φ (transform (ofWave ψ)) (C.kernel q) q) volume
  have second := integrable_fluctuation (integrable_overlap_const (transform (ofWave ψ)) rate)
  --> second : Integrable (fun q => fluctuation φ (transform (ofWave ψ)) C.frame q) volume
  simp only [eq, fluctuation_add, integral_add first second] at peak
  generalize seaEnergy (card σ) v u μ = E at sea ⊢
  --> E : ℝ;  sea : ↑n ^ d * (E - η) ≤ …
  --> ⊢ ↑n ^ d * (E - δ) ≤ ⟪ψ, (hamiltonian (potential V (B.wall (K' + (2 * π) ^ d / v * K) n))) ψ⟫
  simp only [← hu, map_sub, map_smul, sum_sub_distrib, smul_eq_mul, ← mul_sum] at sea
  --> sea : ↑n ^ d * (E - η) ≤ ⟪ψ, SumRule.kinetic ψ⟫ + ((2 * π) ^ d / v * (∑ x, ((transform (ofWave ψ)).mean x) (toBounded (meanField φ z (C.kernel 0 + C.frame))) - quad (C.kernel 0 + C.frame) z * ∑ i, ((transform (ofWave ψ)).mean i) 1) - ∑ x, ((transform (ofWave ψ)).mean x) ⋯.total - ↑(Fintype.card σ) * ∑ i, ((transform (ofWave ψ)).mean i) ⋯.total) + K' * ∑ i, stray B n (ofWave ψ) i
  grw [peak (first.add second), pairs, pauli] at sea
  grw [inner_hamiltonian, inner_times_potential even, ← small]
  --> ⊢ ↑n ^ d * (E - (1 + (2 * π) ^ d / v) * η) ≤ ⟪ψ, SumRule.kinetic ψ⟫ + ((∑ i, ∑ j ∈ {i}ᶜ, ∫ (x : Config d (n ^ d)), (2⁻¹ • V) (x i - x j) * ‖(ofWave ψ) x‖ ^ 2) + (K' + (2 * π) ^ d / v * K) * ∑ i, stray B n (ofWave ψ) i)
  refine sub_nonneg.1 ((sub_nonneg.2 sea).trans_eq ?_)
  simp [sum_add_distrib, unit]
  field

end Certificate

end Jellium.Band

end Band.Bound

section Band.Modes

/-! # Orbitals that are not continuous

The conditions on a certificate don't involve its modes. So we can pass to a limit, and use orbitals
that jump. The best ones change quickly at the Fermi surface. -/

open Filter Finset MeasureTheory Metric Topology
open Fintype (card)
open scoped Convolution SchwartzMap

namespace Jellium.Band

open Ground SumRule

variable {d : ℕ} {ι σ : Type*} [Fintype ι] [Fintype σ]

/-- The functions `F n` are uniformly bounded, and tend to `f` on the set `good`. -/
def Converges {α : Type} (good : Set α) (F : ℕ → α → ℝ) (f : α → ℝ) : Prop :=
  (∃ C, ∀ n x, ‖F n x‖ ≤ C) ∧ ∀ x ∈ good, Tendsto (F · x) atTop (𝓝 (f x))

namespace Converges

variable {α β : Type} {good : Set α} {F G : ℕ → α → ℝ} {f g : α → ℝ}

/-- A constant sequence converges. -/
theorem const (c : ℝ) : Converges good (fun _ _ => c) fun _ => c :=
  ⟨⟨_, fun _ _ => le_rfl⟩, fun _ _ => tendsto_const_nhds⟩

/-- We may change the variable, if it stays in the good set. -/
theorem comp (h : Converges good F f) {s : Set β} (u : β → α) (maps : s.MapsTo u good) :
    Converges s (fun n y => F n (u y)) fun y => f (u y) :=
  ⟨h.1.imp fun _ h n y => h n (u y), fun _ hy => h.2 _ (maps hy)⟩

/-- A continuous function of two limits. -/
theorem map₂ (op : ℝ → ℝ → ℝ) (hF : Converges good F f) (hG : Converges good G g)
    (cont : Continuous op.uncurry := by fun_prop) :
    Converges good (fun n x => op (F n x) (G n x)) fun x => op (f x) (g x) := by
  obtain ⟨⟨⟨A, hA⟩, hF⟩, ⟨B, hB⟩, hG⟩ := hF, hG
  --> hF : ∀ x ∈ good, Tendsto (fun x_1 => F x_1 x) atTop (𝓝 (f x));  A : ℝ
  --> hA : ∀ (n : ℕ) (x : α), ‖F n x‖ ≤ A;  hG : ∀ x ∈ good, Tendsto (fun x_1 => G x_1 x) atTop (𝓝 (g x))
  --> B : ℝ;  hB : ∀ (n : ℕ) (x : α), ‖G n x‖ ≤ B
  obtain ⟨C, hC⟩ :=
    (isCompact_closedBall 0 (max A B)).exists_bound_of_continuousOn cont.continuousOn
  --> C : ℝ;  hC : ∀ x ∈ closedBall 0 (max A B), ‖Function.uncurry op x‖ ≤ C
  exact ⟨⟨C, fun n x => hC (_, _) (mem_closedBall_zero_iff.2 (max_le_max (hA ..) (hB ..)))⟩,
    fun x hx => (cont.tendsto _).comp ((hF x hx).prodMk_nhds (hG x hx))⟩

/-- A finite sum of limits. -/
theorem sum {F : ι → ℕ → α → ℝ} {f : ι → α → ℝ} (h : ∀ i, Converges good (F i) (f i)) :
    Converges good (fun n x => ∑ i, F i n x) fun x => ∑ i, f i x :=
  ⟨⟨_, fun n x => norm_sum_le_of_le _ fun i _ => (h i).1.choose_spec n x⟩,
    fun x hx => tendsto_finsetSum _ fun i _ => (h i).2 x hx⟩

/-- Dominated convergence, for a quadratic form with integrable weights. -/
theorem integral_quad {F : ℕ → α → ι → ℝ} {f : α → ι → ℝ}
    (h : ∀ r, Converges good (F · · r) (f · r)) {M : Point d → ι → ι → ℝ}
    (int : ∀ r s, Integrable (M · r s)) {S : Set β} (u : β → Point d → α)
    (maps : ∀ y ∈ S, ∀ᵐ q, u y q ∈ good) (cont : ∀ n y r, Continuous fun q => F n (u y q) r) :
    Converges S (fun n y => ∫ q, quad (M q) (F n (u y q)))
      fun y => ∫ q, quad (M q) (f (u y q)) := by
  choose C hC using fun r => (h r).1
  --> C : ι → ℝ;  hC : ∀ (r : ι) (n : ℕ) (x : α), ‖(fun x1 x2 => F x1 x2 r) n x‖ ≤ C r
  obtain ⟨K, hK⟩ := Finite.exists_le C
  --> K : ℝ;  hK : ∀ (i : ι), C i ≤ K
  have le (n y) := ae_of_all volume fun q =>
    norm_quad_le (M q) fun r => (hC r n (u y q)).trans (hK r)
  --> le : ∀ (n : ℕ) (y : β), ∀ᵐ (a : Point d), ‖quad (M a) fun r => (fun x1 x2 => F x1 x2 r) n (u y a)‖ ≤ ∑ r, ∑ s, ‖M a r s‖ * (K * K)
  have bound : Integrable fun q => ∑ r, ∑ s, ‖M q r s‖ * (K * K) := by fun_prop
  refine ⟨⟨_, fun n y => norm_integral_le_of_norm_le bound (le n y)⟩, fun y hy =>
    tendsto_integral_of_dominated_convergence _ (fun n => ?_) bound (le · y)
      ((maps y hy).mono fun q hq => ?_)⟩
  --> y : β;  hy : y ∈ S;  n : ℕ  ⊢ AEStronglyMeasurable (fun q => quad (M q) (F n (u y q))) volume
  · exact aestronglyMeasurable_fun_sum _ fun r _ => aestronglyMeasurable_fun_sum _ fun s _ =>
      (int r s).1.mul ((cont n y r).mul (cont n y s)).aestronglyMeasurable
  --> y : β;  hy : y ∈ S;  q : Point d;  hq : u y q ∈ good
  --> ⊢ Tendsto (fun n => quad (M q) (F n (u y q))) atTop (𝓝 (quad (M q) (f (u y q))))
  · exact tendsto_finsetSum _ fun r _ => tendsto_finsetSum _ fun s _ =>
      (((h r).2 _ hq).mul ((h s).2 _ hq)).const_mul _

end Converges

/-- A ball has a finite volume. -/
theorem integrable_indicator_closedBall (R : ℝ) :
    Integrable ((closedBall (0 : Point d) R).indicator (1 : Point d → ℝ)) :=
  (integrableOn_const measure_closedBall_lt_top.ne).integrable_indicator measurableSet_closedBall

/-- A bounded function of bounded support is almost everywhere a limit of smooth ones. -/
theorem exists_converges {φ : Point d → ℝ} (meas : Measurable φ) {C R : ℝ} (le : ∀ p, |φ p| ≤ C)
    (zero : ∀ p, R < ‖p‖ → φ p = 0) : ∃ F : ℕ → 𝓢(Point d, ℝ),
      (∀ n p, R + 1 < ‖p‖ → F n p = 0) ∧ ∃ good ∈ ae volume, Converges good (F ·) φ := by
  have int : LocallyIntegrable φ :=
    (memLp_top_of_bound meas.aestronglyMeasurable C (.of_forall le)).locallyIntegrable le_top
  let bump (n : ℕ) : ContDiffBump (0 : Point d) :=
    ⟨1 / (n + 1) / 2, 1 / (n + 1), by positivity, half_lt_self (by positivity)⟩
  have far (n) (p : Point d) (hp : R + 1 < ‖p‖) : ((bump n).normed volume ⋆ φ) p = 0 := by
    have small : (bump n).rOut ≤ 1 := div_le_one_of_le₀ (by simp) (by positivity)
    rw [ContDiffBump.normed_convolution_eq_right] <;> rw [zero p (by linarith)]
    --> ⊢ ∀ x ∈ ball p (bump n).rOut, φ x = 0
    exact fun x hx => zero _ (by linarith [norm_lt_of_mem_ball (mem_ball_comm.1 hx)])
  refine ⟨fun n => HasCompactSupport.toSchwartzMap
    (.intro (isCompact_closedBall 0 (R + 1)) fun p hp => far n p (by simpa using hp))
    ((bump n).hasCompactSupport_normed.contDiff_convolution_left _ (bump n).contDiff_normed int),
    far, _,
    ContDiffBump.ae_convolution_tendsto_right_of_locallyIntegrable (φ := bump) (K := 2)
      tendsto_one_div_add_atTop_nhds_zero_nat (.of_forall fun n => by grind) int,
    ⟨C + C + C, fun n p => ?_⟩, fun _ => id⟩
  --> n : ℕ;  p : Point d  ⊢ ‖(fun x => ⇑((fun n => ⋯.toSchwartzMap ⋯) x)) n p‖ ≤ C + C + C
  exact (norm_le_of_mem_closedBall (ContDiffBump.dist_normed_convolution_le int.aestronglyMeasurable
    fun x _ => (abs_sub ..).trans (add_le_add (le _) (le _)))).trans (by grind [Real.norm_eq_abs])

namespace Certificate

variable {V : Obs (Point d) ℝ} {o : ι} (C : Certificate V o) {φ : ι → Point d → ℝ} {v R : ℝ}

/-- The frame moves no particle to a momentum where the local orbitals vanish. -/
theorem quad_frame_eq_zero {h : Point d} (zero : ∀ a ≠ o, φ a h = 0) (p : Point d) :
    quad C.frame (row φ p h) = 0 :=
  sum_eq_zero fun (_, a) _ => sum_eq_zero fun s _ => by
    --> ⊢ C.frame (fst✝, a) s * (row φ p h (fst✝, a) * row φ p h s) = 0
    by_cases eq : a = o <;> simp [row, C.isLocal, zero, eq]

/-- If the modes converge, then so does the band. -/
theorem converges_band {F : ι → ℕ → Obs (Point d) ℝ} {good : Set (Point d)} (all : ∀ᵐ p, p ∈ good)
    (limit : ∀ a, Converges good (F a ·) (φ a)) (zero : ∀ p, R < ‖p‖ → ∀ a ≠ o, φ a p = 0)
    (far : ∀ n p, R < ‖p‖ → ∀ a ≠ o, F a n p = 0) (spins : ℕ) (v : ℝ) (z : ι × ι → ℝ) :
    Converges good (fun n => C.band spins v z (F · n)) (C.band spins v z φ) := by
  have rows (r) : Converges (good ×ˢ good) (fun n x => row (F · n) x.1 x.2 r)
      fun x => row φ x.1 x.2 r :=
    .map₂ (· * ·) ((limit _).comp _ fun _ h => h.1) ((limit _).comp _ fun _ h => h.2)
  have same (r) := (rows r).comp (s := good) (fun p => (p, p)) fun _ h => ⟨h, h⟩
  --> same : ∀ (r : ι × ι), Converges good (fun n y => row (fun x => ⇑(F x n)) (y, y).1 (y, y).2 r) fun y => row φ (y, y).1 (y, y).2 r
  have cut {φ : ι → Point d → ℝ} (far : ∀ p, R < ‖p‖ → ∀ a ≠ o, φ a p = 0) (p h) :
      quad C.frame (row φ p h) =
        quad ((closedBall 0 R).indicator (1 : Point d → ℝ) h • C.frame) (row φ p h) := by
    rcases le_or_gt ‖h‖ R with le | lt
    --> le : ‖h‖ ≤ R
    exacts [by simp [le], by simp [C.quad_frame_eq_zero (far h lt)]]
  unfold band
  simp only [cut (far _), cut zero]
  generalize C.kernel 0 + C.frame = M
  --> M : ι × ι → ι × ι → ℝ  ⊢ (long)
  refine .map₂ (· - spins * ·) (.map₂ (fun x y => (2 * Real.pi) ^ d / v * (x - quad M z) - y)
    (.sum fun r => .sum fun s => .map₂ (fun x y => M r s * (z r * x + z s * y)) (same s) (same r))
    (.integral_quad rows (fun r s => (C.regular r s).2.1) (fun p q => (p, p - q))
      (fun p hp => ((quasiMeasurePreserving_sub_left volume p).ae all).mono fun _ => (⟨hp, ·⟩)) ?_))
    (.integral_quad rows (fun r s => (integrable_indicator_closedBall R).mul_const _) Prod.mk
      (fun p hp => all.mono fun _ => (⟨hp, ·⟩)) ?_) <;> intros <;> simp only [row] <;> fun_prop

/-- **The lower bound**, for any bounded orbitals of bounded momentum. -/
theorem fluidAtLeast (even : Function.Even V) (hv : 0 < v) (one : φ o = 1)
    (meas : ∀ a, Measurable (φ a)) (bounded : ∀ a, ∃ K, ∀ p, |φ a p| ≤ K)
    (zero : ∀ p, R < ‖p‖ → ∀ a ≠ o, φ a p = 0) (z : ι × ι → ℝ) (μ : ℝ) :
    FluidAtLeast σ v V (seaEnergy (card σ) v (C.band (card σ) v z φ) μ) := by
  -- Approach the orbitals by smooth ones. It suffices that the filled band's energy converges.
  have smooth (a) : ∃ F : ℕ → Obs (Point d) ℝ, (a = o → ∀ n, F n = 1) ∧
      (a ≠ o → ∀ n, Integrable (F n) ∧ ∀ p, R + 1 < ‖p‖ → F n p = 0) ∧
      ∃ good ∈ ae volume, Converges good (F ·) (φ a) := by
    rcases eq_or_ne a o with rfl | ne
    --> C : Certificate (⇑V) a;  one : φ a = 1
    --> zero : ∀ (p : Point d), R < ‖p‖ → ∀ (a_2 : ι), a_2 ≠ a → φ a_2 p = 0
    --> ⊢ ∃ F, (a = a → ∀ (n : ℕ), F n = 1) ∧ (a ≠ a → …) ∧ …
    · exact ⟨1, by simp, by simp, _, univ_mem, one ▸ .const 1⟩
    --> ne : a ≠ o
    obtain ⟨F, far, limit⟩ := exists_converges (meas a) (bounded a).choose_spec (zero · · a ne)
    --> F : ℕ → 𝓢(Point d, ℝ);  far : ∀ (n : ℕ) (p : Point d), R + 1 < ‖p‖ → (F n) p = 0
    --> limit : ∃ good ∈ ae volume, Converges good (fun x => ⇑(F x)) (φ a)
    exact ⟨fun n => .ofSchwartz (F n), by simp [ne], fun _ n => ⟨(F n).integrable, far n⟩, limit⟩
  choose F ones locals good full limit using smooth
  --> F : ι → ℕ → Obs (Point d) ℝ;  ones : ∀ (a : ι), a = o → ∀ (n : ℕ), F a n = 1
  --> locals : ∀ (a : ι), a ≠ o → ∀ (n : ℕ), Integrable (⇑(F a n)) volume ∧ ∀ (p : Point d), R + 1 < ‖p‖ → (F a n) p = 0
  --> good : ι → Set (Point d);  full : ∀ (a : ι), good a ∈ ae volume
  --> limit : ∀ (a : ι), Converges (good a) (fun x => ⇑(F a x)) (φ a)
  have all : ∀ᵐ p, p ∈ {p | ∀ a, p ∈ good a} := ae_all_iff.2 full
  obtain ⟨⟨K, hK⟩, limit⟩ := C.converges_band all (fun a => (limit a).comp id fun _ h => h a)
    (fun p h => zero p ((lt_add_one R).trans h)) (fun n p h a ne => (locals a ne n).2 p h)
    (card σ) v z
  --> limit : ∀ x ∈ {p | ∀ (a : ι), p ∈ good a}, Tendsto (fun x_1 => (fun n => C.band (Fintype.card σ) v z fun x => ⇑(F x n)) x_1 x) atTop (𝓝 (C.band (Fintype.card σ) v z (fun a y => φ a (id y)) x))
  --> K : ℝ
  --> hK : ∀ (n : ℕ) (x : Point d), ‖(fun n => C.band (Fintype.card σ) v z fun x => ⇑(F x n)) n x‖ ≤ K
  have int (n a ne) := (locals a ne n).1
  -- The bands have one bound. So their filled levels stay in one ball, where that is dominated.
  --> int : ∀ (n : ℕ) (a : ι), a ≠ o → Integrable (⇑(F a n)) volume
  have energy : Tendsto (fun n => seaEnergy (card σ) v (C.band (card σ) v z (F · n)) μ) atTop
      (𝓝 (seaEnergy (card σ) v (C.band (card σ) v z φ) μ)) := by
    refine .const_sub _ <| .const_mul _ <| tendsto_integral_of_dominated_convergence _
      (fun n => Continuous.aestronglyMeasurable ?_) (Continuous.integrable_of_hasCompactSupport
        (by fun_prop) (hasCompactSupport_depth (C := K) (fun _ => le_rfl) μ))
      (fun n => .of_forall fun p => by grind [Real.norm_eq_abs, hK n p])
      (all.mono fun p hp => (((limit p hp).const_add _).const_sub μ).max tendsto_const_nhds)
    --> n : ℕ
    --> ⊢ Continuous fun p => max (μ - (‖p‖ ^ 2 / 2 + C.band (Fintype.card σ) v z (fun x => ⇑(F x n)) p)) 0
    rw [C.band_eq (int n)]
    --> ⊢ Continuous fun p => max (μ - (‖p‖ ^ 2 / 2 + (((2 * Real.pi) ^ d / v) • (toBounded (meanField (fun a => F a n) z (C.kernel 0 + C.frame)) - quad (C.kernel 0 + C.frame) z • 1) - ⋯.total - ↑(Fintype.card σ) • ⋯.total) p)) 0
    fun_prop
  intro B δ hδ
  --> B : Box d v;  δ : ℝ;  hδ : δ > 0
  --> ⊢ ∃ K, ∀ᶠ (n : ℕ) in atTop, ∀ (spin : Fin (n ^ d) → σ), EnergyGe (hamiltonian (potential V (B.wall K n))) (fermions spin) (↑n ^ d * (seaEnergy (Fintype.card σ) v (C.band (Fintype.card σ) v z φ) μ - δ))
  obtain ⟨n, lt⟩ := (energy.eventually_const_lt (sub_lt_self _ hδ)).exists
  --> n : ℕ
  --> lt : seaEnergy (Fintype.card σ) v (C.band (Fintype.card σ) v z φ) μ - δ < seaEnergy (Fintype.card σ) v (C.band (Fintype.card σ) v z fun x => ⇑(F x n)) μ
  simpa only [sub_sub_cancel] using
    C.fluidAtLeast_smooth (σ := σ) (int n) even hv (ones o rfl n) z μ B _ (sub_pos.2 lt)

end Certificate

end Jellium.Band

end Band.Modes

/-! # Part 6. Balls in momentum space

The integrals that we need, in any dimension.
-/

section Sea.Volume

/-! # A ball of momenta

Its volume and its kinetic energy, in any dimension. -/

open MeasureTheory Set Metric Real

namespace Jellium.Sea

variable {d : ℕ} {R : ℝ}

/-- The volume of the unit ball. -/
noncomputable def ballVolume (d : ℕ) : ℝ := √π ^ d / Gamma (d / 2 + 1)

/-- The unit ball has a positive volume. -/
theorem ballVolume_pos (d : ℕ) : 0 < ballVolume d := by
  unfold ballVolume
  --> ⊢ 0 < √π ^ d / Gamma (↑d / 2 + 1)
  positivity

/-- In no dimensions it is a point. -/
theorem ballVolume_zero : ballVolume 0 = 1 := by simp [ballVolume]

/-- In one it is an interval. -/
theorem ballVolume_one : ballVolume 1 = 2 := by
  rw [ballVolume, Nat.cast_one, Gamma_add_one (by simp), Gamma_one_half_eq]
  --> ⊢ √π ^ 1 / (1 / 2 * √π) = 2
  field_simp

/-- This recurrence gives all the others. -/
theorem ballVolume_add_two (d : ℕ) : ballVolume (d + 2) = 2 * π / (d + 2) * ballVolume d := by
  rw [ballVolume, ballVolume, Gamma_add_one (by positivity), pow_add, sq_sqrt pi_pos.le]
  --> ⊢ √π ^ d * π / (↑(d + 2) / 2 * Gamma (↑(d + 2) / 2)) = 2 * π / (↑d + 2) * (√π ^ d / Gamma (↑d / 2 + 1))
  push_cast
  --> ⊢ √π ^ d * π / ((↑d + 2) / 2 * Gamma ((↑d + 2) / 2)) = 2 * π / (↑d + 2) * (√π ^ d / Gamma (↑d / 2 + 1))
  field_simp

/-- The volume of any ball. -/
theorem volume_closedBall [NeZero d] (p : Point d) (hR : 0 ≤ R) :
    volume.real (closedBall p R) = ballVolume d * R ^ d := by
  simp [Measure.real, EuclideanSpace.volume_closedBall, hR, ← ballVolume.eq_1,
    (ballVolume_pos d).le, mul_comm]

/-- Polar coordinates. -/
theorem integral_radial [NeZero d] (f : ℝ → ℝ) :
    ∫ p : Point d, f ‖p‖ = d * ballVolume d * ∫ r in Ioi 0, r ^ (d - 1) * f r := by
  simp [integral_fun_norm_addHaar, ← Measure.addHaar_real_closedBall_eq_addHaar_real_ball,
    volume_closedBall, mul_assoc]

/-- In a ball, the mean of `p²` is `d / (d + 2)` of its largest value. -/
theorem integral_closedBall_norm_sq [NeZero d] (hR : 0 ≤ R) :
    ∫ p : Point d in closedBall 0 R, ‖p‖ ^ 2 = ballVolume d * R ^ d * (d / (d + 2) * R ^ 2) := by
  rw [← integral_indicator measurableSet_closedBall]
  --> ⊢ ∫ (x : Point d), (closedBall 0 R).indicator (fun p => ‖p‖ ^ 2) x = …
  convert integral_radial (d := d) ((Iic R).indicator (· ^ 2)) using 1
  --> ⊢ … = ∫ (p : Point d), (Iic R).indicator (fun x => x ^ 2) ‖p‖
  · simp [indicator]
  --> ⊢ … = ↑d * ballVolume d * ∫ (r : ℝ) in Ioi 0, r ^ (d - 1) * (Iic R).indicator (fun x => x ^ 2) r
  obtain ⟨m, rfl⟩ := Nat.exists_eq_add_one_of_ne_zero (NeZero.ne d)
  --> m : ℕ
  --> ⊢ ballVolume (m + 1) * R ^ (m + 1) * (↑(m + 1) / (↑(m + 1) + 2) * R ^ 2) = ↑(m + 1) * ballVolume (m + 1) * ∫ (r : ℝ) in Ioi 0, r ^ (m + 1 - 1) * …
  simp [← indicator_mul_right _ fun r : ℝ => r ^ m, setIntegral_indicator, Ioi_inter_Iic,
    ← intervalIntegral.integral_of_le hR, ← pow_add]
  --> ⊢ ballVolume (m + 1) * R ^ (m + 1) * ((↑m + 1) / (↑m + 1 + 2) * R ^ 2) = (↑m + 1) * ballVolume (m + 1) * (R ^ (m + 2 + 1) / (↑m + 2 + 1))
  ring

/-- The energy that is released by filling the free levels up to `μ`, inside the radius `R`. -/
noncomputable def filling (d : ℕ) (μ R : ℝ) : ℝ :=
  let r := min R √(2 * μ)
  ballVolume d * r ^ d * (μ - d / (d + 2) * r ^ 2 / 2)

/-- `filling` is the integral of the levels' depths below `μ`. -/
theorem integral_closedBall_depth [NeZero d] (μ : ℝ) (hR : 0 ≤ R) :
    ∫ p : Point d in closedBall 0 R, max (μ - ‖p‖ ^ 2 / 2) 0 = filling d μ R := by
  have hr : 0 ≤ min R √(2 * μ) := by positivity
  rw [filling, mul_sub, mul_div, ← integral_closedBall_norm_sq hr, ← volume_closedBall 0 hr,
    ← smul_eq_mul (volume.real _), ← setIntegral_const, ← integral_div, ← integral_sub,
    ← integral_indicator measurableSet_closedBall, ← integral_indicator measurableSet_closedBall]
  --> ⊢ ∫ (x : Point d), (closedBall 0 R).indicator (fun p => max (μ - ‖p‖ ^ 2 / 2) 0) x = ∫ (x : Point d), (closedBall 0 (min R √(2 * μ))).indicator (fun a => μ - ‖a‖ ^ 2 / 2) x
  · refine integral_congr_ae ((volume.ae_ne (0 : Point d)).mono fun p ne => ?_)
    --> p : Point d;  ne : p ≠ 0
    --> ⊢ (closedBall 0 R).indicator (fun p => max (μ - ‖p‖ ^ 2 / 2) 0) p = … (fun a => μ - ‖a‖ ^ 2 / 2) p
    simp only [indicator, mem_closedBall_zero_iff, le_min_iff, le_sqrt' (norm_pos_iff.2 ne)]
    --> ⊢ (if ‖p‖ ≤ R then max (μ - ‖p‖ ^ 2 / 2) 0 else 0) = if ‖p‖ ≤ R ∧ ‖p‖ ^ 2 ≤ 2 * μ then μ - ‖p‖ ^ 2 / 2 else 0
    grind
  --> ⊢ Integrable (fun x => μ) (volume.restrict (closedBall 0 (min R √(2 * μ))))
  all_goals exact ContinuousOn.integrableOn_compact (isCompact_closedBall ..) (by fun_prop)

/-- The same in all of momentum space, if the sea has the radius `R`. -/
theorem integral_depth [NeZero d] (hR : 0 ≤ R) :
    ∫ p : Point d, max (R ^ 2 / 2 - ‖p‖ ^ 2 / 2) 0 = ballVolume d * R ^ (d + 2) / (d + 2) := by
  rw [← setIntegral_eq_integral_of_forall_compl_eq_zero (s := closedBall 0 R) fun p out =>
    max_eq_right (by rw [mem_closedBall_zero_iff] at out; /-> p : Point d;  out : ¬‖p‖ ≤ R  ⊢ R ^ 2 / 2 - ‖p‖ ^ 2 / 2 ≤ 0 -/ nlinarith),
    integral_closedBall_depth _ hR, filling, mul_div_cancel₀ _ two_ne_zero, sqrt_sq hR, min_self]
  --> ⊢ ballVolume d * R ^ d * (R ^ 2 / 2 - ↑d / (↑d + 2) * R ^ 2 / 2) = ballVolume d * R ^ (d + 2) / (↑d + 2)
  field

end Jellium.Sea

end Sea.Volume

section Sea.Balls

/-! # Balls and lenses

The volume that two balls share, in any dimension. -/

open MeasureTheory Set Metric Real

namespace Jellium.Sea

variable {m : ℕ} {Q R t : ℝ}

/-- Coordinates along `p` and across it. -/
theorem exists_cylinder (p : Point (m + 1)) : ∃ U : ℝ × Point m → Point (m + 1),
    MeasurePreserving U (volume.prod volume) ∧ (∀ x y, ‖U (x, y)‖ = √(x ^ 2 + ‖y‖ ^ 2)) ∧
      ∀ x y, dist (U (x, y)) p = √((‖p‖ - x) ^ 2 + ‖y‖ ^ 2) := by
  obtain ⟨U, hU⟩ : ∃ U : Point (m + 1) ≃ₗᵢ[ℝ] Point (m + 1), U (.single 0 ‖p‖) = p :=
    ⟨_, Submodule.reflection_sub (by simp)⟩
  generalize ‖p‖ = t at hU
  --> t : ℝ;  hU : U (EuclideanSpace.single 0 t) = p
  --> ⊢ ∃ U, … ∧ … ∧ ∀ (x : ℝ) (y : Point m), dist (U (x, y)) p = √((t - x) ^ 2 + ‖y‖ ^ 2)
  refine ⟨_, U.measurePreserving.comp <| (PiLp.volume_preserving_toLp _).comp <|
    (volume_preserving_piFinSuccAbove (fun _ : Fin (m + 1) => ℝ) 0).symm.comp <|
      (MeasurePreserving.id volume).prod (PiLp.volume_preserving_ofLp _), ?_⟩
  --> ⊢ (∀ (x : ℝ) (y : Point m), ‖(⇑U ∘ WithLp.toLp 2 ∘ ⇑(MeasurableEquiv.piFinSuccAbove (fun x => ℝ) 0).symm ∘ Prod.map id WithLp.ofLp) (x, y)‖ = √(x ^ 2 + ‖y‖ ^ 2)) ∧ ∀ (x : ℝ) (y : Point m), dist ((⇑U ∘ WithLp.toLp 2 ∘ ⇑(MeasurableEquiv.piFinSuccAbove (fun x => ℝ) 0).symm ∘ Prod.map id WithLp.ofLp) (x, y)) p = √((t - x) ^ 2 + ‖y‖ ^ 2)
  simp only [Function.comp_apply, ← hU, U.norm_map, U.dist_map]
  --> ⊢ (∀ (x : ℝ) (y : Point m), ‖WithLp.toLp 2 (… (Prod.map id WithLp.ofLp (x, y)))‖ = √(x ^ 2 + ‖y‖ ^ 2)) ∧ ∀ (x : ℝ) (y : Point m), dist (WithLp.toLp 2 (… (Prod.map id WithLp.ofLp (x, y)))) (EuclideanSpace.single 0 t) = √((t - x) ^ 2 + ‖y‖ ^ 2)
  simp [EuclideanSpace.norm_eq (n := Fin (m + 1)), EuclideanSpace.dist_eq, Fin.sum_univ_succ,
    EuclideanSpace.norm_sq_eq, Real.dist_eq, sub_sq_comm]

/-! ## Caps -/

/-- The volume of the part of a ball beyond the plane at the height `a`, in `m + 1` dimensions. -/
noncomputable def cap (m : ℕ) (R a : ℝ) : ℝ := ballVolume m * ∫ x in Ioi a, √(R ^ 2 - x ^ 2) ^ m

variable [NeZero m]

/-- A plane beyond the ball cuts no slice from it. -/
theorem slice_eq_zero {x : ℝ} (h : |R| ≤ |x|) : √(R ^ 2 - x ^ 2) ^ m = 0 := by
  simp [sqrt_eq_zero', sq_le_sq, h, NeZero.ne]

/-- The slices add up to a finite volume. -/
theorem integrable_slice (m : ℕ) [NeZero m] (R : ℝ) :
    Integrable fun x : ℝ => √(R ^ 2 - x ^ 2) ^ m :=
  Continuous.integrable_of_hasCompactSupport (by fun_prop) <|
    .intro (isCompact_closedBall 0 |R|) fun x out => slice_eq_zero (le_of_lt (by simpa using out))

/-- A cap shrinks as its plane rises. -/
theorem cap_antitone : Antitone (cap m R) := fun _ _ h =>
  mul_le_mul_of_nonneg_left (setIntegral_mono_set (integrable_slice m R).integrableOn
    (.of_forall fun _ => by positivity) (Ioi_subset_Ioi h).eventuallySubset) (ballVolume_pos m).le

/-- A cap, by its angle. -/
theorem cap_mul_cos (hR : 0 ≤ R) {θ : ℝ} (hθ : θ ∈ Icc 0 π) :
    cap m R (R * cos θ) = ballVolume m * (R ^ (m + 1) * ∫ x in 0..θ, sin x ^ (m + 1)) := by
  have int := integrable_slice m R
  --> int : Integrable (fun x => √(R ^ 2 - x ^ 2) ^ m) volume
  rw [cap, ← intervalIntegral.integral_interval_add_Ioi (b := R * cos 0) int.integrableOn
    int.integrableOn, setIntegral_eq_zero_of_forall_eq_zero fun x hx =>
      slice_eq_zero (abs_le_abs_of_nonneg hR (by simpa using hx.out.le)), add_zero,
    ← intervalIntegral.integral_comp_mul_deriv (fun x _ => (hasDerivAt_cos x).const_mul R)
      (by fun_prop) (by fun_prop), intervalIntegral.integral_symm, ← intervalIntegral.integral_neg,
    ← intervalIntegral.integral_const_mul (R ^ _)]
  --> ⊢ ballVolume m * ∫ (x : ℝ) in 0..θ, -(((fun x => √(R ^ 2 - x ^ 2) ^ m) ∘ fun y => R * cos y) x * (R * -sin x)) = ballVolume m * ∫ (x : ℝ) in 0..θ, R ^ (m + 1) * sin x ^ (m + 1)
  refine congrArg _ (intervalIntegral.integral_congr fun x hx => ?_)
  --> x : ℝ;  hx : x ∈ uIcc 0 θ
  --> ⊢ -(((fun x => √(R ^ 2 - x ^ 2) ^ m) ∘ fun y => R * cos y) x * (R * -sin x)) = R ^ (m + 1) * sin x ^ (m + 1)
  have := sin_nonneg_of_mem_Icc (uIcc_subset_Icc ⟨le_rfl, pi_pos.le⟩ hθ hx)
  --> this : 0 ≤ sin x
  rw [Function.comp_apply, mul_pow, ← mul_one_sub, ← sin_sq, ← mul_pow, sqrt_sq (by positivity)]
  --> ⊢ -((R * sin x) ^ m * (R * -sin x)) = R ^ (m + 1) * sin x ^ (m + 1)
  ring

/-! ## Lenses -/

/-- The volume that two balls share, if their centres are `t` apart, in `m + 1` dimensions. -/
noncomputable def lens (m : ℕ) (Q R t : ℝ) : ℝ :=
  ballVolume m * ∫ x, √(min (Q ^ 2 - x ^ 2) (R ^ 2 - (t - x) ^ 2)) ^ m

/-- We slice the lens across the line between the centres. -/
theorem volume_inter (hQ : 0 ≤ Q) (hR : 0 ≤ R) (p : Point (m + 1)) :
    volume.real (closedBall 0 Q ∩ closedBall p R) = lens m Q R ‖p‖ := by
  obtain ⟨U, preserving, near, far⟩ := exists_cylinder p
  --> U : ℝ × Point m → Point (m + 1);  preserving : MeasurePreserving U (volume.prod volume) volume
  --> near : ∀ (x : ℝ) (y : Point m), ‖U (x, y)‖ = √(x ^ 2 + ‖y‖ ^ 2)
  --> far : ∀ (x : ℝ) (y : Point m), dist (U (x, y)) p = √((‖p‖ - x) ^ 2 + ‖y‖ ^ 2)
  have meas : MeasurableSet (closedBall 0 Q ∩ closedBall p R) := by measurability
  have := ballVolume_pos m
  --> this : 0 < ballVolume m
  rw [← preserving.measureReal_preimage meas.nullMeasurableSet, Measure.real,
    Measure.prod_apply (preserving.measurable meas), lens, ← integral_const_mul,
    integral_eq_lintegral_of_nonneg_ae (.of_forall fun _ => by positivity) (by fun_prop)]
  --> ⊢ (∫⁻ (x : ℝ), volume (Prod.mk x ⁻¹' U ⁻¹' (closedBall 0 Q ∩ closedBall p R))).toReal = (∫⁻ (a : ℝ), ENNReal.ofReal (ballVolume m * √(min (Q ^ 2 - a ^ 2) (R ^ 2 - (‖p‖ - a) ^ 2)) ^ m)).toReal
  congr 2 with x
  --> x : ℝ  ⊢ … = ENNReal.ofReal (ballVolume m * √(min (Q ^ 2 - x ^ 2) (R ^ 2 - (‖p‖ - x) ^ 2)) ^ m)
  rw [← volume_closedBall 0 (sqrt_nonneg _), ofReal_measureReal measure_closedBall_lt_top.ne]
  --> ⊢ … = volume (closedBall 0 …)
  refine measure_congr ((volume.ae_ne (0 : Point m)).mono fun y ne => ?_)
  --> y : Point m;  ne : y ≠ 0
  --> ⊢ (fun x_1 => x_1 ∈ Prod.mk x ⁻¹' …) y = (fun x_1 => x_1 ∈ closedBall 0 …) y
  simp [near, far, le_sqrt' (norm_pos_iff.2 ne), sqrt_le_left, hQ, hR, le_sub_iff_add_le']

/-- Any plane cuts a lens into parts of two caps, and the plane of its rim into exactly two. -/
theorem lens_le_caps (a : ℝ) : lens m Q R t ≤ cap m Q a + cap m R (t - a) ∧
    (0 ≤ t → 2 * t * a = t ^ 2 + Q ^ 2 - R ^ 2 → lens m Q R t = cap m Q a + cap m R (t - a)) := by
  have left := (integrable_slice m Q).indicator (measurableSet_Ioi (a := a))
  --> left : Integrable ((Ioi a).indicator fun x => √(Q ^ 2 - x ^ 2) ^ m) volume
  have right := ((integrable_slice m R).indicator (measurableSet_Ici (a := t - a))).comp_sub_left t
  --> right : Integrable (fun t_1 => (Ici (t - a)).indicator (fun x => √(R ^ 2 - x ^ 2) ^ m) (t - t_1)) volume
  rw [lens, cap, cap, ← mul_add, ← integral_indicator measurableSet_Ioi,
    ← integral_Ici_eq_integral_Ioi, ← integral_indicator measurableSet_Ici,
    ← integral_sub_left_eq_self ((Ici _).indicator _) _ t, ← integral_add left right]
  refine ⟨mul_le_mul_of_nonneg_left (integral_mono_of_nonneg (.of_forall fun _ => by positivity)
    (left.add right) (.of_forall fun x => ?_)) (ballVolume_pos m).le, fun ht rim =>
      congrArg _ (integral_congr_ae (.of_forall fun x => ?_))⟩ <;>
    simp only [indicator, mem_Ioi, mem_Ici, sub_le_sub_iff_left, ← not_lt (a := a)] <;> split_ifs
  --> x : ℝ;  h✝ : a < x  ⊢ √(min (Q ^ 2 - x ^ 2) (R ^ 2 - (t - x) ^ 2)) ^ m ≤ √(Q ^ 2 - x ^ 2) ^ m + 0
  · grw [min_le_left, add_zero]
  --> x : ℝ;  h✝ : ¬a < x
  --> ⊢ √(min (Q ^ 2 - x ^ 2) (R ^ 2 - (t - x) ^ 2)) ^ m ≤ 0 + √(R ^ 2 - (t - x) ^ 2) ^ m
  · grw [min_le_right, zero_add]
  --> ht : 0 ≤ t;  rim : 2 * t * a = t ^ 2 + Q ^ 2 - R ^ 2;  x : ℝ;  h✝ : a < x
  --> ⊢ √(min (Q ^ 2 - x ^ 2) (R ^ 2 - (t - x) ^ 2)) ^ m = √(Q ^ 2 - x ^ 2) ^ m + 0
  · rw [min_eq_left (by nlinarith), add_zero]
  --> ht : 0 ≤ t;  rim : 2 * t * a = t ^ 2 + Q ^ 2 - R ^ 2;  x : ℝ;  h✝ : ¬a < x
  --> ⊢ √(min (Q ^ 2 - x ^ 2) (R ^ 2 - (t - x) ^ 2)) ^ m = 0 + √(R ^ 2 - (t - x) ^ 2) ^ m
  · rw [min_eq_right (by nlinarith), zero_add]

/-- The law of cosines gives the height of that rim. -/
theorem lens_eq_caps (ht : 0 < t) : lens m Q R t = cap m Q ((t ^ 2 + Q ^ 2 - R ^ 2) / (2 * t)) +
    cap m R (t - (t ^ 2 + Q ^ 2 - R ^ 2) / (2 * t)) :=
  (lens_le_caps _).2 ht.le (by field_simp)

/-- One ball may lie inside the other. -/
theorem lens_of_le (hQ : 0 ≤ Q) (hR : 0 ≤ R) (ht : 0 ≤ t) (near : t ≤ |Q - R|) :
    lens m Q R t = ballVolume (m + 1) * min Q R ^ (m + 1) := by
  obtain ⟨p, rfl⟩ := exists_norm_eq (Point (m + 1)) ht
  --> p : Point (m + 1);  ht : 0 ≤ ‖p‖;  near : ‖p‖ ≤ |Q - R|
  --> ⊢ lens m Q R ‖p‖ = ballVolume (m + 1) * min Q R ^ (m + 1)
  rw [← volume_inter hQ hR]
  --> ⊢ volume.real (closedBall 0 Q ∩ closedBall p R) = ballVolume (m + 1) * min Q R ^ (m + 1)
  rcases le_total Q R with le | le
  --> le : Q ≤ R
  · rw [inter_eq_left.2 (closedBall_subset_closedBall' (by simp; grind)), volume_closedBall _ hQ,
      min_eq_left le]
  --> le : R ≤ Q
  · rw [inter_eq_right.2 (closedBall_subset_closedBall' (by simp; grind)), volume_closedBall _ hR,
      min_eq_right le]

/-- Or they may not meet. -/
theorem lens_of_ge (hQ : 0 ≤ Q) (hR : 0 ≤ R) (far : Q + R ≤ t) : lens m Q R t = 0 := by
  have zero (x) : min (Q ^ 2 - x ^ 2) (R ^ 2 - (t - x) ^ 2) ≤ 0 :=
    min_le_iff.2 ((le_total Q x).imp (fun _ => by nlinarith) fun _ => by nlinarith)
  simp [lens, sqrt_eq_zero'.2 (zero _), NeZero.ne]

/-- Balls share less as they move apart. -/
theorem lens_antitone (hQ : 0 ≤ Q) (hR : 0 ≤ R) (ht : 0 ≤ t) {u : ℝ} (le : t ≤ u) :
    lens m Q R u ≤ lens m Q R t := by
  rcases ht.eq_or_lt with rfl | pos
  --> ht : 0 ≤ 0;  le : 0 ≤ u  ⊢ lens m Q R u ≤ lens m Q R 0
  · obtain ⟨p, rfl⟩ := exists_norm_eq (Point (m + 1)) le
    --> p : Point (m + 1);  le : 0 ≤ ‖p‖  ⊢ lens m Q R ‖p‖ ≤ lens m Q R 0
    rw [lens_of_le hQ hR ht (abs_nonneg _), ← volume_inter hQ hR, min_def]
    --> ⊢ volume.real (closedBall 0 Q ∩ closedBall p R) ≤ ballVolume (m + 1) * (if Q ≤ R then Q else R) ^ (m + 1)
    split_ifs
    --> h✝ : Q ≤ R  ⊢ volume.real (closedBall 0 Q ∩ closedBall p R) ≤ ballVolume (m + 1) * Q ^ (m + 1)
    · exact volume_closedBall (0 : Point (m + 1)) hQ ▸
        measureReal_mono inter_subset_left measure_closedBall_lt_top.ne
    --> h✝ : ¬Q ≤ R  ⊢ volume.real (closedBall 0 Q ∩ closedBall p R) ≤ ballVolume (m + 1) * R ^ (m + 1)
    · exact volume_closedBall p hR ▸
        measureReal_mono inter_subset_right measure_closedBall_lt_top.ne
  --> pos : 0 < t
  · rw [lens_eq_caps pos]
    --> ⊢ lens m Q R u ≤ cap m Q ((t ^ 2 + Q ^ 2 - R ^ 2) / (2 * t)) + cap m R (t - (t ^ 2 + Q ^ 2 - R ^ 2) / (2 * t))
    exact (lens_le_caps _).1.trans (add_le_add_right (cap_antitone (by gcongr)) _)

end Jellium.Sea

end Sea.Balls

section Band.Ramps

/-! # Functions that are linear in `q²` between knots

Such a function is a sum of *ramps*, each of which falls from 1 to 0 between two knots. A ramp is
the difference of two *domes* `max (Q² - q²) 0`. The integral of a dome over any ball has a closed
form, in which a lens appears that has two more dimensions. -/

open MeasureTheory Metric Real Set

namespace Jellium.Band

open Sea

variable {d m n : ℕ} {A B Q R s t β : ℝ}

/-! ## Ramps -/

/-- This is 1 up to `A`, and falls linearly to 0 at `B`. -/
noncomputable def ramp (A B s : ℝ) : ℝ := (max (B - s) 0 - max (A - s) 0) / (B - A)

/-- A ramp lies between 0 and 1. -/
theorem ramp_mem (lt : A < B) (s : ℝ) : ramp A B s ∈ Icc 0 1 :=
  unitInterval.div_mem (by grind) (by grind) (by grind)

/-- A dome is integrable, since it vanishes outside a ball. -/
theorem integrable_dome (A : ℝ) : Integrable fun q : Point d => max (A - ‖q‖ ^ 2) 0 :=
  Continuous.integrable_of_hasCompactSupport (by fun_prop) <|
    .intro (isCompact_closedBall 0 √A) fun _ out =>
      max_eq_right (sub_nonpos.2 (sqrt_le_iff.1 (le_of_lt (by simpa using out))).2)

/-- So is a ramp. -/
theorem integrable_ramp (A B : ℝ) : Integrable fun q : Point d => ramp A B (‖q‖ ^ 2) :=
  ((integrable_dome B).sub (integrable_dome A)).div_const _

/-- This is 1 up to `A`, and then decays at the rate `β`. -/
noncomputable def fade (β A s : ℝ) : ℝ := exp (-β * max (s - A) 0)

/-- It lies below a Gaussian, whose integral is a few times the volume within the last knot. -/
theorem integral_fade_le (hA : 0 < A) (fast : 1 ≤ β * A) :
    Integrable (fun q : Point d => fade β A (‖q‖ ^ 2)) ∧
      ∫ q : Point d, fade β A (‖q‖ ^ 2) ≤ exp 1 * √(π * A) ^ d := by
  have eq : ∫ q : Point d, exp 1 * exp (-A⁻¹ * ‖q‖ ^ 2) = exp 1 * √(π * A) ^ d := by
    rw [integral_const_mul, GaussianFourier.integral_rexp_neg_mul_sq_norm (inv_pos.2 hA),
      rpow_div_two_eq_sqrt _ (by positivity)]
    --> ⊢ rexp 1 * √(π / A⁻¹) ^ ↑(Module.finrank ℝ (Point d)) = rexp 1 * √(π * A) ^ d
    simp
  have bound := Integrable.of_integral_ne_zero (eq.trans_ne (by positivity))
  --> bound : Integrable (fun a => rexp 1 * rexp (-A⁻¹ * ‖a‖ ^ 2)) volume
  have le (q : Point d) : fade β A (‖q‖ ^ 2) ≤ exp 1 * exp (-A⁻¹ * ‖q‖ ^ 2) := by
    grw [fade, ← exp_add, ← (inv_le_iff_one_le_mul₀ hA).2 fast, neg_mul, ← le_max_left]
    --> ⊢ rexp (-(A⁻¹ * (‖q‖ ^ 2 - A))) ≤ rexp (1 + -A⁻¹ * ‖q‖ ^ 2)
    exact exp_le_exp.2 (le_of_eq (by field))
  have int : Integrable fun q : Point d => fade β A (‖q‖ ^ 2) :=
    bound.mono' (by unfold fade; fun_prop) (.of_forall fun q => (abs_exp _).trans_le (le q))
  exact ⟨int, eq ▸ integral_mono int bound le⟩

/-- The function that has the values `y j` at the knots `S j`, and fades after the knot `n`. -/
noncomputable def interpolate (S : ℕ → ℝ) (n : ℕ) (β s : ℝ) : (ℕ → ℝ) →ₗ[ℝ] ℝ :=
  ∑ j ∈ .range n, ramp (S j) (S (j + 1)) s • (.proj j - .proj (j + 1)) + fade β (S n) s • .proj n

/-- Each ramp has the height by which the function falls between its two knots. -/
theorem interpolate_apply (S y : ℕ → ℝ) : interpolate S n β s y =
    ∑ j ∈ .range n, ramp (S j) (S (j + 1)) s * (y j - y (j + 1)) + fade β (S n) s * y n := by
  simp [interpolate]

/-- A point is between two knots, or after the last. -/
theorem interpolate_cases {S : ℕ → ℝ} (sorted : ∀ j < n, S j < S (j + 1)) (le : S 0 ≤ s) (β : ℝ) :
    (S n ≤ s ∧ ∀ y, interpolate S n β s y = exp (-β * (s - S n)) * y n) ∨
      ∃ j < n, ∃ t ∈ Ico (0 : ℝ) 1, s = S j + t * (S (j + 1) - S j) ∧
        ∀ y, interpolate S n β s y = y j + t * (y (j + 1) - y j) := by
  let part (n) (y : ℕ → ℝ) := ∑ j ∈ .range n, ramp (S j) (S (j + 1)) s * (y j - y (j + 1))
  suffices (S n ≤ s ∧ ∀ y, part n y = 0) ∨ s ≤ S n ∧ ∃ j < n, ∃ t ∈ Ico (0 : ℝ) 1,
      s = S j + t * (S (j + 1) - S j) ∧ ∀ y, part n y + y n = y j + t * (y (j + 1) - y j) by
    --> this : (S n ≤ s ∧ ∀ (y : ℕ → ℝ), part n y = 0) ∨ s ≤ S n ∧ ∃ j < n, ∃ t ∈ Ico 0 1, s = S j + t * (S (j + 1) - S j) ∧ ∀ (y : ℕ → ℝ), part n y + y n = y j + t * (y (j + 1) - y j)
    refine this.imp ?_ ?_ <;> rintro ⟨side, h⟩ <;> simpa [interpolate_apply, fade, side] using h
  induction n with
  --> sorted : ∀ j < 0, S j < S (j + 1)
  --> ⊢ (S 0 ≤ s ∧ ∀ (y : ℕ → ℝ), part 0 y = 0) ∨ s ≤ S 0 ∧ ∃ j < 0, ∃ t ∈ Ico 0 1, s = S j + t * (S (j + 1) - S j) ∧ ∀ (y : ℕ → ℝ), part 0 y + y 0 = y j + t * (y (j + 1) - y j)
  | zero => simp [part, le]
  | succ n ih =>
    --> ih : (∀ j < n, S j < S (j + 1)) → (S n ≤ s ∧ ∀ (y : ℕ → ℝ), part n y = 0) ∨ s ≤ S n ∧ ∃ j < n, ∃ t ∈ Ico 0 1, s = S j + t * (S (j + 1) - S j) ∧ ∀ (y : ℕ → ℝ), part n y + y n = y j + t * (y (j + 1) - y j)
    --> sorted : ∀ j < n + 1, S j < S (j + 1)
    --> ⊢ (S (n + 1) ≤ s ∧ ∀ (y : ℕ → ℝ), part (n + 1) y = 0) ∨ s ≤ S (n + 1) ∧ ∃ j < n + 1, ∃ t ∈ Ico 0 1, s = S j + t * (S (j + 1) - S j) ∧ ∀ (y : ℕ → ℝ), part (n + 1) y + y (n + 1) = y j + t * (y (j + 1) - y j)
    have lt := sorted n n.lt_succ_self
    --> lt : S n < S (n + 1)
    simp only [part, Finset.sum_range_succ, ramp.eq_1 (S n)] at ih ⊢
    --> ih : (∀ j < n, S j < S (j + 1)) → (S n ≤ s ∧ ∀ (y : ℕ → ℝ), ∑ j ∈ Finset.range n, ramp (S j) (S (j + 1)) s * (y j - y (j + 1)) = 0) ∨ s ≤ S n ∧ ∃ j < n, ∃ t ∈ Ico 0 1, s = S j + t * (S (j + 1) - S j) ∧ ∀ (y : ℕ → ℝ), ∑ j ∈ Finset.range n, ramp (S j) (S (j + 1)) s * (y j - y (j + 1)) + y n = y j + t * (y (j + 1) - y j)
    --> ⊢ (long)
    obtain ⟨after, zero⟩ | ⟨before, j, hj, t, ht, eq, value⟩ := ih fun j hj => sorted j (by omega)
    --> after : S n ≤ s
    --> zero : ∀ (y : ℕ → ℝ), ∑ j ∈ Finset.range n, ramp (S j) (S (j + 1)) s * (y j - y (j + 1)) = 0
    --> ⊢ (long)
    · refine (le_or_gt (S (n + 1)) s).imp (fun h => by simp [zero, h, after]) fun h =>
        ⟨h.le, n, by omega, (s - S n) / (S (n + 1) - S n), ⟨by bound, by bound⟩, by grind, ?_⟩
      --> h : s < S (n + 1)
      --> ⊢ ∀ (y : ℕ → ℝ), ∑ x ∈ Finset.range n, ramp (S x) (S (x + 1)) s * (y x - y (x + 1)) + (max (S (n + 1) - s) 0 - max (S n - s) 0) / (S (n + 1) - S n) * (y n - y (n + 1)) + y (n + 1) = y n + (s - S n) / (S (n + 1) - S n) * (y (n + 1) - y n)
      simp only [zero]
      --> ⊢ ∀ (y : ℕ → ℝ), 0 + … + y (n + 1) = …
      grind
    --> before : s ≤ S n;  j : ℕ;  hj : j < n;  t : ℝ;  ht : t ∈ Ico 0 1
    --> eq : s = S j + t * (S (j + 1) - S j)
    --> value : ∀ (y : ℕ → ℝ), ∑ j ∈ Finset.range n, ramp (S j) (S (j + 1)) s * (y j - y (j + 1)) + y n = y j + t * (y (j + 1) - y j)
    --> ⊢ (long)
    · exact .inr ⟨by linarith, j, by omega, t, ht, eq, fun y => by rw [← value]; /-> y : ℕ → ℝ  ⊢ ∑ x ∈ Finset.range n, ramp (S x) (S (x + 1)) s * (y x - y (x + 1)) + (max (S (n + 1) - s) 0 - max (S n - s) 0) / (S (n + 1) - S n) * (y n - y (n + 1)) + y (n + 1) = ∑ j ∈ Finset.range n, ramp (S j) (S (j + 1)) s * (y j - y (j + 1)) + y n -/ grind⟩

/-! ## Their integrals over balls -/

/-- A ramp is a mean of balls, so less of it lies in a ball that is further away. -/
theorem integral_ramp_le (two : 2 ≤ d) (hA : 0 ≤ A) (lt : A < B) (hR : 0 ≤ R) {p k : Point d}
    (le : ‖p‖ ≤ ‖k‖) :
    ∫ q in closedBall k R, ramp A B (‖q‖ ^ 2) ≤ ∫ q in closedBall p R, ramp A B (‖q‖ ^ 2) := by
  obtain ⟨m, rfl, _⟩ : ∃ m, d = m + 1 ∧ NeZero m := ⟨d - 1, by omega, ⟨by omega⟩⟩
  --> ⊢ ∫ (q : Point (m + 1)) in closedBall k R, ramp A B (‖q‖ ^ 2) ≤ ∫ (q : Point (m + 1)) in closedBall p R, ramp A B (‖q‖ ^ 2)
  have nonneg (q : Point (m + 1)) := (ramp_mem lt (‖q‖ ^ 2)).1
  --> nonneg : ∀ (q : Point (m + 1)), 0 ≤ ramp A B (‖q‖ ^ 2)
  have layers (p : Point (m + 1)) :=
    have int := (integrable_ramp A B).restrict (s := closedBall p R)
    (ofReal_integral_eq_lintegral_ofReal int (.of_forall nonneg)).trans
      (lintegral_eq_lintegral_meas_le _ (.of_forall nonneg) int.aemeasurable)
  --> layers : ∀ (p : Point (m + 1)), ENNReal.ofReal (∫ (x : Point (m + 1)) in closedBall p R, ramp A B (‖x‖ ^ 2)) = ∫⁻ (t : ℝ) in Ioi 0, (volume.restrict (closedBall p R)) {a | t ≤ ramp A B (‖a‖ ^ 2)}
  rw [← ENNReal.ofReal_le_ofReal_iff (integral_nonneg nonneg), layers, layers]
  --> ⊢ ∫⁻ (t : ℝ) in Ioi 0, (volume.restrict (closedBall k R)) {a | t ≤ ramp A B (‖a‖ ^ 2)} ≤ ∫⁻ (t : ℝ) in Ioi 0, (volume.restrict (closedBall p R)) {a | t ≤ ramp A B (‖a‖ ^ 2)}
  refine setLIntegral_mono' measurableSet_Ioi fun t (pos : 0 < t) => ?_
  --> t : ℝ;  pos : 0 < t
  --> ⊢ (volume.restrict (closedBall k R)) {a | t ≤ ramp A B (‖a‖ ^ 2)} ≤ (volume.restrict (closedBall p R)) {a | t ≤ ramp A B (‖a‖ ^ 2)}
  rcases lt_or_ge 1 t with high | low
  --> high : 1 < t
  · simp [((ramp_mem lt _).2.trans_lt high).not_ge]
  --> low : t ≤ 1
  have : 0 < t * (B - A) ∧ t * (B - A) ≤ B - A := by constructor <;> nlinarith
  have ball : {q : Point (m + 1) | t ≤ ramp A B (‖q‖ ^ 2)} = closedBall 0 √(B - t * (B - A)) := by
    ext q
    --> q : Point (m + 1)  ⊢ q ∈ {q | t ≤ ramp A B (‖q‖ ^ 2)} ↔ q ∈ closedBall 0 √(B - t * (B - A))
    rw [mem_closedBall_zero_iff, le_sqrt (norm_nonneg _) (by linarith)]
    --> ⊢ q ∈ {q | t ≤ ramp A B (‖q‖ ^ 2)} ↔ ‖q‖ ^ 2 ≤ B - t * (B - A)
    exact (le_div_iff₀ (sub_pos.2 lt)).trans (by grind)
  have (p : Point (m + 1)) : Fact (volume (closedBall p R) < ⊤) := ⟨measure_closedBall_lt_top⟩
  rw [ball, ← ENNReal.toReal_le_toReal (measure_ne_top _ _) (measure_ne_top _ _)]
  --> ⊢ ((volume.restrict (closedBall k R)) (closedBall 0 √(B - t * (B - A)))).toReal ≤ ((volume.restrict (closedBall p R)) (closedBall 0 √(B - t * (B - A)))).toReal
  simp only [← measureReal_def, measureReal_restrict_apply measurableSet_closedBall,
    volume_inter (sqrt_nonneg _) hR]
  --> ⊢ lens m (√(B - t * (B - A))) R ‖k‖ ≤ lens m (√(B - t * (B - A))) R ‖p‖
  exact lens_antitone (sqrt_nonneg _) hR (norm_nonneg _) le

/-- We can integrate any continuous function of the height over a ball. -/
theorem integrable_mul_slice (m : ℕ) [NeZero m] (R : ℝ) {f : ℝ → ℝ}
    (cont : Continuous f := by fun_prop) : Integrable fun x => f x * √(R ^ 2 - x ^ 2) ^ m :=
  Continuous.integrable_of_hasCompactSupport (by fun_prop) <| .mul_left <|
    .intro (isCompact_closedBall 0 |R|) fun x out => slice_eq_zero (le_of_lt (by simpa using out))

variable [NeZero m]

/-- Where the ball has the lower dome of the two, they differ by a linear function. -/
theorem integral_dome (hR : 0 ≤ R) (p : Point (m + 1)) :
    ∫ q in closedBall p R, max (Q ^ 2 - ‖q‖ ^ 2) 0 = lens (m + 2) Q R ‖p‖ / π +
      ballVolume m * ∫ x, max (Q ^ 2 - R ^ 2 - ‖p‖ ^ 2 + 2 * ‖p‖ * x) 0 * √(R ^ 2 - x ^ 2) ^ m := by
  obtain ⟨U, preserving, near, far⟩ := exists_cylinder p
  --> U : ℝ × Point m → Point (m + 1);  preserving : MeasurePreserving U (volume.prod volume) volume
  --> near : ∀ (x : ℝ) (y : Point m), ‖U (x, y)‖ = √(x ^ 2 + ‖y‖ ^ 2)
  --> far : ∀ (x : ℝ) (y : Point m), dist (U (x, y)) p = √((‖p‖ - x) ^ 2 + ‖y‖ ^ 2)
  generalize ‖p‖ = t at far
  --> t : ℝ;  far : ∀ (x : ℝ) (y : Point m), dist (U (x, y)) p = √((t - x) ^ 2 + ‖y‖ ^ 2)
  --> ⊢ … = lens (m + 2) Q R t / π + ballVolume m * ∫ (x : ℝ), max (Q ^ 2 - R ^ 2 - t ^ 2 + 2 * t * x) 0 * √(R ^ 2 - x ^ 2) ^ m
  have int := (integrable_dome (Q ^ 2)).indicator (measurableSet_closedBall (x := p) (ε := R))
  --> int : Integrable ((closedBall p R).indicator fun q => max (Q ^ 2 - ‖q‖ ^ 2) 0) volume
  have both : Integrable fun x => √(min (Q ^ 2 - x ^ 2) (R ^ 2 - (t - x) ^ 2)) ^ (m + 2) :=
    (integrable_slice (m + 2) Q).mono' (by fun_prop) <| .of_forall fun x => by
      --> x : ℝ  ⊢ ‖√(min (Q ^ 2 - x ^ 2) (R ^ 2 - (t - x) ^ 2)) ^ (m + 2)‖ ≤ √(Q ^ 2 - x ^ 2) ^ (m + 2)
      grw [norm_of_nonneg (by positivity), min_le_left]
  rw [← integral_indicator measurableSet_closedBall, ← preserving.map_eq,
    integral_map preserving.aemeasurable (preserving.map_eq.symm ▸ int.1),
    ← integral_sub_left_eq_self _ volume t, lens, ← integral_const_mul, ← integral_const_mul,
    ← integral_div, ← integral_add (by fun_prop) (((integrable_mul_slice m R
      (f := fun x => max (Q ^ 2 - R ^ 2 - t ^ 2 + 2 * t * x) 0)).comp_sub_left t).const_mul _)]
  --> ⊢ ∫ (x : ℝ × Point m), (closedBall p R).indicator (fun q => max (Q ^ 2 - ‖q‖ ^ 2) 0) (U x) ∂volume.prod volume = ∫ (a : ℝ), ballVolume (m + 2) * √(min (Q ^ 2 - a ^ 2) (R ^ 2 - (t - a) ^ 2)) ^ (m + 2) / π + ballVolume m * (max (Q ^ 2 - R ^ 2 - t ^ 2 + 2 * t * (t - a)) 0 * √(R ^ 2 - (t - a) ^ 2) ^ m)
  refine (integral_prod _ (preserving.integrable_comp_of_integrable int)).trans
    (integral_congr_ae (.of_forall fun x => ?_))
  -- Across the axis, each slice is again a dome over a ball, and the two have the same centre.
  --> x : ℝ
  --> ⊢ (fun x => ∫ (y : Point m), (((closedBall p R).indicator fun q => max (Q ^ 2 - ‖q‖ ^ 2) 0) ∘ U) (x, y)) x = (fun a => …) x
  trans 2 * filling m ((Q ^ 2 - x ^ 2) / 2) √(R ^ 2 - (t - x) ^ 2)
  --> ⊢ … = 2 * filling m ((Q ^ 2 - x ^ 2) / 2) √(R ^ 2 - (t - x) ^ 2)
  · rw [← integral_closedBall_depth _ (sqrt_nonneg _), ← integral_const_mul,
      ← integral_indicator measurableSet_closedBall]
    --> ⊢ … = ∫ (x_1 : Point m), (closedBall 0 √(R ^ 2 - (t - x) ^ 2)).indicator (fun a => 2 * max ((Q ^ 2 - x ^ 2) / 2 - ‖a‖ ^ 2 / 2) 0) x_1
    refine integral_congr_ae ((volume.ae_ne (0 : Point m)).mono fun y ne => ?_)
    --> y : Point m;  ne : y ≠ 0  ⊢ (fun y => …) y = … … y
    simp (disch := positivity) only [Function.comp_apply, indicator, mem_closedBall,
      dist_zero_right, near, far, le_sqrt' (norm_pos_iff.2 ne), sqrt_le_left, sq_sqrt]
    --> ⊢ (if (t - x) ^ 2 + ‖y‖ ^ 2 ≤ R ^ 2 then max (Q ^ 2 - (x ^ 2 + ‖y‖ ^ 2)) 0 else 0) = if ‖y‖ ^ 2 ≤ R ^ 2 - (t - x) ^ 2 then 2 * max ((Q ^ 2 - x ^ 2) / 2 - ‖y‖ ^ 2 / 2) 0 else 0
    grind
  --> ⊢ 2 * filling m ((Q ^ 2 - x ^ 2) / 2) √(R ^ 2 - (t - x) ^ 2) = …
  simp only [filling, mul_div_cancel₀ _ (two_ne_zero' ℝ), ← sqrt_monotone.map_min,
    ballVolume_add_two]
  --> ⊢ 2 * (ballVolume m * √(min (R ^ 2 - (t - x) ^ 2) (Q ^ 2 - x ^ 2)) ^ m * ((Q ^ 2 - x ^ 2) / 2 - ↑m / (↑m + 2) * √(min (R ^ 2 - (t - x) ^ 2) (Q ^ 2 - x ^ 2)) ^ 2 / 2)) = 2 * π / (↑m + 2) * ballVolume m * √(min (Q ^ 2 - x ^ 2) (R ^ 2 - (t - x) ^ 2)) ^ (m + 2) / π + ballVolume m * (max (Q ^ 2 - R ^ 2 - t ^ 2 + 2 * t * (t - x)) 0 * √(R ^ 2 - (t - x) ^ 2) ^ m)
  rw [show Q ^ 2 - R ^ 2 - t ^ 2 + 2 * t * (t - x) = Q ^ 2 - x ^ 2 - (R ^ 2 - (t - x) ^ 2) by ring]
  --> ⊢ … = … + ballVolume m * (max (Q ^ 2 - x ^ 2 - (R ^ 2 - (t - x) ^ 2)) 0 * √(R ^ 2 - (t - x) ^ 2) ^ m)
  generalize Q ^ 2 - x ^ 2 = A, R ^ 2 - (t - x) ^ 2 = B
  --> A B : ℝ
  --> ⊢ 2 * (ballVolume m * √(min B A) ^ m * (A / 2 - ↑m / (↑m + 2) * √(min B A) ^ 2 / 2)) = 2 * π / (↑m + 2) * ballVolume m * √(min A B) ^ (m + 2) / π + ballVolume m * (max (A - B) 0 * √B ^ m)
  have root (C : ℝ) : √C ^ m * √C ^ 2 = √C ^ m * C := by
    rcases le_total C 0 with h | h <;> simp [sqrt_eq_zero'.2, NeZero.ne, h]
  rcases le_total A B with le | le
  --> le : A ≤ B
  · linear_combination (norm := (simp [le]; field)) -ballVolume m * root A
  --> le : B ≤ A
  · linear_combination (norm := (simp [le]; field)) -ballVolume m * root B

/-- The positive part of a linear function in a ball, if it begins at the height `c`. -/
theorem integral_tilt {c : ℝ} (le : |c| ≤ R)
    (sign : ∀ x, |x| < R → (c < x → 0 ≤ A + B * x) ∧ (x ≤ c → A + B * x ≤ 0)) :
    ballVolume m * ∫ x, max (A + B * x) 0 * √(R ^ 2 - x ^ 2) ^ m =
      A * cap m R c + B * (ballVolume m * (√(R ^ 2 - c ^ 2) ^ (m + 2) / (m + 2))) := by
  have int := integrable_mul_slice m R (f := fun x => x)
  --> int : Integrable (fun x => x * √(R ^ 2 - x ^ 2) ^ m) volume
  have moment : ∫ x in Ioi c, x * √(R ^ 2 - x ^ 2) ^ m = √(R ^ 2 - c ^ 2) ^ (m + 2) / (m + 2) := by
    rw [← intervalIntegral.integral_interval_add_Ioi (b := R) int.integrableOn int.integrableOn,
      setIntegral_eq_zero_of_forall_eq_zero fun x hx => by rw [slice_eq_zero (by grind), mul_zero],
      intervalIntegral.integral_eq_sub_of_hasDerivAt_of_le
        (f := fun x => -(√(R ^ 2 - x ^ 2) ^ (m + 2) / (m + 2))) (le_of_abs_le le) (by fun_prop)
        (fun x hx => ?_) int.intervalIntegrable]
    --> ⊢ -(√(R ^ 2 - R ^ 2) ^ (m + 2) / (↑m + 2)) - -(√(R ^ 2 - c ^ 2) ^ (m + 2) / (↑m + 2)) + 0 = …
    · simp
    --> x : ℝ;  hx : x ∈ Ioo c R
    --> ⊢ HasDerivAt (fun x => -(√(R ^ 2 - x ^ 2) ^ (m + 2) / (↑m + 2))) (x * √(R ^ 2 - x ^ 2) ^ m) x
    have pos : 0 < R ^ 2 - x ^ 2 := sub_pos.2 (sq_lt_sq.2 (by grind))
    apply (((((hasDerivAt_pow 2 x).const_sub _).sqrt pos.ne').pow _).div_const _).neg.congr_deriv
    --> ⊢ -(↑(m + 2) * √(R ^ 2 - x ^ 2) ^ (m + 2 - 1) * (-(↑2 * x ^ (2 - 1)) / (2 * √(R ^ 2 - x ^ 2))) / (↑m + 2)) = x * √(R ^ 2 - x ^ 2) ^ m
    simp [pow_succ _ m, field]
  have := integrable_slice m R
  --> this : Integrable (fun x => √(R ^ 2 - x ^ 2) ^ m) volume
  rw [cap, ← moment, mul_left_comm A, mul_left_comm B, ← mul_add, ← integral_const_mul A,
    ← integral_const_mul B, ← integral_add (this.restrict.const_mul A) (int.restrict.const_mul B),
    ← integral_indicator measurableSet_Ioi]
  --> ⊢ … = ballVolume m * ∫ (x : ℝ), (Ioi c).indicator (fun a => A * √(R ^ 2 - a ^ 2) ^ m + B * (a * √(R ^ 2 - a ^ 2) ^ m)) x
  congr 2 with x
  --> x : ℝ
  --> ⊢ max (A + B * x) 0 * √(R ^ 2 - x ^ 2) ^ m = (Ioi c).indicator (fun a => A * √(R ^ 2 - a ^ 2) ^ m + B * (a * √(R ^ 2 - a ^ 2) ^ m)) x
  have := slice_eq_zero (m := m) (R := R) (x := x)
  --> this : |R| ≤ |x| → √(R ^ 2 - x ^ 2) ^ m = 0
  simp only [indicator, mem_Ioi]
  --> ⊢ … = if c < x then A * √(R ^ 2 - x ^ 2) ^ m + B * (x * √(R ^ 2 - x ^ 2) ^ m) else 0
  generalize √(R ^ 2 - x ^ 2) ^ m = w at this
  --> w : ℝ;  this : |R| ≤ |x| → w = 0  ⊢ max (A + B * x) 0 * w = if c < x then A * w + B * (x * w) else 0
  grind [sign x]

end Jellium.Band

end Band.Ramps

/-! # Part 7. Reading the sum rules' certificate

What remains is to choose the weights, and to check a few inequalities in one variable. The sections
named `Facts` are best read beside `numerics.py`, whose functions Lean sees under the same names.
-/

section SumRule.Gaussian

/-! # Weights that are sums of Gaussians

If the weight and the potential are sums of Gaussians, then so is the `spring`, up to polynomial
factors. The dimension is just a parameter in these formulas. They all come from one integration by
parts, which is known as Stein's identity. -/

open Finset MeasureTheory Real
open scoped RealInnerProductSpace SchwartzMap Nat

namespace Jellium.SumRule

open Ground

variable {d : ℕ} {a b : ℝ} (ha : 0 < a) (hb : 0 < b) (k p q r : Point d) {f : Point d → ℝ}
  {f' : Point d → Point d →L[ℝ] ℝ}

/-! ## One Gaussian -/

/-- The Gaussian `exp (-a r²)`. We call `a` its *rate*. -/
noncomputable def gaussian : 𝓢(Point d, ℝ) :=
  have growth : (fun r : Point d => -a * ‖r‖ ^ 2).HasTemperateGrowth := by fun_prop
  { toFun := exp ∘ fun r => -a * ‖r‖ ^ 2
    smooth' := growth.1.exp
    decay' k n := by
      --> ⊢ ∃ C, ∀ (x : Point d), ‖x‖ ^ k * ‖iteratedFDeriv ℝ n (rexp ∘ fun r => -a * ‖r‖ ^ 2) x‖ ≤ C
      obtain ⟨l, C, hC, le⟩ := growth.norm_iteratedFDeriv_le_uniform n
      --> l : ℕ;  C : ℝ;  hC : 0 ≤ C
      --> le : ∀ N ≤ n, ∀ (x : Point d), ‖iteratedFDeriv ℝ N (fun r => -a * ‖r‖ ^ 2) x‖ ≤ C * (1 + ‖x‖) ^ l
      refine ⟨n ! * exp (n * C + (k + n * l) ^ 2 / (4 * a)), fun r => ?_⟩
      --> ⊢ ‖r‖ ^ k * ‖iteratedFDeriv ℝ n (rexp ∘ fun r => -a * ‖r‖ ^ 2) r‖ ≤ ↑n ! * rexp (↑n * C + (↑k + ↑n * ↑l) ^ 2 / (4 * a))
      have lt (x : ℝ) : x ≤ exp x := by linarith [add_one_le_exp x]
      -- Each derivative brings down a polynomial, which is below an exponential.
      have chain := norm_iteratedFDeriv_comp_le (n := n) contDiff_exp growth.1 (mod_cast le_top) r
        (C := exp (-a * ‖r‖ ^ 2)) (D := exp (C + l * ‖r‖))
        (by simp [norm_iteratedFDeriv_eq_norm_iteratedDeriv, iteratedDeriv_eq_iterate])
        fun i pos hi => by
          --> i : ℕ;  pos : 1 ≤ i;  hi : i ≤ n
          --> ⊢ ‖iteratedFDeriv ℝ i (fun r => -a * ‖r‖ ^ 2) r‖ ≤ rexp (C + ↑l * ‖r‖) ^ i
          grw [le i hi, ← le_self_pow₀ (one_le_exp (by positivity)) (by omega : i ≠ 0), exp_add,
            exp_nat_mul, ← lt C, add_comm, add_one_le_exp]
      --> chain : ‖iteratedFDeriv ℝ n (rexp ∘ fun r => -a * ‖r‖ ^ 2) r‖ ≤ ↑n ! * rexp (-a * ‖r‖ ^ 2) * rexp (C + ↑l * ‖r‖) ^ n
      grw [chain, pow_le_pow_left₀ (norm_nonneg r) (lt _) k, mul_assoc, mul_left_comm]
      --> ⊢ ↑n ! * (rexp ‖r‖ ^ k * (rexp (-a * ‖r‖ ^ 2) * rexp (C + ↑l * ‖r‖) ^ n)) ≤ …
      simp only [← exp_nat_mul, ← exp_add]
      --> ⊢ ↑n ! * rexp (↑k * ‖r‖ + (-a * ‖r‖ ^ 2 + ↑n * (C + ↑l * ‖r‖))) ≤ …
      gcongr _ * exp ?_
      --> ⊢ ↑k * ‖r‖ + (-a * ‖r‖ ^ 2 + ↑n * (C + ↑l * ‖r‖)) ≤ ↑n * C + (↑k + ↑n * ↑l) ^ 2 / (4 * a)
      field_simp
      --> ⊢ a * (↑k * ‖r‖ + (-(‖r‖ ^ 2 * a) + ↑n * (C + ‖r‖ * ↑l))) * 4 ≤ a * ↑n * C * 4 + (↑k + ↑n * ↑l) ^ 2
      linarith [sq_nonneg (2 * a * ‖r‖ - (k + n * l))] }

/-- The value of a Gaussian. -/
theorem gaussian_apply : gaussian ha r = exp (-a * ‖r‖ ^ 2) := rfl

/-- Its derivative along `p`. -/
theorem fderiv_gaussian : fderiv ℝ (gaussian ha) r p = -2 * a * ⟪p, r⟫ * gaussian ha r := by
  have : HasFDerivAt (gaussian ha) _ r := ((hasFDerivAt_id r).norm_sq.const_mul (-a)).exp
  --> this : HasFDerivAt (⇑(gaussian ha)) (rexp (-a * ‖id r‖ ^ 2) • -a • 2 • (innerSL ℝ) (id r) ∘SL ContinuousLinearMap.id ℝ (Point d)) r
  simp [this.fderiv, gaussian_apply, real_inner_comm p, field]

/-- The second derivative of a Gaussian along `k`. -/
theorem deriv_deriv_gaussian : ∂[k] (∂[k] (.ofSchwartz (gaussian ha))) r =
    (4 * a ^ 2 * ⟪k, r⟫ ^ 2 - 2 * a * ‖k‖ ^ 2) * gaussian ha r := by
  have := (((innerSL ℝ k).hasFDerivAt.const_mul (-2 * a)).mul ((gaussian ha).hasFDerivAt r))
    |>.congr_of_eventuallyEq (.of_forall (fderiv_gaussian ha k))
  --> this : HasFDerivAt (fun x => (fderiv ℝ (⇑(gaussian ha)) x) k) ((-2 * a * ((innerSL ℝ) k) r) • fderiv ℝ (⇑(gaussian ha)) r + (gaussian ha) r • (-2 * a) • (innerSL ℝ) k) r
  refine congr($(this.fderiv) k).trans ?_
  --> ⊢ ((-2 * a * ((innerSL ℝ) k) r) • fderiv ℝ (⇑(gaussian ha)) r + (gaussian ha) r • (-2 * a) • (innerSL ℝ) k) k = …
  simp [fderiv_gaussian]
  --> ⊢ 2 * a * ⟪k, r⟫ * (2 * a * ⟪k, r⟫ * (gaussian ha) r) + -((gaussian ha) r * (2 * a * ‖k‖ ^ 2)) = …
  ring

/-- The spectrum of that Gaussian: the normal distribution with the variance `2 a`. -/
noncomputable def normal : 𝓢(Point d, ℝ) :=
  (√(4 * π * a) ^ d)⁻¹ • gaussian (a := 1 / (4 * a)) (by positivity)

/-- The Fourier transform of a Gaussian is a normal distribution. -/
theorem hasSpectrum_normal : HasSpectrum (d := d) (gaussian ha) (normal ha) := by
  convert (hasSpectrum_gaussian (b := 1 / (4 * a)) (by positivity)).const_mul
    (√(4 * π * a) ^ d)⁻¹ using 1
  --> ⊢ ⇑(gaussian ha) = fun r => (√(4 * π * a) ^ d)⁻¹ * (√(π / (1 / (4 * a))) ^ d * rexp (-‖r‖ ^ 2 / (4 * (1 / (4 * a)))))
  · ext r
    --> r : Point d
    --> ⊢ (gaussian ha) r = (√(4 * π * a) ^ d)⁻¹ * (√(π / (1 / (4 * a))) ^ d * rexp (-‖r‖ ^ 2 / (4 * (1 / (4 * a)))))
    rw [gaussian_apply]
    --> ⊢ rexp (-a * ‖r‖ ^ 2) = …
    field_simp
  --> ⊢ ⇑(normal ha) = fun k => (√(4 * π * a) ^ d)⁻¹ * rexp (-(1 / (4 * a)) * ‖k‖ ^ 2)
  · rfl

/-- A normal distribution has the total weight 1. -/
theorem integral_normal : ∫ k : Point d, normal ha k = 1 := by
  simpa [gaussian_apply] using ((hasSpectrum_normal (d := d) ha).eq 0).symm

/-! ## Means of a normal variable -/

/-- If all derivatives of `f` grow at most as powers, then so do those of its slope along `p`. -/
theorem hasTemperateGrowth_deriv (deriv : ∀ k, HasFDerivAt f (f' k) k) (hf : f.HasTemperateGrowth) :
    (f' · p).HasTemperateGrowth := by
  obtain rfl : fderiv ℝ f = f' := funext fun k => (deriv k).fderiv
  --> ⊢ Function.HasTemperateGrowth fun x => (fderiv ℝ f x) p
  exact (ContinuousLinearMap.apply ℝ ℝ p).hasTemperateGrowth.comp
    ⟨hf.1.fderiv_right le_rfl, fun n => by simpa [norm_iteratedFDeriv_fderiv] using hf.2 (n + 1)⟩

/-- The component of `k` along `p` has the gradient `p`. -/
theorem hasFDerivAt_inner_const : HasFDerivAt (⟪·, p⟫) (innerSL ℝ p) k :=
  (innerSL ℝ p).hasFDerivAt.congr_of_eventuallyEq (.of_forall (real_inner_comm p))

/-- **Stein's identity.** -/
theorem integral_normal_inner (deriv : ∀ k, HasFDerivAt f (f' k) k)
    (hf : f.HasTemperateGrowth := by fun_prop) :
    ∫ k, normal ha k * (⟪k, p⟫ * f k) = 2 * a * ∫ k, normal ha k * f' k p := by
  have parts : ∫ k, normal ha k * f' k p = -∫ k, fderiv ℝ (normal ha) k p * f k :=
    integral_bilinear_hasFDerivAt_right_eq_neg_left_of_integrable (B := .mul ℝ ℝ)
      (integrable_schwartz_mul (LineDeriv.lineDerivOp p (normal (d := d) ha)) hf)
      (integrable_schwartz_mul _ (hasTemperateGrowth_deriv p deriv hf))
      (integrable_schwartz_mul _ hf) (fun k _ => (normal ha).hasFDerivAt k) fun k _ => deriv k
  rw [parts, ← integral_neg, ← integral_const_mul]
  --> ⊢ … = ∫ (a_1 : Point d), 2 * a * -((fderiv ℝ (⇑(normal ha)) a_1) p * f a_1)
  congr with k
  --> k : Point d  ⊢ (normal ha) k * (⟪k, p⟫ * f k) = 2 * a * -((fderiv ℝ (⇑(normal ha)) k) p * f k)
  simp only [normal, FunLike.coe_smul, fderiv_const_smul_field, Pi.smul_apply, smul_eq_mul,
    fderiv_gaussian, real_inner_comm p]
  --> ⊢ (√(4 * π * a) ^ d)⁻¹ * (gaussian ⋯) k * (⟪p, k⟫ * f k) = 2 * a * -((√(4 * π * a) ^ d)⁻¹ * (-2 * (1 / (4 * a)) * ⟪p, k⟫ * (gaussian ⋯) k) * f k)
  field

/-- The same, summed over the axes. -/
theorem integral_normal_norm_sq (deriv : ∀ k, HasFDerivAt f (f' k) k)
    (hf : f.HasTemperateGrowth := by fun_prop) : ∫ k, normal ha k * (‖k‖ ^ 2 * f k) =
      2 * a * (d * (∫ k, normal ha k * f k) + ∫ k, normal ha k * f' k k) := by
  let e := EuclideanSpace.basisFun (Fin d) ℝ
  have growth (p) := hasTemperateGrowth_deriv p deriv hf
  --> growth : ∀ (p : Point d), Function.HasTemperateGrowth fun x => (f' x) p
  have radial (k) : f' k k = ∑ i, ⟪k, e i⟫ * f' k (e i) := by
    simpa [real_inner_comm k] using congr(f' k $(e.sum_repr' k)).symm
  have each (i) := integral_normal_inner ha (e i) fun k =>
    (hasFDerivAt_inner_const k (e i)).fun_mul (deriv k)
  --> each : ∀ (i : Fin d), ∫ (k : Point d), (normal ha) k * (⟪k, e i⟫ * (⟪k, e i⟫ * f k)) = 2 * a * ∫ (k : Point d), (normal ha) k * (⟪k, e i⟫ • f' k + f k • (innerSL ℝ) (e i)) (e i)
  simp only [← e.sum_sq_inner_left, radial]
  --> ⊢ ∫ (k : Point d), (normal ha) k * ((∑ i, ⟪k, e i⟫ ^ 2) * f k) = 2 * a * (… + ∫ (k : Point d), (normal ha) k * ∑ i, ⟪k, e i⟫ * (f' k) (e i))
  simp (disch := intros; fun_prop) [sum_mul, mul_sum, integral_finsetSum, sq, mul_assoc, each,
    mul_add, integral_add, sum_add_distrib]
  --> ⊢ ∑ x, 2 * (a * ∫ (a_1 : Point d), (normal ha) a_1 * (⟪a_1, e x⟫ * (f' a_1) (e x))) + ↑d * (2 * (a * ∫ (a_1 : Point d), (normal ha) a_1 * f a_1)) = 2 * (a * (↑d * ∫ (a_1 : Point d), (normal ha) a_1 * f a_1)) + ∑ x, 2 * (a * ∫ (a_1 : Point d), (normal ha) a_1 * (⟪a_1, e x⟫ * (f' a_1) (e x)))
  ring

/-- The mean that gives the Doppler shifts. -/
theorem integral_normal_doppler :
    ∫ k, normal ha k * (‖k‖ ^ 2 * ⟪k, p⟫ * ⟪k, q⟫) = 4 * (d + 2) * a ^ 2 * ⟪p, q⟫ := by
  have second : ∫ k, normal ha k * (⟪k, p⟫ * ⟪k, q⟫) = 2 * a * ⟪p, q⟫ := by
    simpa [integral_mul_const, integral_normal, real_inner_comm q p] using
      integral_normal_inner ha p (hasFDerivAt_inner_const · q)
  have euler (k : Point d) : ⟪k, p⟫ * ⟪q, k⟫ + ⟪k, q⟫ * ⟪p, k⟫ = 2 * (⟪k, p⟫ * ⟪k, q⟫) := by
    grind [real_inner_comm]
  have deriv (k) := (hasFDerivAt_inner_const k p).fun_mul (hasFDerivAt_inner_const k q)
  --> deriv : ∀ (k : Point d), HasFDerivAt (fun i => ⟪i, p⟫ * ⟪i, q⟫) (⟪k, p⟫ • (innerSL ℝ) q + ⟪k, q⟫ • (innerSL ℝ) p) k
  simp [mul_assoc, integral_normal_norm_sq ha deriv, euler, mul_left_comm _ (2 : ℝ),
    integral_const_mul, second]
  --> ⊢ 2 * (a * (2 * (↑d * (a * ⟪p, q⟫)) + 2 * (2 * (a * ⟪p, q⟫)))) = 4 * ((↑d + 2) * (a ^ 2 * ⟪p, q⟫))
  ring

/-- The means that give the recoil. -/
theorem integral_normal_pow (n : ℕ) :
    ∫ k : Point d, normal ha k * (‖k‖ ^ 2) ^ n = ∏ i ∈ range n, 2 * a * (d + 2 * i) := by
  induction n with
  --> ⊢ ∫ (k : Point d), (normal ha) k * (‖k‖ ^ 2) ^ 0 = ∏ i ∈ range 0, 2 * a * (↑d + 2 * ↑i)
  | zero => simp [integral_normal]
  | succ n ih =>
    --> ih : ∫ (k : Point d), (normal ha) k * (‖k‖ ^ 2) ^ n = ∏ i ∈ range n, 2 * a * (↑d + 2 * ↑i)
    --> ⊢ ∫ (k : Point d), (normal ha) k * (‖k‖ ^ 2) ^ (n + 1) = ∏ i ∈ range (n + 1), 2 * a * (↑d + 2 * ↑i)
    have euler (s : ℝ) : n * s ^ (n - 1) * (2 * s) = s ^ n * (2 * n) := by cases n <;> grind
    have deriv (k : Point d) := (hasStrictFDerivAt_norm_sq k).hasFDerivAt.pow n
    --> deriv : ∀ (k : Point d), HasFDerivAt (fun x => (‖x‖ ^ 2) ^ n) ((n • (‖k‖ ^ 2) ^ (n - 1)) • 2 • (innerSL ℝ) k) k
    simp only [pow_succ' _ n, prod_range_succ, ← ih, integral_normal_norm_sq ha deriv]
    --> ⊢ 2 * a * ((↑d * ∫ (k : Point d), (normal ha) k * (‖k‖ ^ 2) ^ n) + ∫ (k : Point d), (normal ha) k * ((n • (‖k‖ ^ 2) ^ (n - 1)) • 2 • (innerSL ℝ) k) k) = (∫ (k : Point d), (normal ha) k * (‖k‖ ^ 2) ^ n) * (2 * a * (↑d + 2 * ↑n))
    simp [euler, ← mul_assoc (normal ha _), integral_mul_const, field]

/-- The `spring` at `r² = s`, for a weight with the rate `a` and a potential with the rate `b`. -/
noncomputable def gaussianSpring (d : ℕ) (a b s : ℝ) : ℝ := 4 * a * b * exp (-b * s) *
  (2 * b * s - d + (4 * a * b * s ^ 2 - 2 * (a + b) * s + d) * exp (-a * s))

/-- The mean that gives the restoring forces. -/
theorem integral_normal_spring :
    ∫ k, normal ha k * ((1 - cos ⟪k, r⟫) * ∂[k] (∂[k] (.ofSchwartz (gaussian hb))) r) =
      gaussianSpring d a b (‖r‖ ^ 2) := by
  have line := (hasFDerivAt_inner_const · r)
  --> line : ∀ (x : Point d), HasFDerivAt (fun x => ⟪x, r⟫) ((innerSL ℝ) r) x
  have wave := ((hasSpectrum_normal ha).eq r).symm
  --> wave : ∫ (k : Point d), (normal ha) k * cos ⟪k, r⟫ = (gaussian ha) r
  have cosine : ∫ k, normal ha k * (1 - cos ⟪k, r⟫) = 1 - gaussian ha r := by
    simp only [mul_one_sub]
    --> ⊢ ∫ (k : Point d), (normal ha) k - (normal ha) k * cos ⟪k, r⟫ = 1 - (gaussian ha) r
    rw [integral_sub (normal ha).integrable (by fun_prop), integral_normal, wave]
  have sine : ∫ k, normal ha k * (⟪k, r⟫ * sin ⟪k, r⟫) = 2 * a * gaussian ha r * ‖r‖ ^ 2 := by
    rw [integral_normal_inner ha r fun k => (line k).sin]
    --> ⊢ 2 * a * ∫ (k : Point d), (normal ha) k * (cos ⟪k, r⟫ • (innerSL ℝ) r) r = 2 * a * (gaussian ha) r * ‖r‖ ^ 2
    simp [← mul_assoc, integral_mul_const, wave]
  have along : ∫ k, normal ha k * (⟪k, r⟫ * (⟪k, r⟫ * (1 - cos ⟪k, r⟫))) =
      2 * a * ((2 * a * gaussian ha r * ‖r‖ ^ 2 + (1 - gaussian ha r)) * ‖r‖ ^ 2) := by
    rw [integral_normal_inner ha r fun k => (line k).fun_mul ((line k).cos.const_sub 1), ← sine,
      ← cosine, ← integral_add (by fun_prop) (by fun_prop), ← integral_mul_const]
    --> ⊢ 2 * a * ∫ (k : Point d), (normal ha) k * (⟪k, r⟫ • -(-sin ⟪k, r⟫ • (innerSL ℝ) r) + (1 - cos ⟪k, r⟫) • (innerSL ℝ) r) r = 2 * a * ∫ (a_1 : Point d), ((normal ha) a_1 * (⟪a_1, r⟫ * sin ⟪a_1, r⟫) + (normal ha) a_1 * (1 - cos ⟪a_1, r⟫)) * ‖r‖ ^ 2
    simp [mul_add, add_mul, mul_assoc]
  have total : ∫ k, normal ha k * (‖k‖ ^ 2 * (1 - cos ⟪k, r⟫)) =
      2 * a * (d * (1 - gaussian ha r) + 2 * a * gaussian ha r * ‖r‖ ^ 2) := by
    rw [integral_normal_norm_sq ha fun k => (line k).cos.const_sub 1, cosine, ← sine]
    --> ⊢ 2 * a * (↑d * (1 - (gaussian ha) r) + ∫ (k : Point d), (normal ha) k * (-(-sin ⟪k, r⟫ • (innerSL ℝ) r)) k) = 2 * a * (↑d * (1 - (gaussian ha) r) + ∫ (k : Point d), (normal ha) k * (⟪k, r⟫ * sin ⟪k, r⟫))
    simp [real_inner_comm r, mul_comm]
  convert congr((4 * b ^ 2 * $along - 2 * b * $total) * gaussian hb r) using 1
  --> ⊢ … = ((4 * b ^ 2 * ∫ (k : Point d), (normal ha) k * (⟪k, r⟫ * (⟪k, r⟫ * (1 - cos ⟪k, r⟫)))) - 2 * b * ∫ (k : Point d), (normal ha) k * (‖k‖ ^ 2 * (1 - cos ⟪k, r⟫))) * (gaussian hb) r
  · rw [← integral_const_mul, ← integral_const_mul, ← integral_sub (by fun_prop) (by fun_prop),
      ← integral_mul_const]
    --> ⊢ … = ∫ (a_1 : Point d), (4 * b ^ 2 * ((normal ha) a_1 * (⟪a_1, r⟫ * (⟪a_1, r⟫ * (1 - cos ⟪a_1, r⟫)))) - 2 * b * ((normal ha) a_1 * (‖a_1‖ ^ 2 * (1 - cos ⟪a_1, r⟫)))) * (gaussian hb) r
    congr with k
    --> k : Point d
    --> ⊢ … = (4 * b ^ 2 * ((normal ha) k * (⟪k, r⟫ * (⟪k, r⟫ * (1 - cos ⟪k, r⟫)))) - 2 * b * ((normal ha) k * (‖k‖ ^ 2 * (1 - cos ⟪k, r⟫)))) * (gaussian hb) r
    rw [deriv_deriv_gaussian]
    --> ⊢ (normal ha) k * ((1 - cos ⟪k, r⟫) * ((4 * b ^ 2 * ⟪k, r⟫ ^ 2 - 2 * b * ‖k‖ ^ 2) * (gaussian hb) r)) = …
    ring
  --> ⊢ gaussianSpring d a b (‖r‖ ^ 2) = (4 * b ^ 2 * (2 * a * ((2 * a * (gaussian ha) r * ‖r‖ ^ 2 + (1 - (gaussian ha) r)) * ‖r‖ ^ 2)) - 2 * b * (2 * a * (↑d * (1 - (gaussian ha) r) + 2 * a * (gaussian ha) r * ‖r‖ ^ 2))) * (gaussian hb) r
  · simp only [gaussianSpring, gaussian_apply]
    --> ⊢ 4 * a * b * rexp (-b * ‖r‖ ^ 2) * (2 * b * ‖r‖ ^ 2 - ↑d + (4 * a * b * (‖r‖ ^ 2) ^ 2 - 2 * (a + b) * ‖r‖ ^ 2 + ↑d) * rexp (-a * ‖r‖ ^ 2)) = (4 * b ^ 2 * (2 * a * ((2 * a * rexp (-a * ‖r‖ ^ 2) * ‖r‖ ^ 2 + (1 - rexp (-a * ‖r‖ ^ 2))) * ‖r‖ ^ 2)) - 2 * b * (2 * a * (↑d * (1 - rexp (-a * ‖r‖ ^ 2)) + 2 * a * rexp (-a * ‖r‖ ^ 2) * ‖r‖ ^ 2))) * rexp (-b * ‖r‖ ^ 2)
    ring

/-! ## Sums of Gaussians -/

/-- A finite sum of Gaussians, whose heights may have either sign. -/
structure Mixture (ι : Type*) where
  /-- The value of each Gaussian at the origin. -/
  height : ι → ℝ
  /-- Its rate. -/
  rate : ι → ℝ
  pos (i : ι) : 0 < rate i

namespace Mixture

variable {ι κ ν : Type*} [Fintype ι] [Fintype κ] [Fintype ν] (G : Mixture ι) (U : Mixture κ)
  (V : Mixture ν)

/-- The sum, as a function of the position. -/
noncomputable def value (d : ℕ) : 𝓢(Point d, ℝ) := ∑ i, G.height i • gaussian (G.pos i)

/-- Its spectrum, as a function of the wave vector. -/
noncomputable def spectrum (d : ℕ) : 𝓢(Point d, ℝ) := ∑ i, G.height i • normal (G.pos i)

/-- A mixture is a sum of exponentials in `r²`. -/
theorem value_apply : G.value d r = ∑ i, G.height i * exp (-G.rate i * ‖r‖ ^ 2) := by
  simp [value, gaussian_apply]

/-- Its spectrum is a sum of exponentials in `k²`. -/
theorem spectrum_apply : G.spectrum d k =
    ∑ i, G.height i / √(4 * π * G.rate i) ^ d * exp (-(1 / (4 * G.rate i)) * ‖k‖ ^ 2) := by
  simp only [spectrum, normal, _root_.sum_apply, smul_apply, smul_eq_mul, gaussian_apply,
    div_eq_mul_inv, mul_assoc]

/-- A mixture is the Fourier transform of its spectrum. -/
theorem hasSpectrum : HasSpectrum (G.value d) (G.spectrum d) := by
  convert HasSpectrum.sum (s := univ) fun i _ =>
    (hasSpectrum_normal (d := d) (G.pos i)).const_mul (G.height i) <;> simp [value, spectrum]

/-- An integral against that spectrum is a sum of means in normal distributions. -/
theorem integral_spectrum_mul (hf : f.HasTemperateGrowth := by fun_prop) :
    ∫ k, G.spectrum d k * f k = ∑ i, G.height i * ∫ k, normal (G.pos i) k * f k := by
  simp (disch := intros; fun_prop) only [spectrum, _root_.sum_apply, smul_apply, smul_eq_mul,
    sum_mul, mul_assoc, integral_finsetSum, integral_const_mul]

/-- The slope of `r V`. -/
theorem value_add_fderiv : V.value d r + fderiv ℝ (V.value d) r r =
    ∑ i, V.height i * (1 - 2 * V.rate i * ‖r‖ ^ 2) * exp (-V.rate i * ‖r‖ ^ 2) := by
  rw [value_apply, ← SchwartzMap.lineDerivOp_apply_eq_fderiv, value, LineDeriv.lineDerivOp_sum,
    _root_.sum_apply, ← sum_add_distrib]
  --> ⊢ ∑ x, (V.height x * rexp (-V.rate x * ‖r‖ ^ 2) + (LineDeriv.lineDerivOp r (V.height x • gaussian ⋯)) r) = …
  congr with i
  --> i : ν
  --> ⊢ V.height i * rexp (-V.rate i * ‖r‖ ^ 2) + (LineDeriv.lineDerivOp r (V.height i • gaussian ⋯)) r = …
  rw [LineDeriv.lineDerivOp_smul, smul_apply, SchwartzMap.lineDerivOp_apply_eq_fderiv,
    fderiv_gaussian, gaussian_apply, real_inner_self_eq_norm_sq]
  --> ⊢ … + V.height i • (-2 * V.rate i * ‖r‖ ^ 2 * rexp (-V.rate i * ‖r‖ ^ 2)) = …
  ring

variable {G U} (hG : ∀ k, 0 < G.spectrum d k) (hU : ∀ k, 0 < U.spectrum d k)

/-- The weights whose `γ` is the spectrum of `G`, and whose kernel is `U`. These fix `ω`. -/
noncomputable def weights : Weights d where
  γ := G.spectrum d
  ω k := (U.spectrum d k / (4 * G.spectrum d k)) ^ ((3 : ℕ) : ℝ)⁻¹
  kernel := U.value d
  share := 12 * (d + 2) * ∑ i, G.height i * G.rate i ^ 2
  γ_nonneg k := (hG k).le
  ω_nonneg k := by positivity [hG k, hU k]
  measurable := by fun_prop
  hasSpectrum := U.hasSpectrum.congr_ae <| .of_forall fun k => by
    --> ⊢ (U.spectrum d) k = (G.spectrum d) k * (4 * (((U.spectrum d) k / (4 * (G.spectrum d) k)) ^ (↑3)⁻¹) ^ 3)
    rw [rpow_inv_natCast_pow (by positivity [hG k, hU k]) three_ne_zero]
    --> ⊢ (U.spectrum d) k = (G.spectrum d) k * (4 * ((U.spectrum d) k / (4 * (G.spectrum d) k)))
    field [(hG k).ne']
  doppler p q := by
    --> ⊢ 3 * ∫ (k : Point d), (G.spectrum d) k * (‖k‖ ^ 2 * ⟪k, p⟫ * ⟪k, q⟫) = (12 * (↑d + 2) * ∑ i, G.height i * G.rate i ^ 2) * ⟪p, q⟫
    rw [G.integral_spectrum_mul, mul_sum, mul_sum, sum_mul]
    --> ⊢ ∑ i, 3 * (G.height i * ∫ (k : Point d), (normal ⋯) k * (‖k‖ ^ 2 * ⟪k, p⟫ * ⟪k, q⟫)) = ∑ i, 12 * (↑d + 2) * (G.height i * G.rate i ^ 2) * ⟪p, q⟫
    congr with i
    --> i : ι
    --> ⊢ 3 * (G.height i * ∫ (k : Point d), (normal ⋯) k * (‖k‖ ^ 2 * ⟪k, p⟫ * ⟪k, q⟫)) = 12 * (↑d + 2) * (G.height i * G.rate i ^ 2) * ⟪p, q⟫
    rw [integral_normal_doppler]
    --> ⊢ 3 * (G.height i * (4 * (↑d + 2) * G.rate i ^ 2 * ⟪p, q⟫)) = …
    ring

/-- Their recoil. -/
theorem recoil_weights :
    (weights hG hU).recoil = d * (d + 2) * (d + 4) * ∑ i, G.height i * G.rate i ^ 3 := by
  simp only [Weights.recoil, weights, pow_mul _ 2 3]
  --> ⊢ (∫ (k : Point d), (G.spectrum d) k * (‖k‖ ^ 2) ^ 3) / 8 = …
  rw [G.integral_spectrum_mul, sum_div, mul_sum]
  --> ⊢ ∑ i, (G.height i * ∫ (k : Point d), (normal ⋯) k * (‖k‖ ^ 2) ^ 3) / 8 = ∑ i, ↑d * (↑d + 2) * (↑d + 4) * (G.height i * G.rate i ^ 3)
  congr with i
  --> i : ι
  --> ⊢ (G.height i * ∫ (k : Point d), (normal ⋯) k * (‖k‖ ^ 2) ^ 3) / 8 = ↑d * (↑d + 2) * (↑d + 4) * (G.height i * G.rate i ^ 3)
  simp only [integral_normal_pow, prod_range_succ]
  --> ⊢ G.height i * ((∏ i_1 ∈ range 0, 2 * G.rate i * (↑d + 2 * ↑i_1)) * (2 * G.rate i * (↑d + 2 * ↑0)) * (2 * G.rate i * (↑d + 2 * ↑1)) * (2 * G.rate i * (↑d + 2 * ↑2))) / 8 = …
  ring

/-- Their static energy. -/
theorem static_weights (v : ℝ) :
    (weights hG hU).static v = (∑ i, U.height i * (√(π / U.rate i) ^ d / v - 1)) / 2 := by
  have int (i) := (integrable_gaussian_point (d := d) (U.pos i)).const_mul (U.height i)
  --> int : ∀ (i : κ), Integrable (fun x => U.height i * rexp (-U.rate i * ‖x‖ ^ 2)) volume
  simp only [Weights.static, weights, value_apply, integral_finsetSum _ fun i _ => int i,
    integral_const_mul, integral_gaussian_point (U.pos _)]
  --> ⊢ ((∑ x, U.height x * √(π / U.rate x) ^ d) / v - ∑ i, U.height i * rexp (-U.rate i * ‖0‖ ^ 2)) / 2 = …
  simp [mul_sub, sum_div, mul_div_assoc]

/-- Their spring, if the potential is a mixture too. -/
theorem spring_weights : (weights hG hU).spring (.ofSchwartz (V.value d)) r =
    ∑ j, V.height j * ∑ i, G.height i * gaussianSpring d (G.rate i) (V.rate j) (‖r‖ ^ 2) := by
  have sum : Obs.ofSchwartz (V.value d) = ∑ j, V.height j • .ofSchwartz (gaussian (V.pos j)) := by
    ext
    --> ⊢ (Obs.ofSchwartz (V.value d)) x✝ = (∑ j, V.height j • Obs.ofSchwartz (gaussian ⋯)) x✝
    simp [value]
  have growth (j) : Function.HasTemperateGrowth fun k =>
      (1 - cos ⟪k, r⟫) * ∂[k] (∂[k] (.ofSchwartz (gaussian (V.pos j)))) r := by
    simp only [deriv_deriv_gaussian]
    --> ⊢ Function.HasTemperateGrowth fun k => (1 - cos ⟪k, r⟫) * ((4 * V.rate j ^ 2 * ⟪k, r⟫ ^ 2 - 2 * V.rate j * ‖k‖ ^ 2) * (gaussian ⋯) r)
    fun_prop
  simp only [Weights.spring, weights, sum, map_sum, Derivation.map_smul, _root_.sum_apply,
    smul_apply, smul_eq_mul, mul_sum (ι := ν), mul_left_comm _ (V.height _)]
  --> ⊢ ∫ (k : Point d), ∑ x, V.height x * ((G.spectrum d) k * ((1 - cos ⟪k, r⟫) * (∂[k] (∂[k] (Obs.ofSchwartz (gaussian ⋯)))) r)) = …
  simp only [integral_finsetSum _ fun j _ => (integrable_schwartz_mul _ (growth j)).const_mul _,
    integral_const_mul, G.integral_spectrum_mul (growth _), integral_normal_spring]

/-- The gain's integrand is a geometric mean of the two spectra. -/
theorem cube_weights : ((weights hG hU).γ k * (weights hG hU).ω k ^ 2) ^ 3 =
    U.spectrum d k ^ 2 * G.spectrum d k / 16 := by
  rw [mul_pow, pow_right_comm, weights,
    rpow_inv_natCast_pow (by positivity [hG k, hU k]) three_ne_zero]
  --> ⊢ { γ := G.spectrum d, ω := fun k => ((U.spectrum d) k / (4 * (G.spectrum d) k)) ^ (↑3)⁻¹, kernel := U.value d, share := 12 * (↑d + 2) * ∑ i, G.height i * G.rate i ^ 2, γ_nonneg := ⋯, ω_nonneg := ⋯, measurable := ⋯, hasSpectrum := ⋯, doppler := ⋯ }.γ k ^ 3 * ((U.spectrum d) k / (4 * (G.spectrum d) k)) ^ 2 = …
  field [(hG k).ne']

end Mixture

end Jellium.SumRule

end SumRule.Gaussian

section SumRule.Shells

/-! # A lower sum for the gain

The gain has no closed form, so we bound its integrand below in each of many thin shells. -/

open Finset MeasureTheory Metric Real

namespace Jellium.SumRule

open Sea

variable {d : ℕ} [NeZero d]

/-- A lower sum for the gain, if `γ ω²` is at least `h j` between `R j` and `R (j + 1)`. -/
theorem Weights.sum_le_gain (w : Weights d) {R h : ℕ → ℝ} {n : ℕ}
    (sorted : ∀ j < n, 0 ≤ R j ∧ R j ≤ R (j + 1))
    (le : ∀ j < n, ∀ k, ‖k‖ ∈ Set.Icc (R j) (R (j + 1)) → h j ≤ w.γ k * w.ω k ^ 2) :
    3 / 2 * (d * ballVolume d / (d + 2) *
      ∑ j ∈ range n, h j * (R (j + 1) ^ (d + 2) - R j ^ (d + 2))) ≤ w.gain := by
  let within (j) := ∫ k in closedBall 0 (R j), w.γ k * (w.ω k ^ 2 * ‖k‖ ^ 2)
  have nonneg (k) : 0 ≤ w.γ k * (w.ω k ^ 2 * ‖k‖ ^ 2) := by positivity [w.γ_nonneg k]
  have total : within n - within 0 ≤ _ := (sub_le_self _ (integral_nonneg nonneg)).trans
    (setIntegral_le_integral w.integrable_gain (.of_forall nonneg))
  --> total : within n - within 0 ≤ ∫ (x : Point d), w.γ x * (w.ω x ^ 2 * ‖x‖ ^ 2)
  grw [gain, ← total, ← sum_range_sub, mul_sum]
  --> ⊢ 3 / 2 * ∑ i ∈ range n, ↑d * ballVolume d / (↑d + 2) * (h i * (R (i + 1) ^ (d + 2) - R i ^ (d + 2))) ≤ 3 / 2 * ∑ i ∈ range n, (within (i + 1) - within i)
  gcongr with j hj
  --> j : ℕ;  hj : j ∈ range n
  --> ⊢ ↑d * ballVolume d / (↑d + 2) * (h j * (R (j + 1) ^ (d + 2) - R j ^ (d + 2))) ≤ within (j + 1) - within j
  obtain ⟨pos, rises⟩ := sorted j (mem_range.1 hj)
  --> pos : 0 ≤ R j;  rises : R j ≤ R (j + 1)
  have nested := closedBall_subset_closedBall (x := (0 : Point d)) rises
  --> nested : closedBall 0 (R j) ⊆ closedBall 0 (R (j + 1))
  have int : IntegrableOn (fun k : Point d => ‖k‖ ^ 2) (closedBall 0 (R (j + 1))) :=
    ContinuousOn.integrableOn_compact (isCompact_closedBall ..) (by fun_prop)
  calc _ = ∫ k : Point d in closedBall 0 (R (j + 1)) \ closedBall 0 (R j), h j * ‖k‖ ^ 2 := by
        rw [integral_const_mul, setIntegral_sdiff measurableSet_closedBall int nested,
          integral_closedBall_norm_sq pos, integral_closedBall_norm_sq (pos.trans rises)]
        --> ⊢ … = h j * (ballVolume d * R (j + 1) ^ d * (↑d / (↑d + 2) * R (j + 1) ^ 2) - ballVolume d * R j ^ d * (↑d / (↑d + 2) * R j ^ 2))
        ring
    _ ≤ _ := by
        rw [← setIntegral_sdiff measurableSet_closedBall w.integrable_gain.integrableOn nested]
        --> ⊢ … ≤ ∫ (x : Point d) in closedBall 0 (R (j + 1)) \ closedBall 0 (R j), w.γ x * (w.ω x ^ 2 * ‖x‖ ^ 2)
        refine setIntegral_mono_on ((int.mono_set Set.sdiff_subset).const_mul _)
          w.integrable_gain.integrableOn (by measurability) fun k hk => ?_
        --> k : Point d;  hk : k ∈ closedBall 0 (R (j + 1)) \ closedBall 0 (R j)
        --> ⊢ h j * ‖k‖ ^ 2 ≤ w.γ k * (w.ω k ^ 2 * ‖k‖ ^ 2)
        grw [le j (mem_range.1 hj) k (by grind [mem_closedBall_zero_iff]), mul_assoc]

end Jellium.SumRule

end SumRule.Shells

section SumRule.Terms

/-! # Lower bounds on a sum of exponentials

This section has no physics. In the variable `s = r²` or `s = k²`, each function that we must show
to be positive is a sum of *terms* `(a + b s + c s²) exp (-β s)`. These nearly cancel, so it is no
use to bound them one by one. We add up their Taylor series first, and bound only the remainders
separately. -/

open Finset Real
open scoped Nat

namespace Jellium.SumRule

variable {s lo hi M : ℝ}

/-- **Taylor's inequality.** Here `f m` is the `m`th derivative of `f 0`. -/
theorem taylor_le {f : ℕ → ℝ → ℝ} (deriv : ∀ m s, HasDerivAt (f m) (f (m + 1) s) s) {n : ℕ}
    (bound : ∀ s ≥ lo, M ≤ f n s) (le : lo ≤ s) :
    ∑ m ∈ range n, f m lo * ((s - lo) ^ m / m !) + M * ((s - lo) ^ n / n !) ≤ f 0 s := by
  induction n generalizing f s with
  --> bound : ∀ s ≥ lo, M ≤ f 0 s
  --> ⊢ ∑ m ∈ range 0, f m lo * ((s - lo) ^ m / ↑m !) + M * ((s - lo) ^ 0 / ↑0!) ≤ f 0 s
  | zero => simpa using bound s le
  | succ n ih =>
    --> ih : ∀ {s : ℝ} {f : ℕ → ℝ → ℝ}, (∀ (m : ℕ) (s : ℝ), HasDerivAt (f m) (f (m + 1) s) s) → (∀ s ≥ lo, M ≤ f n s) → lo ≤ s → ∑ m ∈ range n, f m lo * ((s - lo) ^ m / ↑m !) + M * ((s - lo) ^ n / ↑n !) ≤ f 0 s
    --> bound : ∀ s ≥ lo, M ≤ f (n + 1) s
    --> ⊢ ∑ m ∈ range (n + 1), f m lo * ((s - lo) ^ m / ↑m !) + M * ((s - lo) ^ (n + 1) / ↑(n + 1)!) ≤ f 0 s
    have power (m : ℕ) (s : ℝ) :
        HasDerivAt (fun s => (s - lo) ^ (m + 1) / (m + 1)!) ((s - lo) ^ m / m !) s :=
      (((hasDerivAt_id' s).sub_const lo).pow _ |>.div_const _).congr_deriv
        (by simp [Nat.factorial_succ, field])
    -- The error starts at zero, and its derivative is the error for `f 1`.
    have error (s) := (deriv 0 s).fun_sub <| .fun_add
      (.fun_sum (u := range n) fun m _ => (power m s).const_mul (f (m + 1) lo))
      ((power n s).const_mul M)
    --> error : ∀ (s : ℝ), HasDerivAt (fun i => f 0 i - (∑ i_1 ∈ range n, f (i_1 + 1) lo * ((i - lo) ^ (i_1 + 1) / ↑(i_1 + 1)!) + M * ((i - lo) ^ (n + 1) / ↑(n + 1)!))) (f (0 + 1) s - (∑ i ∈ range n, f (i + 1) lo * ((s - lo) ^ i / ↑i !) + M * ((s - lo) ^ n / ↑n !))) s
    have := monotoneOn_of_hasDerivWithinAt_nonneg (convex_Ici lo)
      (HasDerivAt.continuousOn fun s _ => error s) (fun s _ => (error s).hasDerivWithinAt)
      (fun s hs => sub_nonneg.2 (ih (f := fun m => f (m + 1)) (fun _ => deriv _) bound
        (Set.mem_Ici.1 (interior_subset hs)))) Set.self_mem_Ici le le
    --> this : (fun i => f 0 i - (∑ i_1 ∈ range n, f (i_1 + 1) lo * ((i - lo) ^ (i_1 + 1) / ↑(i_1 + 1)!) + M * ((i - lo) ^ (n + 1) / ↑(n + 1)!))) lo ≤ (fun i => f 0 i - (∑ i_1 ∈ range n, f (i_1 + 1) lo * ((i - lo) ^ (i_1 + 1) / ↑(i_1 + 1)!) + M * ((i - lo) ^ (n + 1) / ↑(n + 1)!))) s
    simpa [sum_range_succ', le_sub_iff_add_le', add_right_comm] using this

/-- The function `(a + b s + c s²) exp (-β s)`. -/
structure Term where
  /-- Its coefficients, and its rate of decay. -/
  (a b c β : ℝ)

namespace Term

variable (t : Term)

/-- The term's value. -/
noncomputable def eval (s : ℝ) : ℝ := (t.a + s * (t.b + s * t.c)) * exp (-t.β * s)

/-- Its derivative, which is again a term. -/
protected def deriv : Term := ⟨t.b - t.β * t.a, 2 * t.c - t.β * t.b, -t.β * t.c, t.β⟩

/-- A bound on its absolute value, from `s` to infinity. -/
noncomputable def size (s : ℝ) : ℝ :=
  (|t.a| + (s + 2 / t.β) * (|t.b| + (s + 2 / t.β) * |t.c|)) * exp (-t.β * s)

/-- `Term.deriv` really is the derivative. -/
theorem hasDerivAt (s : ℝ) : HasDerivAt t.eval (t.deriv.eval s) s :=
  have id := hasDerivAt_id' s
  (((id.fun_mul ((id.mul_const t.c).const_add t.b)).const_add t.a).fun_mul
    (id.const_mul (-t.β)).exp).congr_deriv (by simp only [eval, Term.deriv]; /-> ⊢ (1 * (t.b + s * t.c) + s * (1 * t.c)) * rexp (-t.β * s) + (t.a + s * (t.b + s * t.c)) * (rexp (-t.β * s) * (-t.β * 1)) = (t.b - t.β * t.a + s * (2 * t.c - t.β * t.b + s * (-t.β * t.c))) * rexp (-t.β * s) -/ ring)

/-- `size` bounds a term on the whole half-line. -/
theorem abs_eval_le (pos : 0 < t.β) (nonneg : 0 ≤ lo) (le : lo ≤ s) : |t.eval s| ≤ t.size lo := by
  obtain ⟨y, hy, rfl⟩ := exists_nonneg_add_of_le le
  -- Half of the decay makes up for the growth of each factor `s`.
  --> y : ℝ;  hy : 0 ≤ y;  le : lo ≤ lo + y  ⊢ |t.eval (lo + y)| ≤ t.size lo
  set e := exp (t.β * y / 2) with he
  have one : 1 ≤ e := one_le_exp (by positivity)
  have growth : |lo + y| ≤ (lo + 2 / t.β) * e := by
    grw [abs_of_nonneg (by positivity), he, ← add_one_le_exp]
    --> ⊢ lo + y ≤ (lo + 2 / t.β) * (t.β * y / 2 + 1)
    field_simp
    --> ⊢ (lo + y) * 2 * t.β ≤ (lo * t.β + 2) * (y * t.β + 2)
    linarith [show 0 ≤ lo * t.β ^ 2 * y by positivity]
  calc _ ≤ (|t.a| * e ^ 2 + |lo + y| * (|t.b| * e + |lo + y| * |t.c|)) * exp (-t.β * (lo + y)) := by
        grw [← one, eval, abs_mul, abs_add_le, abs_mul, abs_add_le t.b]
        --> ⊢ (|t.a| + |lo + y| * (|t.b| + |(lo + y) * t.c|)) * |rexp (-t.β * (lo + y))| ≤ (|t.a| * 1 ^ 2 + |lo + y| * (|t.b| * 1 + |lo + y| * |t.c|)) * rexp (-t.β * (lo + y))
        simp
    _ ≤ _ := by
        have halves : -t.β * lo = t.β * y / 2 + t.β * y / 2 + -t.β * (lo + y) := by ring
        grw [growth, growth, size, halves, exp_add, exp_add, ← he]
        --> ⊢ (|t.a| * e ^ 2 + (lo + 2 / t.β) * e * (|t.b| * e + (lo + 2 / t.β) * e * |t.c|)) * rexp (-t.β * (lo + y)) ≤ (|t.a| + (lo + 2 / t.β) * (|t.b| + (lo + 2 / t.β) * |t.c|)) * (e * e * rexp (-t.β * (lo + y)))
        exact le_of_eq (by ring)

end Term

variable {ι : Type*} {S : Finset ι}

/-- A bound for the tail. -/
theorem abs_sum_eval_le {t : ι → Term} (pos : ∀ i ∈ S, 0 < (t i).β) (nonneg : 0 ≤ lo)
    (le : lo ≤ s) : |∑ i ∈ S, (t i).eval s| ≤ ∑ i ∈ S, (t i).size lo :=
  norm_sum_le_of_le (E := ℝ) _ fun i mem => (t i).abs_eval_le (pos i mem) nonneg le

/-- A bound for an interval: we keep the negative coefficients of the Taylor series at its start.
Here `t m` lists the terms of the `m`th derivative. -/
theorem le_sum_eval {t : ℕ → ι → Term} (deriv : ∀ m i, t (m + 1) i = (t m i).deriv) (n : ℕ)
    (pos : ∀ i ∈ S, 0 < (t (n + 1) i).β) (nonneg : 0 ≤ lo) (mem : s ∈ Set.Icc lo hi) :
    ∑ i ∈ S, (t 0 i).eval lo +
      ∑ m ∈ range n, min (∑ i ∈ S, (t (m + 1) i).eval lo) 0 * ((hi - lo) ^ (m + 1) / (m + 1)!) -
      (∑ i ∈ S, (t (n + 1) i).size lo) * ((hi - lo) ^ (n + 1) / (n + 1)!) ≤
        ∑ i ∈ S, (t 0 i).eval s := by
  have := sub_nonneg.2 mem.1
  --> this : 0 ≤ s - lo
  have := (abs_nonneg _).trans (abs_sum_eval_le pos nonneg le_rfl)
  --> this : 0 ≤ ∑ i ∈ S, (t (n + 1) i).size lo
  have worst (x : ℝ) (m : ℕ) : min x 0 * ((hi - lo) ^ m / m !) ≤ x * ((s - lo) ^ m / m !) :=
    (mul_le_mul_of_nonpos_left (by grw [mem.2]) (min_le_right ..)).trans
      (mul_le_mul_of_nonneg_right (min_le_left ..) (by positivity))
  refine le_trans ?_ <| taylor_le (f := fun m s => ∑ i ∈ S, (t m i).eval s) (n := n + 1)
    (fun m s => .fun_sum fun i _ => deriv m i ▸ Term.hasDerivAt ..)
    (fun s le => neg_le_of_abs_le (abs_sum_eval_le pos nonneg le)) mem.1
  --> ⊢ … ≤ ∑ m ∈ range (n + 1), (∑ i ∈ S, (t m i).eval lo) * ((s - lo) ^ m / ↑m !) + (-∑ i ∈ S, (t (n + 1) i).size lo) * ((s - lo) ^ (n + 1) / ↑(n + 1)!)
  grw [worst, ← mem.2]
  --> ⊢ ∑ i ∈ S, (t 0 i).eval lo + ∑ m ∈ range n, (∑ i ∈ S, (t (m + 1) i).eval lo) * ((s - lo) ^ (m + 1) / ↑(m + 1)!) - (∑ i ∈ S, (t (n + 1) i).size lo) * ((s - lo) ^ (n + 1) / ↑(n + 1)!) ≤ …
  simp [sum_range_succ', add_comm]

end Jellium.SumRule

end SumRule.Terms

section Sea.VolumeFacts

/-! # The part `volumes` of `numerics.py` measures the unit ball

It goes up two dimensions at a time. -/

open Numerics

namespace Jellium.Sea

/-- The numerics calculate the volume of the unit ball. -/
theorem ball_volume_eq : ∀ d, ball_volume d = ballVolume d
  | 0 => by simp [ball_volume, ballVolume_zero]
  | 1 => by simp [ball_volume, ballVolume_one]
  | d + 2 => by simp [ball_volume.eq_1 (d + 2), ballVolume_add_two, ball_volume_eq d]

end Jellium.Sea

end Sea.VolumeFacts

section SumRule.RungFacts

/-! # The part `rungs` of `numerics.py` checks the weights

The certificate has several *rungs*, each of which leads from one potential to another. On each,
the numerics show that four functions are positive. Here we identify those with the hypotheses of
our theorems. -/

open Finset Numerics Real

namespace Jellium.SumRule

open Ground

/-- The assertions of the parts `volumes` and `rungs`. -/
structure RungFacts : Prop where
  dim : 2 ≤ ball_dim
  rates : ∀ i < rung_size + 1, 0 < rung_rate i
  shares : ∀ c < rung_count, rung_share c ≤ 1
  decays : ∀ kind < 4, ∀ row < sign_rows kind, ∀ j < rung_size, 0 < sign_beta kind row j
  signs : ∀ c < rung_count, ∀ kind < 4, sign_holds kind c 100 0 sign_reach = 1 ∧
    sign_size kind c 0 sign_reach < sign_constant kind c

/-- The `m`th derivative of the term in row `i.1` and column `i.2`. -/
noncomputable def signTerm (kind c m : ℕ) (i : ℕ × ℕ) : Term :=
  letI jet := sign_jet kind c m i.1 i.2
  ⟨jet 0, jet 1, jet 2, sign_beta kind i.1 i.2⟩

/-- The function whose sign the numerics test. -/
noncomputable def signFunction (kind c : ℕ) (s : ℝ) : ℝ := sign_constant kind c +
  ∑ i ∈ range (sign_rows kind) ×ˢ range rung_size, (signTerm kind c 0 i).eval s

variable {kind c : ℕ} {s lo hi : ℝ}

/-- The derivative of order zero has the term's own coefficients. -/
theorem sign_jet_zero : sign_jet kind c 0 = sign_coefficient kind c := by
  ext
  --> ⊢ sign_jet kind c 0 x✝² x✝¹ x✝ = sign_coefficient kind c x✝² x✝¹ x✝
  rw [sign_jet, ite_eq_left rfl]

/-- A term, before it was divided by `exp (-β s)`. -/
noncomputable def signPart (kind c row j : ℕ) (β s : ℝ) : ℝ :=
  letI a := sign_coefficient kind c row j
  (a 0 + s * (a 1 + s * a 2)) * exp (-(sign_beta kind row j + β) * s)

/-- The tested function, with its slowest exponential restored. -/
theorem signFunction_mul_exp (β : ℝ) : signFunction kind c s * exp (-β * s) =
    sign_constant kind c * exp (-β * s) +
      ∑ j : Fin rung_size, ∑ row ∈ range (sign_rows kind), signPart kind c row j β s := by
  rw [signFunction, sum_product_right, sum_range, add_mul]
  --> ⊢ … + (∑ i, ∑ x ∈ range (sign_rows kind), (signTerm kind c 0 (x, ↑i)).eval s) * rexp (-β * s) = sign_constant kind c * rexp (-β * s) + …
  simp only [sum_mul, signTerm, signPart, Term.eval, sign_jet_zero, mul_assoc, ← exp_add, ← add_mul,
    neg_add]

/-- Column `j` of the last kind has all that comes from Gaussian `j` of the potential. -/
theorem sum_signPart (j : ℕ) : ∑ row ∈ range (sign_rows 3), signPart 3 c row j (rung_rate 0) s =
    (rung_after c j - (1 - rung_share c) * rung_before c j - rung_height 0 c (j + 1)) *
      exp (-rung_rate (j + 1) * s) - rung_after c j * ∑ i ∈ range (rung_size + 1),
        rung_height 1 c i * gaussianSpring ball_dim (rung_rate i) (rung_rate (j + 1)) s := by
  set b := rung_rate (j + 1) with hb
  --> ⊢ … = … * rexp (-b * s) - rung_after c j * ∑ i ∈ range (rung_size + 1), rung_height 1 c i * gaussianSpring ball_dim (rung_rate i) b s
  have row (i) : signPart 3 c (i + 1) j (rung_rate 0) s = rung_after c j *
      (4 * b * (2 * b * s - ball_dim) * exp (-b * s) * (rung_height 1 c i * rung_rate i) -
        rung_height 1 c i * gaussianSpring ball_dim (rung_rate i) b s) := by
    simp [signPart, sign_coefficient, sign_beta, gaussianSpring, ← hb, add_mul, exp_add]
    ring
  rw [sign_rows, ite_eq_left rfl, sum_range_succ']
  --> ⊢ ∑ k ∈ range (rung_size + 1), signPart 3 c (k + 1) j (rung_rate 0) s + signPart 3 c 0 j (rung_rate 0) s = …
  simp only [row, ← mul_sum, sum_sub_distrib]
  --> ⊢ rung_after c j * (4 * b * (2 * b * s - ↑ball_dim) * rexp (-b * s) * ∑ i ∈ range (rung_size + 1), rung_height 1 c i * rung_rate i - ∑ x ∈ range (rung_size + 1), rung_height 1 c x * gaussianSpring ball_dim (rung_rate x) b s) + signPart 3 c 0 j (rung_rate 0) s = … - rung_after c j * ∑ x ∈ range (rung_size + 1), rung_height 1 c x * gaussianSpring ball_dim (rung_rate x) b s
  simp [signPart, sign_coefficient, sign_beta, rung_moment, ← hb]
  ring

namespace RungFacts

variable (h : RungFacts) (hc : c < rung_count)

include h

/-! ## The test is sound -/

/-- Every term decays. -/
theorem β_pos (hk : kind < 4) (c m : ℕ) :
    ∀ i ∈ range (sign_rows kind) ×ˢ range rung_size, 0 < (signTerm kind c m i).β :=
  fun i mem => h.decays kind hk i.1 (by grind) i.2 (by grind)

/-- Taylor's series bounds the function on one piece. -/
theorem least_le (hk : kind < 4) (order : ℕ) (nonneg : 0 ≤ lo) (mem : s ∈ Set.Icc lo hi) :
    sign_least kind c order lo hi ≤ signFunction kind c s := by
  grw [signFunction, ← le_sum_eval (t := signTerm kind c) (fun m i => by
    --> m : ℕ;  i : ℕ × ℕ  ⊢ signTerm kind c (m + 1) i = (signTerm kind c m i).deriv
    simp [signTerm, Term.deriv, sign_jet.eq_1 _ _ (m + 1)]) order (h.β_pos hk c _) nonneg mem]
  simp only [sum_product]
  rfl

/-- The pieces cover the interval. -/
theorem pos_of_holds (hk : kind < 4) {depth : ℕ} (holds : sign_holds kind c depth lo hi = 1)
    (nonneg : 0 ≤ lo) (mem : s ∈ Set.Icc lo hi) : 0 < signFunction kind c s := by
  induction depth generalizing lo hi with
  --> holds : sign_holds kind c 0 lo hi = 1
  | zero => grind [sign_holds]
  --> ih : ∀ {lo hi : ℝ}, sign_holds kind c depth lo hi = 1 → 0 ≤ lo → s ∈ Set.Icc lo hi → 0 < signFunction kind c s
  --> holds : sign_holds kind c (depth + 1) lo hi = 1
  | succ depth ih => grind [sign_holds, h.least_le (c := c) hk sign_order nonneg mem]

include hc in
/-- Beyond it, the constant outweighs all the terms. -/
theorem signFunction_pos (hk : kind < 4) (nonneg : 0 ≤ s) : 0 < signFunction kind c s := by
  obtain ⟨holds, tail⟩ := h.signs c hc kind hk
  --> holds : sign_holds kind c 100 0 sign_reach = 1
  --> tail : sign_size kind c 0 sign_reach < sign_constant kind c
  rcases le_total s sign_reach with near | far
  --> near : s ≤ sign_reach
  · exact h.pos_of_holds hk holds le_rfl ⟨nonneg, near⟩
  --> far : sign_reach ≤ s
  grw [signFunction, ← neg_le_of_abs_le
    (abs_sum_eval_le (h.β_pos hk c 0) (by simp [sign_reach]) far), sum_product]
  --> ⊢ 0 < sign_constant kind c + -∑ x ∈ range (sign_rows kind), ∑ y ∈ range rung_size, (signTerm kind c 0 (x, y)).size sign_reach
  exact sub_pos.2 tail

/-! ## What it tests -/

/-- The kernel (kind 0) or the weight (kind 1) of a rung. -/
noncomputable def mixture (kind c : ℕ) : Mixture (Fin (rung_size + 1)) :=
  ⟨(rung_height kind c ·), (rung_rate ·), fun i => h.rates i i.2⟩

/-- The pair potential with the heights `v`. -/
noncomputable def repulsion (v : ℕ → ℝ) : Mixture (Fin rung_size) :=
  ⟨(v ·), fun j => rung_rate (j + 1), fun j => h.rates _ j.succ.2⟩

/-- The same, as an observable. -/
noncomputable abbrev V (v : ℕ → ℝ) : Obs (Point ball_dim) ℝ :=
  .ofSchwartz ((h.repulsion v).value ball_dim)

/-- The pair potential is even. -/
theorem even (v : ℕ → ℝ) : Function.Even (h.V v) := (h.repulsion v).hasSpectrum.even

/-- It depends only on the first `rung_size` heights. -/
theorem V_congr {u v : ℕ → ℝ} (eq : ∀ j < rung_size, u j = v j) : h.V u = h.V v := by
  simp [V, repulsion, eq]

/-- The first two kinds are the spectra. -/
theorem spectrum_eq (hk : kind < 2) (k : Point ball_dim) : (h.mixture kind c).spectrum ball_dim k =
    signFunction kind c (‖k‖ ^ 2) * exp (-(1 / (4 * rung_rate rung_size)) * ‖k‖ ^ 2) := by
  rw [signFunction_mul_exp, Mixture.spectrum_apply, Fin.sum_univ_castSucc, add_comm]
  simp [signPart, sign_constant, sign_rows, sign_coefficient, sign_beta, rung_spectrum, mixture, hk,
    show kind ≠ 3 by omega]

/-- The parameter of Ewald's split is positive. -/
theorem alpha_pos : 0 < rung_alpha := sqrt_pos.2 (h.rates 0 (by simp))

include hc

/-- The weight of every wave is positive, and so is its frequency. -/
theorem spectrum_pos (hk : kind < 2) (k : Point ball_dim) :
    0 < (h.mixture kind c).spectrum ball_dim k :=
  h.spectrum_eq hk k ▸ mul_pos (h.signFunction_pos hc (by omega) (sq_nonneg _)) (exp_pos _)

/-- The weights of a rung. -/
noncomputable abbrev weights : Weights ball_dim :=
  Mixture.weights (h.spectrum_pos hc one_lt_two) (h.spectrum_pos hc two_pos)

/-- The potential lies below the short-range part of `1 / r`. -/
theorem V_le (r : Point ball_dim) (hr : r ≠ 0) :
    h.V rung_potential r ≤ ewaldShort rung_alpha r := by
  refine le_ewaldShort _ h.alpha_pos (fun r => neg_le_iff_add_nonneg.2 (le_of_lt ?_)) hr
  --> hr : r✝ ≠ 0
  --> ⊢ 0 < 2 / √π * rung_alpha * rexp (-rung_alpha ^ 2 * ‖r‖ ^ 2) + (((h.repulsion rung_potential).value ball_dim) r + (fderiv ℝ (⇑((h.repulsion rung_potential).value ball_dim)) r) r)
  refine (mul_pos (h.signFunction_pos (kind := 2) hc (by simp) (sq_nonneg ‖r‖))
    (exp_pos (-rung_rate 0 * ‖r‖ ^ 2))).trans_eq ?_
  --> ⊢ signFunction 2 c (‖r‖ ^ 2) * rexp (-rung_rate 0 * ‖r‖ ^ 2) = …
  rw [signFunction_mul_exp, Mixture.value_add_fderiv, rung_alpha, sq_sqrt (h.rates 0 (by simp)).le]
  --> ⊢ sign_constant 2 c * rexp (-rung_rate 0 * ‖r‖ ^ 2) + ∑ j, ∑ row ∈ range (sign_rows 2), signPart 2 c row (↑j) (rung_rate 0) (‖r‖ ^ 2) = 2 / √π * √(rung_rate 0) * rexp (-rung_rate 0 * ‖r‖ ^ 2) + ∑ i, (h.repulsion rung_potential).height i * (1 - 2 * (h.repulsion rung_potential).rate i * ‖r‖ ^ 2) * rexp (-(h.repulsion rung_potential).rate i * ‖r‖ ^ 2)
  congr with j
  --> j : Fin rung_size
  --> ⊢ … = (h.repulsion rung_potential).height j * (1 - 2 * (h.repulsion rung_potential).rate j * ‖r‖ ^ 2) * rexp (-(h.repulsion rung_potential).rate j * ‖r‖ ^ 2)
  simp [signPart, sign_rows, sign_coefficient, sign_beta, repulsion]
  --> ⊢ rung_potential ↑j + -(‖r‖ ^ 2 * (rung_potential ↑j * (2 * rung_rate (↑j + 1)))) = rung_potential ↑j * (1 - 2 * rung_rate (↑j + 1) * ‖r‖ ^ 2)
  ring

/-- The numerics calculate the share of these weights exactly. -/
theorem share_eq : (h.weights hc).share = rung_share c := by
  simp [Mixture.weights, mixture, rung_share, rung_moment, sum_range]

/-- The new potential pays for the old one, for the kernel, and for its own restoring forces. -/
theorem pays (r : Point ball_dim) :
    (1 - (h.weights hc).share) * h.V (rung_before c) r + (h.weights hc).kernel r +
      (h.weights hc).spring (h.V (rung_after c)) r ≤ h.V (rung_after c) r := by
  rw [h.share_eq hc]
  --> ⊢ (1 - rung_share c) * (h.V (rung_before c)) r + (h.weights hc).kernel r + … ≤ (h.V (rung_after c)) r
  refine sub_nonneg.1 <| (mul_pos (h.signFunction_pos (kind := 3) hc (by simp) (sq_nonneg ‖r‖))
    (exp_pos (-rung_rate 0 * ‖r‖ ^ 2))).le.trans_eq ?_
  --> ⊢ signFunction 3 c (‖r‖ ^ 2) * rexp (-rung_rate 0 * ‖r‖ ^ 2) = (h.V (rung_after c)) r - (… + …)
  rw [signFunction_mul_exp, Mixture.spring_weights, weights, Mixture.weights, Mixture.value_apply,
    Fin.sum_univ_succ]
  simp only [sum_signPart]
  simp [Mixture.value_apply, mixture, repulsion, sign_constant, sub_mul, sum_range, mul_assoc,
    ← mul_sum]
  ring

end RungFacts

end Jellium.SumRule

end SumRule.RungFacts

section SumRule.GainFacts

/-! # The part `gains` of `numerics.py` finds what each rung gives

The static energy and the recoil have closed forms. The gain is a lower sum over shells. -/

open Finset Numerics Real

namespace Jellium.SumRule

open Sea

variable {σ : Type*} {kind c : ℕ} {lo hi : ℝ} {k : Point ball_dim}

/-- The assertions of the part `gains`. -/
structure GainFacts : Prop extends RungFacts where
  sea : 0 ≤ gain_fermi ∧ 0 < gain_volume
  shells : ∀ j < gain_shells, 0 ≤ gain_radius j ∧ gain_radius j ≤ gain_radius (j + 1)

namespace GainFacts

variable (h : GainFacts)

/-- A lower bound on a spectrum, in one shell. -/
theorem spectrum_mem (hc : c < rung_count) (hk : kind < 2) (nonneg : 0 ≤ lo)
    (mem : ‖k‖ ^ 2 ∈ Set.Icc lo hi) :
    gain_spectrum kind c lo hi ∈ Set.Icc 0 ((h.mixture kind c).spectrum ball_dim k) := by
  have rate := h.rates rung_size (by simp)
  --> rate : 0 < rung_rate rung_size
  have pos := h.signFunction_pos (kind := kind) hc (by omega) (sq_nonneg ‖k‖)
  --> pos : 0 < signFunction kind c (‖k‖ ^ 2)
  rw [h.spectrum_eq hk, gain_spectrum, neg_mul, neg_mul]
  --> ⊢ max (sign_least kind c 2 lo hi) 0 * rexp (-(1 / (4 * rung_rate rung_size) * hi)) ∈ Set.Icc 0 (signFunction kind c (‖k‖ ^ 2) * rexp (-(1 / (4 * rung_rate rung_size) * ‖k‖ ^ 2)))
  exact ⟨by positivity, by grw [h.least_le (by omega) _ nonneg mem, max_eq_left pos.le, ← mem.2]⟩

/-- The same for the gain's integrand. -/
theorem integrand_le (hc : c < rung_count) (nonneg : 0 ≤ lo) (mem : ‖k‖ ^ 2 ∈ Set.Icc lo hi) :
    gain_integrand c lo hi ≤ (h.weights hc).γ k * (h.weights hc).ω k ^ 2 := by
  obtain ⟨_, kernel⟩ := h.spectrum_mem hc two_pos nonneg mem
  --> left✝ : 0 ≤ gain_spectrum 0 c lo hi
  --> kernel : gain_spectrum 0 c lo hi ≤ ((⋯.mixture 0 c).spectrum ball_dim) k
  obtain ⟨_, weight⟩ := h.spectrum_mem hc one_lt_two nonneg mem
  --> left✝ : 0 ≤ gain_spectrum 1 c lo hi
  --> weight : gain_spectrum 1 c lo hi ≤ ((⋯.mixture 1 c).spectrum ball_dim) k
  have := mul_nonneg ((h.weights hc).γ_nonneg k) (sq_nonneg ((h.weights hc).ω k))
  --> this : 0 ≤ (⋯.weights hc).γ k * (⋯.weights hc).ω k ^ 2
  rw [gain_integrand]
  --> ⊢ (if 0 < gain_spectrum 0 c lo hi ^ 2 * gain_spectrum 1 c lo hi / 16 then rexp (log (gain_spectrum 0 c lo hi ^ 2 * gain_spectrum 1 c lo hi / 16) / 3) else 0) ≤ …
  split_ifs with pos
  --> pos : 0 < gain_spectrum 0 c lo hi ^ 2 * gain_spectrum 1 c lo hi / 16
  --> ⊢ rexp (log (gain_spectrum 0 c lo hi ^ 2 * gain_spectrum 1 c lo hi / 16) / 3) ≤ (⋯.weights hc).γ k * (⋯.weights hc).ω k ^ 2
  · refine le_of_pow_le_pow_left₀ three_ne_zero this ?_
    --> ⊢ … ^ 3 ≤ ((⋯.weights hc).γ k * (⋯.weights hc).ω k ^ 2) ^ 3
    grw [Mixture.cube_weights, ← weight, ← kernel, ← exp_nat_mul, Nat.cast_ofNat,
      mul_div_cancel₀ _ three_ne_zero, exp_log pos]
  --> pos : ¬0 < gain_spectrum 0 c lo hi ^ 2 * gain_spectrum 1 c lo hi / 16
  --> ⊢ 0 ≤ (⋯.weights hc).γ k * (⋯.weights hc).ω k ^ 2
  · exact this

/-- The sum over shells lies below the gain. -/
theorem gain_le (hc : c < rung_count) : gain_waves c ≤ (h.weights hc).gain := by
  have : NeZero ball_dim := .of_gt (a := 1) h.dim
  simpa [gain_waves, ball_volume_eq] using (h.weights hc).sum_le_gain h.shells fun j hj k mem =>
    h.integrand_le hc (sq_nonneg _)
      ⟨pow_le_pow_left₀ (h.shells j hj).1 mem.1 2, pow_le_pow_left₀ (norm_nonneg k) mem.2 2⟩

/-- The numerics calculate the static energy exactly. -/
theorem static_eq (hc : c < rung_count) : (h.weights hc).static gain_volume = gain_static c := by
  simp [Mixture.static_weights, gain_static, RungFacts.mixture, sum_range]

/-- They do the same for the recoil. -/
theorem recoil_eq (hc : c < rung_count) : (h.weights hc).recoil = gain_recoil c := by
  simp [Mixture.recoil_weights, gain_recoil, rung_moment, RungFacts.mixture, sum_range]

/-- A bound for the certificate's fluid gives one for any electron gas of a smaller volume. -/
theorem energyAtLeast_of_fluid {d : ℕ} {e : Fin d → Point d} {up : ℕ → ℕ} {E b : ℝ}
    (hc : c < rung_count) (fluid : FluidAtLeast σ gain_volume (h.V rung_potential) E)
    (labels : ∀ N, Separates σ N (up N)) (dim : ball_dim = d) (he : 0 < cellVolume e)
    (hv : cellVolume e < gain_volume) (hb : b < gain_bound E (cellVolume e)) :
    EnergyAtLeast e up b := by
  subst dim
  --> e : Fin ball_dim → Point ball_dim
  exact fluid.energyAtLeast_ewald h.dim he hv h.alpha_pos (h.V_le hc) labels hb

end GainFacts

end Jellium.SumRule

end SumRule.GainFacts

/-! # Part 8. Reading the band's certificate

The orbitals are constant in spherical shells, and the kernel lies between two functions that are
linear between knots. So we need test its sign only at those knots, and each integral is a finite
sum of closed forms. `Band.AscentFacts` ends with the lower bound for the electron gas.
-/

section Sea.BallFacts

/-! # The part `balls` of `numerics.py` measures lenses

A lens is two caps, and a cap is an integral of a power of the sine. -/

open Real Numerics

namespace Jellium.Sea

variable {d m : ℕ} {a b t : ℝ}

/-- The recursion integrates by parts. -/
theorem ball_cap_eq {u : ℝ} (low : -1 ≤ u) (high : u ≤ 1) :
    ∀ d, ball_cap d u = ∫ x in 0..arccos u, sin x ^ d
  | 0 => by simp [ball_cap, arccos]
  | 1 => by simp [ball_cap, cos_arccos low high]
  | d + 2 => by
    --> ⊢ ball_cap (d + 2) u = ∫ (x : ℝ) in 0..arccos u, sin x ^ (d + 2)
    simp [ball_cap.eq_1 (d + 2), integral_sin_pow, ball_cap_eq low high d, cos_arccos low high,
      sin_arccos]
    --> ⊢ (((↑d + 1) * ∫ (x : ℝ) in 0..arccos u, sin x ^ d) - u * √(1 - u ^ 2) ^ (d + 1)) / (↑d + 2) = -(√(1 - u ^ 2) ^ (d + 1) * u) / (↑d + 2) + (↑d + 1) / (↑d + 2) * ∫ (x : ℝ) in 0..arccos u, sin x ^ d
    ring

/-- If the two spheres meet, then each bounds a cap. -/
theorem ball_side_eq (dim : d = m + 2) (far : |a - b| < t) (near : t < a + b) :
    ball_side d a b t = cap (m + 1) a ((t ^ 2 + a ^ 2 - b ^ 2) / (2 * t)) := by
  obtain ⟨_, _⟩ := abs_lt.1 far
  --> left✝ : -t < a - b;  right✝ : a - b < t
  have ha : 0 < a := by linarith
  have ht : 0 < t := by linarith
  have low : -1 ≤ (t ^ 2 + a ^ 2 - b ^ 2) / (2 * t * a) :=
    (le_div_iff₀ (by positivity)).2 (by nlinarith)
  have high : (t ^ 2 + a ^ 2 - b ^ 2) / (2 * t * a) ≤ 1 :=
    (div_le_one (by positivity)).2 (by nlinarith)
  rw [ball_side, dim, ball_volume_eq, ball_cap_eq low high]
  --> ⊢ ballVolume (m + 2 - 1) * (a ^ (m + 2) * ∫ (x : ℝ) in 0..arccos ((t ^ 2 + a ^ 2 - b ^ 2) / (2 * t * a)), sin x ^ (m + 2)) = …
  refine (cap_mul_cos (m := m + 1) ha.le ⟨arccos_nonneg _, arccos_le_pi _⟩).symm.trans ?_
  --> ⊢ cap (m + 1) a (a * cos (arccos …)) = …
  rw [cos_arccos low high]
  --> ⊢ cap (m + 1) a (a * …) = …
  field_simp

/-- Otherwise one ball lies inside the other, or they are apart. -/
theorem ball_lens_eq (dim : d = m + 2) (ha : 0 ≤ a) (hb : 0 ≤ b) (ht : 0 ≤ t) :
    ball_lens d a b t = lens (m + 1) a b t := by
  unfold ball_lens
  --> ⊢ (if a + b ≤ t then 0 else if t ≤ |a - b| then ball_volume d * min a b ^ d else ball_side d a b t + ball_side d b a t) = lens (m + 1) a b t
  split_ifs with far near
  --> far : a + b ≤ t  ⊢ 0 = lens (m + 1) a b t
  · rw [lens_of_ge ha hb far]
  --> far : ¬a + b ≤ t;  near : t ≤ |a - b|  ⊢ ball_volume d * min a b ^ d = lens (m + 1) a b t
  · rw [lens_of_le ha hb ht near, dim, ball_volume_eq]
  --> far : ¬a + b ≤ t;  near : ¬t ≤ |a - b|  ⊢ ball_side d a b t + ball_side d b a t = lens (m + 1) a b t
  · rw [lens_eq_caps (by grind), ball_side_eq dim, ball_side_eq dim] <;> grind

end Jellium.Sea

end Sea.BallFacts

section Band.DomeFacts

/-! # The part `domes` of `numerics.py` integrates domes over balls

One formula serves whether the two spheres meet or not, since we then move their rim to a pole. -/

open MeasureTheory Metric Numerics Real

namespace Jellium.Band

open Sea

variable {d : ℕ} {a b t : ℝ}

/-- The numerics calculate the energy that the free levels release. -/
theorem dome_filling_eq (μ R : ℝ) : dome_filling μ R = filling ball_dim μ R := by
  simp [dome_filling, filling, ball_volume_eq, sqrt_monotone.map_max, -sqrt_mul]

/-- They also calculate the integral of a whole dome. -/
theorem dome_total_eq [NeZero ball_dim] (ha : 0 ≤ a) :
    dome_total a = ∫ q : Point ball_dim, max (a ^ 2 - ‖q‖ ^ 2) 0 := by
  rw [dome_total, ball_volume_eq, mul_assoc, mul_div_assoc, Nat.cast_add, Nat.cast_ofNat,
    ← integral_depth ha, ← integral_const_mul]
  --> ⊢ ∫ (a_1 : Point ball_dim), 2 * max (a ^ 2 / 2 - ‖a_1‖ ^ 2 / 2) 0 = …
  grind

/-- The difference of the two domes changes its sign at the rim. -/
theorem dome_rim_spec (ha : 0 ≤ a) (hb : 0 < b) (ht : 0 ≤ t) : |dome_rim a b t| ≤ 1 ∧ ∀ x, |x| < b →
    (b * dome_rim a b t < x → 0 ≤ a ^ 2 - b ^ 2 - t ^ 2 + 2 * t * x) ∧
      (x ≤ b * dome_rim a b t → a ^ 2 - b ^ 2 - t ^ 2 + 2 * t * x ≤ 0) := by
  simp only [dome_rim, abs_lt, abs_le, ← sq_le_sq₀ ha (abs_nonneg _), sq_abs]
  split_ifs with outside inside
  --> outside : a ^ 2 ≤ (b - t) ^ 2
  --> ⊢ (-1 ≤ 1 ∧ 1 ≤ 1) ∧ ∀ (x : ℝ), -b < x ∧ x < b → (b * 1 < x → …) ∧ (x ≤ b * 1 → …)
  iterate 2 exact ⟨by simp, fun x ⟨_, _⟩ => ⟨fun _ => by nlinarith, fun _ => by nlinarith⟩⟩
  --> outside : ¬a ^ 2 ≤ (b - t) ^ 2;  inside : ¬b + t ≤ a
  --> ⊢ (-1 ≤ (t ^ 2 + b ^ 2 - a ^ 2) / (2 * t * b) ∧ (t ^ 2 + b ^ 2 - a ^ 2) / (2 * t * b) ≤ 1) ∧ ∀ (x : ℝ), -b < x ∧ x < b → (b * ((t ^ 2 + b ^ 2 - a ^ 2) / (2 * t * b)) < x → …) ∧ (x ≤ b * ((t ^ 2 + b ^ 2 - a ^ 2) / (2 * t * b)) → …)
  have pos : 0 < t := ht.lt_of_ne (by rintro rfl; /-> ht : 0 ≤ 0;  outside : ¬a ^ 2 ≤ (b - 0) ^ 2;  inside : ¬b + 0 ≤ a  ⊢ False -/ nlinarith)
  refine ⟨⟨?_, ?_⟩, fun x _ => ⟨?_, ?_⟩⟩ <;> field_simp <;> intros <;> nlinarith

/-- The numerics' formula is the integral of a dome over a ball. -/
theorem dome_part_eq (two : 2 ≤ d) (dim : ball_dim = d) (ha : 0 ≤ a) (hb : 0 < b) (p : Point d) :
    dome_part a b ‖p‖ = ∫ q in closedBall p b, max (a ^ 2 - ‖q‖ ^ 2) 0 := by
  obtain ⟨m, rfl⟩ := Nat.exists_eq_add_of_le' two
  --> m : ℕ;  two : 2 ≤ m + 2;  dim : ball_dim = m + 2;  p : Point (m + 2)
  --> ⊢ dome_part a b ‖p‖ = ∫ (q : Point (m + 2)) in closedBall p b, max (a ^ 2 - ‖q‖ ^ 2) 0
  obtain ⟨le, sign⟩ := dome_rim_spec ha hb (norm_nonneg p)
  --> le : |dome_rim a b ‖p‖| ≤ 1
  --> sign : ∀ (x : ℝ), |x| < b → (b * dome_rim a b ‖p‖ < x → 0 ≤ a ^ 2 - b ^ 2 - ‖p‖ ^ 2 + 2 * ‖p‖ * x) ∧ (x ≤ b * dome_rim a b ‖p‖ → a ^ 2 - b ^ 2 - ‖p‖ ^ 2 + 2 * ‖p‖ * x ≤ 0)
  obtain ⟨low, high⟩ := abs_le.1 le
  --> low : -1 ≤ dome_rim a b ‖p‖;  high : dome_rim a b ‖p‖ ≤ 1
  have cap := cap_mul_cos (m := m + 1) hb.le ⟨arccos_nonneg (dome_rim a b ‖p‖), arccos_le_pi _⟩
  --> cap : Sea.cap (m + 1) b (b * cos (arccos (dome_rim a b ‖p‖))) = ballVolume (m + 1) * (b ^ (m + 1 + 1) * ∫ (x : ℝ) in 0..arccos (dome_rim a b ‖p‖), sin x ^ (m + 1 + 1))
  rw [cos_arccos low high] at cap
  --> cap : Sea.cap (m + 1) b (b * dome_rim a b ‖p‖) = …
  rw [integral_dome hb.le, integral_tilt (by grw [abs_mul, le, abs_of_pos hb, mul_one]) sign, cap,
    mul_pow, ← mul_one_sub, sqrt_mul (sq_nonneg b), sqrt_sq hb.le]
  --> ⊢ dome_part a b ‖p‖ = lens (m + 1 + 2) a b ‖p‖ / π + ((a ^ 2 - b ^ 2 - ‖p‖ ^ 2) * (ballVolume (m + 1) * (b ^ (m + 1 + 1) * ∫ (x : ℝ) in 0..arccos (dome_rim a b ‖p‖), sin x ^ (m + 1 + 1))) + 2 * ‖p‖ * (ballVolume (m + 1) * ((b * √(1 - dome_rim a b ‖p‖ ^ 2)) ^ (m + 1 + 2) / (↑(m + 1) + 2))))
  simp [dome_part, dim, ball_lens_eq (m := m + 2) rfl ha hb.le, ball_cap_eq low high,
    ball_volume_eq]
  --> ⊢ ballVolume (m + 1) * b ^ (m + 2) * (((a ^ 2 - b ^ 2 - ‖p‖ ^ 2) * ∫ (x : ℝ) in 0..arccos (dome_rim a b ‖p‖), sin x ^ (m + 2)) + 2 * ‖p‖ * b * √(1 - dome_rim a b ‖p‖ ^ 2) ^ (m + 2 + 1) / (↑m + 2 + 1)) = … + 2 * ‖p‖ * (ballVolume (m + 1) * (… / (↑m + 1 + 2)))
  ring

end Jellium.Band

end Band.DomeFacts

section Band.KnotFacts

/-! # The part `knots` of `numerics.py` puts lines below the spectra

Our matrices must be positive at every wave number. The lines will reduce that to the knots. -/

open Finset MeasureTheory Numerics Real

namespace Jellium.Band

open SumRule

variable {t : ℕ} {s : ℝ}

/-- Interpolates between values at the certificate's knots. -/
noncomputable abbrev between (q : Point ball_dim) : (ℕ → ℝ) →ₗ[ℝ] ℝ :=
  interpolate knot_square knot_last (part_decay rung_size) (‖q‖ ^ 2)

/-- The assertions of the part `knots`. -/
structure KnotFacts : Prop extends RungFacts where
  cores : ∀ i < core_count, ∀ n < rung_size, 0 ≤ core_height i n
  waves : knot_wave 0 = 0 ∧ ∀ j < knot_last, 0 ≤ knot_wave j ∧ knot_wave j < knot_wave (j + 1)
  fast : 1 ≤ part_decay rung_size * knot_square knot_last
  slack : ∀ j < knot_last, ∀ t < part_count, ∀ c < knot_cuts, 0 ≤ knot_slack t j c
  tails : ∀ t < part_count, knot_under t knot_last ≤ ∑ n ∈ range rung_size, knot_tail t n

/-- The parts with odd numbers are the cores. -/
@[simp] theorem part_height_core (i : ℕ) : part_height (2 * i + 1) = core_height i := by
  ext
  --> ⊢ part_height (2 * i + 1) x✝ = core_height i x✝
  grind [part_height]

/-- After each core comes its negative, so that a line below that gives one above the core. -/
theorem part_spectrum_neg (i : ℕ) :
    part_spectrum (2 * i + 2) 0 s = -part_spectrum (2 * i + 1) 0 s := by
  simp [part_spectrum, part_term, part_jet, part_height.eq_1 (2 * i + 2), neg_div]

namespace KnotFacts

variable (h : KnotFacts)
include h

/-- Each Gaussian's spectrum decays. -/
theorem decay_pos {n : ℕ} (le : n ≤ rung_size) : 0 < part_decay n := by
  rw [part_decay]
  --> ⊢ 0 < 1 / (4 * rung_rate n)
  positivity [h.rates n (by omega)]

/-- The knots are in order. -/
theorem sorted : ∀ j < knot_last, knot_square j < knot_square (j + 1) := fun j hj =>
  pow_lt_pow_left₀ (h.waves.2 j hj).2 (h.waves.2 j hj).1 two_ne_zero

/-- No wave vector lies before the first knot. -/
theorem first_le (q : Point ball_dim) : knot_square 0 ≤ ‖q‖ ^ 2 := by simp [knot_square, h.waves.1]

/-- The last knot is not at the origin. -/
theorem last_pos : 0 < knot_square knot_last :=
  pos_of_mul_pos_right (one_pos.trans_le h.fast) (h.decay_pos le_rfl).le

/-- The numerics use the formula for the spectrum of a mixture. -/
theorem part_spectrum_eq (t : ℕ) (q : Point ball_dim) :
    part_spectrum t 0 (‖q‖ ^ 2) = (h.repulsion (part_height t)).spectrum ball_dim q := by
  simp [Mixture.spectrum_apply, RungFacts.repulsion, part_spectrum, part_term, part_jet, part_decay,
    sum_range]

/-- So their spectra are those of the parts. -/
theorem hasSpectrum (t : ℕ) :
    HasSpectrum (h.V (part_height t)) fun q => part_spectrum t 0 (‖q‖ ^ 2) :=
  funext (h.part_spectrum_eq t) ▸ Mixture.hasSpectrum _

/-- Each is a permitted weight. -/
theorem part_spectrum_mem (t : ℕ) : (part_spectrum t 0 <| ‖·‖ ^ 2) ∈ spectra ball_dim := by
  refine ⟨?_, (h.hasSpectrum t).1, ?_, by simp [Function.Even]⟩ <;> simp only [h.part_spectrum_eq]
  --> ⊢ Continuous fun x => ((⋯.repulsion (part_height t)).spectrum ball_dim) x
  exacts [map_continuous _, ⟨_, SchwartzMap.norm_le_seminorm ℝ _⟩]

/-- An interpolated function is a permitted weight. -/
theorem between_mem (y : ℕ → ℝ) : (between · y) ∈ spectra ball_dim := by
  have ramps := integrable_ramp (d := ball_dim)
  --> ramps : ∀ (A B : ℝ), Integrable (fun q => ramp A B (‖q‖ ^ 2)) volume
  have tail := (integral_fade_le (d := ball_dim) h.last_pos h.fast).1
  --> tail : Integrable (fun q => fade (part_decay rung_size) (knot_square knot_last) (‖q‖ ^ 2)) volume
  simp only [between, interpolate_apply]
  --> ⊢ (fun x => ∑ j ∈ range knot_last, ramp (knot_square j) (knot_square (j + 1)) (‖x‖ ^ 2) * (y j - y (j + 1)) + fade (part_decay rung_size) (knot_square knot_last) (‖x‖ ^ 2) * y knot_last) ∈ spectra ball_dim
  refine ⟨by unfold ramp fade; fun_prop, by fun_prop, ⟨_, fun q => norm_add_le_of_le
    (norm_sum_le_of_le _ fun j hj => norm_mul_le_of_le (r₁ := 1) ?_ le_rfl)
    (norm_mul_le_of_le (r₁ := 1) ?_ le_rfl)⟩, by simp [Function.Even]⟩
  --> q : Point ball_dim;  j : ℕ;  hj : j ∈ range knot_last
  --> ⊢ ‖ramp (knot_square j) (knot_square (j + 1)) (‖q‖ ^ 2)‖ ≤ 1
  · grind [norm_eq_abs, ramp_mem (h.sorted j (mem_range.1 hj)) (‖q‖ ^ 2)]
  --> q : Point ball_dim  ⊢ ‖fade (part_decay rung_size) (knot_square knot_last) (‖q‖ ^ 2)‖ ≤ 1
  · simp [fade, h.decay_pos]

/-- The first knot is at the origin. -/
theorem between_zero (y : ℕ → ℝ) : between 0 y = y 0 := by
  have one (j) (hj : j ∈ range knot_last) : ramp (knot_square j) (knot_square (j + 1)) 0 = 1 := by
    simp [ramp, show ∀ j, 0 ≤ knot_square j from fun _ => sq_nonneg _, sub_eq_zero,
      (h.sorted j (mem_range.1 hj)).ne']
  simp +contextual [interpolate_apply, one, fade, h.last_pos.le, ↓sum_range_sub', -sum_sub_distrib]

/-- Interpolation takes a mean of the values at the knots and of 0. -/
theorem between_add_nonneg {y : ℕ → ℝ} {c : ℝ} (hc : 0 ≤ c) (each : ∀ j ≤ knot_last, 0 ≤ y j + c)
    (q : Point ball_dim) : 0 ≤ between q y + c := by
  obtain ⟨far, eq⟩ | ⟨j, hj, u, ⟨_, _⟩, -, eq⟩ :=
    interpolate_cases h.sorted (h.first_le q) (part_decay rung_size) <;> rw [eq]
  --> far : knot_square knot_last ≤ ‖q‖ ^ 2
  --> eq : ∀ (y : ℕ → ℝ), (interpolate knot_square knot_last (part_decay rung_size) (‖q‖ ^ 2)) y = rexp (-part_decay rung_size * (‖q‖ ^ 2 - knot_square knot_last)) * y knot_last
  --> ⊢ 0 ≤ rexp (-part_decay rung_size * (‖q‖ ^ 2 - knot_square knot_last)) * y knot_last + c
  · grw [← neg_le_iff_add_nonneg.2 (each _ le_rfl), mul_neg, exp_le_one_iff.2] <;>
      simp [h.decay_pos, far]
  --> j : ℕ;  hj : j < knot_last;  u : ℝ;  left✝ : 0 ≤ u;  right✝ : u < 1
  --> eq : ∀ (y : ℕ → ℝ), (interpolate knot_square knot_last (part_decay rung_size) (‖q‖ ^ 2)) y = y j + u * (y (j + 1) - y j)
  --> ⊢ 0 ≤ y j + u * (y (j + 1) - y j) + c
  · nlinarith [each j hj.le, each (j + 1) hj]

/-- Taylor's series bounds a spectrum on one cut. -/
theorem knot_least_le {w u : ℝ} (hw : 0 ≤ w) (hu : u ∈ Set.Icc 0 1) (rise : ℝ) :
    knot_least t s w rise + u * rise ≤ part_spectrum t 0 (s + u * w) := by
  obtain ⟨low, high⟩ := hu
  --> low : 0 ≤ u;  high : u ≤ 1
  have deriv (m x) : HasDerivAt (part_spectrum t m) (part_spectrum t (m + 1) x) x :=
    .fun_sum fun n _ => ((hasDerivAt_const_mul _).exp.const_mul _).congr_deriv <| by
      --> m : ℕ;  x : ℝ;  n : ℕ;  x✝ : n ∈ range rung_size
      --> ⊢ part_jet t m n * (rexp (-part_decay (n + 1) * x) * -part_decay (n + 1)) = part_term t (m + 1) n x
      simp only [part_term, part_jet]
      --> ⊢ part_height t n / √(4 * π * rung_rate (n + 1)) ^ ball_dim * (-part_decay (n + 1)) ^ m * … = part_height t n / √(4 * π * rung_rate (n + 1)) ^ ball_dim * (-part_decay (n + 1)) ^ (m + 1) * rexp (-part_decay (n + 1) * x)
      ring
  have bound (x) (le : x ≥ s) : -∑ n ∈ range rung_size, |part_term t 3 n s| ≤ part_spectrum t 3 x :=
    neg_le_of_abs_le <| (abs_sum_le_sum_abs ..).trans <| sum_le_sum fun n hn => by
      --> x : ℝ;  le : x ≥ s;  n : ℕ;  hn : n ∈ range rung_size  ⊢ |part_term t 3 n x| ≤ |part_term t 3 n s|
      have := h.decay_pos (n := n + 1) (mem_range.1 hn)
      --> this : 0 < part_decay (n + 1)
      simp only [part_term, abs_mul, abs_exp, neg_mul]
      --> ⊢ |part_jet t 3 n| * rexp (-(part_decay (n + 1) * x)) ≤ |part_jet t 3 n| * rexp (-(part_decay (n + 1) * s))
      gcongr
  have lower (a : ℝ) {x y : ℝ} (hx : 0 ≤ x) (le : x ≤ y) : min a 0 * y ≤ a * x := by
    nlinarith [min_le_left a 0, min_le_right a 0]
  have near := mul_le_of_le_one_left hw high
  --> near : u * w ≤ w
  grw [← taylor_le deriv bound (le_add_of_nonneg_right (by positivity)), knot_least,
    lower _ (x := (u * w) ^ 2 / 2) (by positivity) (by gcongr),
    ← pow_le_pow_left₀ (by positivity) near 3]
  --> ⊢ part_spectrum t 0 s + min (part_spectrum t 1 s * w - rise) 0 + part_spectrum t 2 s * ((u * w) ^ 2 / 2) - (∑ n ∈ range rung_size, |part_term t 3 n s|) * ((u * w) ^ 3 / 6) + u * rise ≤ ∑ m ∈ range 3, part_spectrum t m s * ((s + u * w - s) ^ m / ↑m.factorial) + (-∑ n ∈ range rung_size, |part_term t 3 n s|) * ((s + u * w - s) ^ 3 / ↑(Nat.factorial 3))
  simp [sum_range_succ, Nat.factorial]
  --> ⊢ … + (∑ n ∈ range rung_size, |part_term t 3 n s|) * ((u * w) ^ 3 / 6) ≤ part_spectrum t 0 s + part_spectrum t 1 s * (u * w) + part_spectrum t 2 s * ((u * w) ^ 2 / 2)
  linarith [lower (part_spectrum t 1 s * w - rise) low high]

/-- **The lines lie below the spectra.** -/
theorem between_le (ht : t < part_count) (q : Point ball_dim) :
    between q (knot_under t) ≤ part_spectrum t 0 (‖q‖ ^ 2) := by
  obtain ⟨far, eq⟩ | ⟨j, hj, u, ⟨low, high⟩, place, eq⟩ :=
    interpolate_cases h.sorted (h.first_le q) (part_decay rung_size) <;> rw [eq]
  -- Beyond the last knot, no Gaussian decays more slowly than the line's tail.
  --> far : knot_square knot_last ≤ ‖q‖ ^ 2
  --> eq : ∀ (y : ℕ → ℝ), (interpolate knot_square knot_last (part_decay rung_size) (‖q‖ ^ 2)) y = rexp (-part_decay rung_size * (‖q‖ ^ 2 - knot_square knot_last)) * y knot_last
  --> ⊢ rexp (-part_decay rung_size * (‖q‖ ^ 2 - knot_square knot_last)) * knot_under t knot_last ≤ part_spectrum t 0 (‖q‖ ^ 2)
  · grw [h.tails t ht, mul_sum]
    --> ⊢ ∑ i ∈ range rung_size, … * knot_tail t i ≤ part_spectrum t 0 (‖q‖ ^ 2)
    refine sum_le_sum fun n hn => ?_
    --> n : ℕ;  hn : n ∈ range rung_size
    --> ⊢ rexp (-part_decay rung_size * (‖q‖ ^ 2 - knot_square knot_last)) * knot_tail t n ≤ part_term t 0 n (‖q‖ ^ 2)
    have decays (a b) :
        part_term t 0 n b = exp (-part_decay (n + 1) * (b - a)) * part_term t 0 n a := by
      simp [part_term, mul_sub, exp_add, exp_neg, field]
    rw [decays (knot_square knot_last) (‖q‖ ^ 2), knot_tail]
    --> ⊢ (… * if n + 1 = rung_size then part_term t 0 n (knot_square knot_last) else min (part_term t 0 n (knot_square knot_last)) 0) ≤ rexp (-part_decay (n + 1) * (‖q‖ ^ 2 - knot_square knot_last)) * part_term t 0 n (knot_square knot_last)
    split_ifs with last
    --> last : n + 1 = rung_size
    --> ⊢ rexp (-part_decay rung_size * (‖q‖ ^ 2 - knot_square knot_last)) * part_term t 0 n (knot_square knot_last) ≤ rexp (-part_decay (n + 1) * (‖q‖ ^ 2 - knot_square knot_last)) * part_term t 0 n (knot_square knot_last)
    · rw [last]
    --> last : ¬n + 1 = rung_size
    --> ⊢ rexp (-part_decay rung_size * (‖q‖ ^ 2 - knot_square knot_last)) * min (part_term t 0 n (knot_square knot_last)) 0 ≤ rexp (-part_decay (n + 1) * (‖q‖ ^ 2 - knot_square knot_last)) * part_term t 0 n (knot_square knot_last)
    have slowest : part_decay rung_size < part_decay (n + 1) :=
      sub_pos.1 (h.decays 0 (by simp) 0 (by simp [sign_rows]) (n + 1) (by grind))
    exact (mul_le_mul_of_nonpos_right (by gcongr) (min_le_right ..)).trans
      (mul_le_mul_of_nonneg_left (min_le_left ..) (exp_nonneg _))
  -- Between two knots, use the cut that contains `q`.
  --> j : ℕ;  hj : j < knot_last;  u : ℝ;  low : 0 ≤ u;  high : u < 1
  --> place : ‖q‖ ^ 2 = knot_square j + u * (knot_square (j + 1) - knot_square j)
  --> eq : ∀ (y : ℕ → ℝ), (interpolate knot_square knot_last (part_decay rung_size) (‖q‖ ^ 2)) y = y j + u * (y (j + 1) - y j)
  --> ⊢ knot_under t j + u * (knot_under t (j + 1) - knot_under t j) ≤ part_spectrum t 0 (‖q‖ ^ 2)
  · have cuts : (0 : ℝ) < knot_cuts := by simp [knot_cuts]
    have slack := h.slack j hj t ht ⌊u * knot_cuts⌋₊ <|
      (Nat.floor_lt (by positivity)).2 (by simpa [cuts])
    --> slack : 0 ≤ knot_slack t j ⌊u * ↑knot_cuts⌋₊
    convert (add_le_add_left (sub_nonneg.1 slack) _).trans <| h.knot_least_le
      (div_pos (sub_pos.2 (h.sorted j hj)) cuts).le (u := u * knot_cuts - ⌊u * knot_cuts⌋₊)
      ⟨sub_nonneg.2 (Nat.floor_le (by positivity)), (Nat.self_sub_floor_lt_one _).le⟩ _ using 1
    --> ⊢ … = knot_under t j + ↑⌊u * ↑knot_cuts⌋₊ * ((knot_under t (j + 1) - knot_under t j) / ↑knot_cuts) + (u * ↑knot_cuts - ↑⌊u * ↑knot_cuts⌋₊) * ((knot_under t (j + 1) - knot_under t j) / ↑knot_cuts)
    · field
    --> ⊢ part_spectrum t 0 (‖q‖ ^ 2) = part_spectrum t 0 (knot_square j + ↑⌊u * ↑knot_cuts⌋₊ * ((knot_square (j + 1) - knot_square j) / ↑knot_cuts) + (u * ↑knot_cuts - ↑⌊u * ↑knot_cuts⌋₊) * ((knot_square (j + 1) - knot_square j) / ↑knot_cuts))
    · exact congrArg _ (place.trans (by field))

end KnotFacts

end Jellium.Band

end Band.KnotFacts

section Band.OperatorFacts

/-! # The part `operators` of `numerics.py` checks the matrices

The kernel has three kinds of term. The soft part of the potential multiplies the density's square.
Each core multiplies a matrix that lies below that square, on two particles. Commutators vanish on
two particles, so they can have any weights. -/

open Finset MeasureTheory Numerics Real
open scoped RealInnerProductSpace

namespace Jellium.Band

open SumRule

/-- The certificate's modes. -/
abbrev Mode := Fin modes

instance : NeZero modes := ⟨Nat.succ_ne_zero _⟩

/-- An array of the numerics, as a matrix on pairs of modes. -/
def matrix (f : ℕ → ℕ → ℕ → ℕ → ℝ) (r s : Mode × Mode) : ℝ := f r.1 r.2 s.1 s.2

/-- How the numerics say that such a matrix is positive. -/
def IsPositive (f : ℕ → ℕ → ℕ → ℕ → ℝ) : Prop :=
  psd (modes * modes) fun r s => f (r / modes) (r % modes) (s / modes) (s % modes)

variable (q : Point ball_dim) (x : Mode × Mode → ℝ)

/-- Its quadratic form is then nonnegative. -/
theorem IsPositive.nonneg {f} (h : IsPositive f) : 0 ≤ quad (matrix f) x := by
  simpa [quad, matrix, sum_range, ← finProdFinEquiv.symm.sum_comp, mul_assoc, mul_left_comm] using
    h fun i => if lt : i < modes * modes then x (finProdFinEquiv.symm ⟨i, lt⟩) else 0

/-- The density is the row in which both modes are constant. -/
@[simp] theorem quad_density : quad (matrix density_matrix) x = x (0, 0) ^ 2 := by
  simp [quad, matrix, density_matrix, Fintype.sum_prod_type, ite_and, sq]

/-- We may interpolate matrices or their quadratic forms. -/
theorem quad_between (M : ℕ → Mode × Mode → Mode × Mode → ℝ) :
    quad (fun r s => between q (M · r s)) x = between q fun j => quad (M j) x := by
  simp only [quad, mul_comm _ (x _ * x _), ← smul_eq_mul (x _ * x _), ← map_smul, ← map_sum]
  --> ⊢ (between q) (∑ x_1, ∑ x_2, (x x_1 * x x_2) • fun x => M x x_1 x_2) = (between q) fun j => ∑ x_1, ∑ x_2, (x x_1 * x x_2) • M j x_1 x_2
  congr 1 with j
  --> j : ℕ
  --> ⊢ (∑ x_1, ∑ x_2, (x x_1 * x x_2) • fun x => M x x_1 x_2) j = ∑ x_1, ∑ x_2, (x x_1 * x x_2) • M j x_1 x_2
  simp

/-- The certificate's kernel. -/
noncomputable def kernel : Mode × Mode → Mode × Mode → ℝ :=
  (fun r s => between q fun j => matrix (twist_matrix j) r s) +
    part_spectrum 0 0 (‖q‖ ^ 2) • matrix density_matrix +
    ∑ i ∈ range core_count, part_spectrum (2 * i + 1) 0 (‖q‖ ^ 2) • matrix (core_matrix i)

/-- The commutators vanish on two particles. -/
theorem quad_crossed_kernel : quad (crossed (kernel q)) x =
    x (0, 0) ^ 2 * part_spectrum 0 0 (‖q‖ ^ 2) + ∑ i ∈ range core_count,
      quad (crossed (matrix (core_matrix i))) x * part_spectrum (2 * i + 1) 0 (‖q‖ ^ 2) := by
  have density : crossed (matrix density_matrix) = matrix density_matrix := by
    ext
    --> x✝¹ x✝ : Mode × Mode  ⊢ crossed (matrix density_matrix) x✝¹ x✝ = matrix density_matrix x✝¹ x✝
    grind [crossed_apply, matrix, density_matrix]
  have twist : quad (crossed fun r s => between q fun j => matrix (twist_matrix j) r s) x = 0 := by
    refine (quad_between ..).trans ((congrArg _ (funext fun j => ?_)).trans (map_zero _))
    --> j : ℕ  ⊢ quad (fun r s => matrix (twist_matrix j) (r.1, s.1) (s.2, r.2)) x = 0 j
    simp only [quad, matrix, twist_matrix, sub_mul, sum_sub_distrib]
    --> ⊢ ∑ x_1, ∑ x_2, twist_entry j ↑x_1.1 ↑x_2.1 ↑x_2.2 ↑x_1.2 * (x x_1 * x x_2) - ∑ x_1, ∑ x_2, twist_entry j ↑x_2.1 ↑x_1.1 ↑x_1.2 ↑x_2.2 * (x x_1 * x x_2) = 0 j
    rw [sum_comm]
    --> ⊢ ∑ y, ∑ x_1, twist_entry j ↑x_1.1 ↑y.1 ↑y.2 ↑x_1.2 * (x x_1 * x y) - … = 0 j
    simp [mul_comm]
  simp [kernel, density, twist, mul_comm]

/-- The assertions of the part `operators`. -/
structure OperatorFacts : Prop extends KnotFacts where
  filled : IsPositive frame_filled
  attraction : IsPositive frame_attraction
  halves : ∀ i < core_count, ∀ sign < 2, IsPositive (core_entry sign i)
  under : ∀ i < core_count, IsPositive (core_slack i)
  positive : ∀ j < knot_last + 1, IsPositive (kernel_slack j)

namespace OperatorFacts

variable (h : OperatorFacts)
include h

/-- The fillers vanish on local rows and on odd amplitudes. -/
theorem isFrame : IsFrame (matrix frame_matrix) where
  nonneg x := (h.filled.nonneg fun r => if r.2.val = 0 then 0 else x r).trans_eq <|
    sum_congr rfl fun r _ => sum_congr rfl fun s _ => by grind [matrix, frame_filled, frame_matrix]
  attracts x odd := by
    --> ⊢ quad (crossed (matrix frame_matrix)) x ≤ 0
    have unit (r s : Mode × Mode) : matrix frame_attraction r s =
        (if r = s then frame_filler else 0) + (if r.swap = s then frame_filler else 0) -
          crossed (matrix frame_matrix) r s := by
      simp [matrix, frame_attraction, frame_unit, crossed_apply, Prod.ext_iff, Fin.ext_iff]
    simpa [quad, unit, sub_mul, add_mul, sum_add_distrib, odd] using h.attraction.nonneg x

/-- The numerics know exactly the matrix that gives the mean field. -/
theorem kernel_zero : kernel 0 + matrix frame_matrix = matrix kernel_peak := by
  ext
  --> x✝¹ x✝ : Mode × Mode  ⊢ (kernel 0 + matrix frame_matrix) x✝¹ x✝ = matrix kernel_peak x✝¹ x✝
  simp [kernel, h.between_zero, matrix, kernel_peak]

/-- The kernel lies between its interpolated floor and ceiling. -/
theorem kernel_mem :
    quad (kernel q) x ∈ Set.Icc (between q fun j => quad (matrix (kernel_floor j)) x)
      (part_spectrum 0 0 (‖q‖ ^ 2) * x (0, 0) ^ 2 +
        between q fun j => quad (matrix (kernel_ceiling j)) x) := by
  let part (a b j : ℕ) := ∑ i ∈ range core_count,
    (knot_under (2 * i + a) j • matrix (core_entry 0 i) +
      knot_under (2 * i + b) j • matrix (core_entry 1 i))
  have floor (j) : matrix (kernel_floor j) =
      matrix (twist_matrix j) + knot_under 0 j • matrix density_matrix + part 1 2 j := by
    ext
    --> x✝¹ x✝ : Mode × Mode  ⊢ matrix (kernel_floor j) x✝¹ x✝ = (… + part 1 2 j) x✝¹ x✝
    simp [matrix, kernel_floor, part]
  have ceiling (j) : matrix (kernel_ceiling j) = matrix (twist_matrix j) - part 2 1 j := by
    ext
    --> x✝¹ x✝ : Mode × Mode
    --> ⊢ matrix (kernel_ceiling j) x✝¹ x✝ = (matrix (twist_matrix j) - part 2 1 j) x✝¹ x✝
    simp [matrix, kernel_ceiling, part]
  have core (i) : matrix (core_matrix i) = matrix (core_entry 0 i) - matrix (core_entry 1 i) := rfl
  have add (y z : ℕ → ℝ) : between q (fun j => y j + z j) = between q y + between q z := map_add ..
  have scale (y : ℕ → ℝ) (c) : between q (y · * c) = between q y * c := by
    simpa only [smul_eq_mul, mul_comm, Pi.smul_def] using map_smul (between q) c y
  simp only [kernel, floor, ceiling, core, part, quad_add, quad_sub, quad_sum, quad_smul,
    quad_density, quad_between]
  simp only [← Pi.sub_def, ← sum_fn, map_sub, map_sum, add, scale]
  rw [sub_eq_add_neg, ← add_assoc, add_comm (_ * _) (between q _), ← sum_neg_distrib]
  refine ⟨add_le_add (by grw [h.between_le (Nat.succ_pos _)]) ?_, add_le_add le_rfl ?_⟩
  --> ⊢ ∑ x_1 ∈ range core_count, ((between q) (knot_under (2 * x_1 + 1)) * quad (matrix (core_entry 0 x_1)) x + (between q) (knot_under (2 * x_1 + 2)) * quad (matrix (core_entry 1 x_1)) x) ≤ ∑ x_1 ∈ range core_count, part_spectrum (2 * x_1 + 1) 0 (‖q‖ ^ 2) * (quad (matrix (core_entry 0 x_1)) x - quad (matrix (core_entry 1 x_1)) x)
  all_goals
    refine sum_le_sum fun i hi => ?_
    have := (h.halves i (mem_range.1 hi) 0 two_pos).nonneg x
    have := (h.halves i (mem_range.1 hi) 1 one_lt_two).nonneg x
    grw [h.between_le (by grind [part_count]), h.between_le (by grind [part_count]),
      part_spectrum_neg]
    linarith

/-- The certificate, for the potential before the first rung. -/
noncomputable def certificate : Certificate (h.V (rung_before 0)) (0 : Mode) where
  kernel := kernel
  frame := matrix frame_matrix
  regular r s := by
    --> ⊢ (fun x => kernel x r s) ∈ spectra ball_dim
    have mem (t) (c : ℝ) := Submodule.smul_mem _ c (h.part_spectrum_mem t)
    --> mem : ∀ (t : ℕ) (c : ℝ), (c • fun x => part_spectrum t 0 (‖x‖ ^ 2)) ∈ spectra ball_dim
    convert add_mem (add_mem (h.between_mem fun j => matrix (twist_matrix j) r s)
      (mem 0 (matrix density_matrix r s))) (sum_mem fun i (_ : i ∈ range core_count) =>
        mem (2 * i + 1) (matrix (core_matrix i) r s))
    --> ⊢ kernel x✝ r s = (((fun x => (between x) fun j => matrix (twist_matrix j) r s) + matrix density_matrix r s • fun x => part_spectrum 0 0 (‖x‖ ^ 2)) + ∑ c ∈ range core_count, matrix (core_matrix c) r s • fun x => part_spectrum (2 * c + 1) 0 (‖x‖ ^ 2)) x✝
    simp [kernel, mul_comm]
  below y x := by
    --> ⊢ ∫ (q : Point ball_dim), quad (crossed (kernel q)) x * cos ⟪q, y⟫ ≤ (⋯.V (rung_before 0)) y / 2 * x (0, 0) ^ 2
    simp only [quad_crossed_kernel]
    --> ⊢ ∫ (q : Point ball_dim), (x (0, 0) ^ 2 * part_spectrum 0 0 (‖q‖ ^ 2) + ∑ i ∈ range core_count, quad (crossed (matrix (core_matrix i))) x * part_spectrum (2 * i + 1) 0 (‖q‖ ^ 2)) * cos ⟪q, y⟫ ≤ …
    rw [← (((h.hasSpectrum 0).const_mul _).add (.sum fun i _ => (h.hasSpectrum _).const_mul _)).eq]
    --> ⊢ x (0, 0) ^ 2 * (⋯.V (part_height 0)) y + ∑ i ∈ range core_count, … * (⋯.V (part_height (2 * i + 1))) y ≤ …
    have each (i) (hi : i ∈ range core_count) : quad (crossed (matrix (core_matrix i))) x *
        h.V (core_height i) y ≤ x (0, 0) ^ 2 * h.V (core_height i) y := by
      gcongr
      --> ⊢ 0 ≤ (⋯.V (core_height i)) y
      · rw [Ground.Obs.coe_ofSchwartz, Mixture.value_apply]
        --> ⊢ 0 ≤ ∑ i_1, (⋯.repulsion (core_height i)).height i_1 * rexp (-(⋯.repulsion (core_height i)).rate i_1 * ‖y‖ ^ 2)
        exact sum_nonneg fun n _ => mul_nonneg (h.cores i (mem_range.1 hi) _ n.2) (exp_nonneg _)
      --> ⊢ quad (crossed (matrix (core_matrix i))) x ≤ x (0, 0) ^ 2
      · rw [← quad_density, ← sub_nonneg, ← quad_sub]
        --> ⊢ 0 ≤ quad (matrix density_matrix - crossed (matrix (core_matrix i))) x
        exact (h.under i (mem_range.1 hi)).nonneg x
    simp only [part_height_core]
    --> ⊢ … + ∑ x_1 ∈ range core_count, quad (crossed (matrix (core_matrix x_1))) x * (⋯.V (core_height x_1)) y ≤ …
    grw [sum_le_sum each, ← mul_sum, ← mul_add, mul_comm]
    --> ⊢ ((⋯.V (part_height 0)) y + ∑ i ∈ range core_count, (⋯.V (core_height i)) y) * x (0, 0) ^ 2 ≤ …
    gcongr
    --> ⊢ (⋯.V (part_height 0)) y + ∑ i ∈ range core_count, (⋯.V (core_height i)) y ≤ (⋯.V (rung_before 0)) y / 2
    simp [Mixture.value_apply, RungFacts.repulsion, part_height, sub_mul, sum_mul, sum_div,
      sum_comm (s := range core_count), mul_div_right_comm]
  isFrame := h.isFrame
  isLocal := by simp [matrix, frame_matrix]
  nonneg q x := by
    --> ⊢ 0 ≤ quad (kernel q + matrix frame_matrix) x
    grw [quad_add, ← (h.kernel_mem q x).1]
    --> ⊢ 0 ≤ ((between q) fun j => quad (matrix (kernel_floor j)) x) + quad (matrix frame_matrix) x
    exact h.between_add_nonneg (h.isFrame.nonneg x)
      (fun j hj => quad_add _ _ x ▸ (h.positive j (by omega)).nonneg x) q

end OperatorFacts

end Jellium.Band

end Band.OperatorFacts

section Band.ShellFacts

/-! # The part `shells` of `numerics.py` bounds the band

The orbitals are sums of balls, and the kernel lies below a sum of ramps. So we need only the
integrals of ramps over balls. -/

open Filter Finset MeasureTheory Metric Numerics Real

namespace Jellium.Band

open Sea SumRule

variable (p k : Point ball_dim) (G : ℕ → ℝ) {θ : Point ball_dim → ℝ} {i j : ℕ}

/-- The shell that contains the momentum `p`. -/
noncomputable def shell : ℕ :=
  Nat.find (p := fun a => a < shell_count → ‖p‖ ≤ shell_radius a) ⟨shell_count, by simp⟩

/-- The last number stands for all momenta beyond the shells. -/
theorem shell_le : shell p ≤ shell_count := Nat.find_le (by simp)

/-- Any function of the shell is measurable. -/
theorem measurable_shell : Measurable fun p => G (shell p) :=
  measurable_from_nat.comp (measurable_find _ fun _ => by measurability)

/-- It is bounded, since it has finitely many values. -/
theorem bounded_shell : ∃ C, ∀ p, |G (shell p)| ≤ C :=
  ⟨_, fun p => single_le_sum (fun a _ => abs_nonneg (G a)) (mem_Iic.2 (shell_le p))⟩

/-- So we can integrate it against any integrable weight. -/
theorem integrable_mul_shell (int : Integrable θ) : Integrable fun q => θ q * G (shell (p - q)) :=
  int.mul_bdd ((measurable_shell G).comp (by fun_prop)).aestronglyMeasurable
    (.of_forall fun _ => (bounded_shell G).choose_spec _)

/-- The values of the certificate's modes. -/
noncomputable def mode (x : Mode) (p : Point ball_dim) : ℝ := shell_mode x (shell p)

/-- Its guess at the means of the rows. -/
noncomputable def means (r : Mode × Mode) : ℝ := shell_mean r.1 r.2

/-- The numerics sum over the four modes in two stages. -/
theorem shell_form_eq (j a b : ℕ) :
    shell_form j a b = quad (matrix (shell_matrix j)) (row (shell_mode ·.val) a b) := by
  simp only [shell_form, shell_half, shell_square, quad, matrix, row, sum_range, mul_sum,
    Fintype.sum_prod_type]
  --> ⊢ ∑ i, ∑ i_1, ∑ x, ∑ i_2, shell_mode (↑i) a * shell_mode (↑i_1) a * (shell_matrix j ↑i ↑x ↑i_1 ↑i_2 * (shell_mode (↑x) b * shell_mode (↑i_2) b)) = ∑ x, ∑ x_1, ∑ x_2, ∑ x_3, shell_matrix j ↑x ↑x_1 ↑x_2 ↑x_3 * (shell_mode (↑x) a * shell_mode (↑x_1) b * (shell_mode (↑x_2) a * shell_mode (↑x_3) b))
  refine sum_congr rfl fun _ _ => sum_comm.trans ?_
  --> x✝¹ : Fin modes;  x✝ : x✝¹ ∈ univ
  --> ⊢ ∑ y, ∑ x, ∑ i, shell_mode (↑x✝¹) a * shell_mode (↑x) a * (shell_matrix j ↑x✝¹ ↑y ↑x ↑i * (shell_mode (↑y) b * shell_mode (↑i) b)) = ∑ x, ∑ x_1, ∑ x_2, shell_matrix j ↑x✝¹ ↑x ↑x_1 ↑x_2 * (shell_mode (↑x✝¹) a * shell_mode (↑x) b * (shell_mode (↑x_1) a * shell_mode (↑x_2) b))
  congr! 3
  --> x✝³ : x✝⁴ ∈ univ;  a✝² : x✝² ∈ univ;  a✝ : x✝ ∈ univ
  --> ⊢ shell_mode (↑x✝⁴) a * shell_mode (↑x✝¹) a * (shell_matrix j ↑x✝⁴ ↑x✝² ↑x✝¹ ↑x✝ * (shell_mode (↑x✝²) b * shell_mode (↑x✝) b)) = shell_matrix j ↑x✝⁴ ↑x✝² ↑x✝¹ ↑x✝ * (shell_mode (↑x✝⁴) a * shell_mode (↑x✝²) b * (shell_mode (↑x✝¹) a * shell_mode (↑x✝) b))
  ring

/-- Between two momenta, the ceiling at a knot depends only on their shells. -/
theorem quad_ceiling (le : j ≤ knot_last) :
    quad (matrix (kernel_ceiling j)) (row mode p k) = shell_form j (shell p) (shell k) := by
  simp [shell_form_eq, quad, matrix, shell_matrix, le, row, mode]

/-- The ramp after the knot `j`. -/
noncomputable def knotRamp (j : ℕ) (q : Point ball_dim) : ℝ :=
  ramp (knot_square j) (knot_square (j + 1)) (‖q‖ ^ 2)

/-- The part of the particle's energy with itself that varies within a shell. -/
noncomputable def cost : ℝ := ∑ j ∈ range knot_last, ∑ b ∈ range shell_count,
  (shell_fall j (shell p) b - shell_fall j (shell p) (b + 1)) *
    ∫ q in closedBall p (shell_radius b), knotRamp j q

/-- The assertions of the part `shells`. -/
structure ShellFacts : Prop extends OperatorFacts where
  radii : ∀ a < shell_count, 0 < shell_radius a ∧ ∀ b < a, shell_radius b ≤ shell_radius a
  tail : 0 ≤ shell_tail ∧
    ∀ a < shell_count + 1, ∀ b < shell_count + 1, shell_form knot_last a b ≤ shell_tail
  cuts : piece_cut 0 = 0 ∧ ∀ i < piece_count, 0 ≤ piece_cut i ∧ piece_cut i ≤ piece_cut (i + 1)
  within : ∀ i < piece_count, (piece_shell i = shell_count ∨
    piece_shell i < shell_count ∧ piece_cut (i + 1) ≤ shell_radius (piece_shell i)) ∧
    ∀ b < piece_shell i, shell_radius b ≤ piece_cut i
  covers : ∀ b < shell_count, ∀ j < knot_last + 1,
    shell_radius b + knot_wave j ≤ piece_cut piece_count

namespace ShellFacts

variable (h : ShellFacts)
include h

/-- A function of the shell is a sum of balls. -/
theorem layer_cake : G (shell p) = G shell_count +
    ∑ b ∈ range shell_count, (G b - G (b + 1)) * if ‖p‖ ≤ shell_radius b then 1 else 0 := by
  have : {b ∈ range shell_count | ‖p‖ ≤ shell_radius b} = Ico (shell p) shell_count := by
    ext b
    --> b : ℕ  ⊢ b ∈ {b ∈ range shell_count | ‖p‖ ≤ shell_radius b} ↔ b ∈ Ico (shell p) shell_count
    simp only [mem_filter, mem_range, mem_Ico, shell, Nat.find_le_iff]
    --> ⊢ b < shell_count ∧ ‖p‖ ≤ shell_radius b ↔ (∃ m ≤ b, m < shell_count → ‖p‖ ≤ shell_radius m) ∧ b < shell_count
    exact ⟨fun le => ⟨⟨b, le_rfl, fun _ => le.2⟩, le.1⟩, fun ⟨⟨a, le, inside⟩, lt⟩ =>
      ⟨lt, (inside (le.trans_lt lt)).trans (le.eq_or_lt.elim (· ▸ le_rfl) ((h.radii b lt).2 a))⟩⟩
  simp only [mul_boole, ← sum_filter, this, sum_Ico_eq_sub _ (shell_le p), sum_range_sub']
  --> ⊢ G (shell p) = G shell_count + (G 0 - G shell_count - (G 0 - G (shell p)))
  ring

/-- So its integral with any weight is a sum of integrals over balls. -/
theorem integral_mul_shell (int : Integrable θ) :
    ∫ q, θ q * G (shell (p - q)) = (∫ q, θ q) * G shell_count +
      ∑ b ∈ range shell_count, (G b - G (b + 1)) * ∫ q in closedBall p (shell_radius b), θ q := by
  have part (R) := int.indicator (measurableSet_closedBall (x := p) (ε := R))
  --> part : ∀ (R : ℝ), Integrable ((closedBall p R).indicator θ) volume
  trans ∫ q, θ q * G shell_count + ∑ b ∈ range shell_count,
    (G b - G (b + 1)) * (closedBall p (shell_radius b)).indicator θ q
  --> ⊢ … = ∫ (q : Point ball_dim), θ q * G shell_count + ∑ b ∈ range shell_count, (G b - G (b + 1)) * (closedBall p (shell_radius b)).indicator θ q
  · simp [h.layer_cake _ G, Set.indicator, dist_eq_norm', mul_add, mul_sum, mul_comm]
  --> ⊢ ∫ (q : Point ball_dim), θ q * G shell_count + ∑ b ∈ range shell_count, (G b - G (b + 1)) * (closedBall p (shell_radius b)).indicator θ q = …
  simp (disch := intros; fun_prop) only [integral_add, integral_finsetSum, integral_const_mul,
    integral_mul_const, integral_indicator measurableSet_closedBall]

/-- A particle's energy with itself, through the frame. -/
theorem integral_frame :
    ∫ k, quad (matrix frame_matrix) (row mode p k) = shell_frame (shell p) := by
  have : NeZero ball_dim := .of_gt (a := 1) h.dim
  let G := shell_form (knot_last + 1) (shell p)
  have value (k) : quad (matrix frame_matrix) (row mode p k) = G (shell k) := by
    simp [G, shell_form_eq, quad, matrix, shell_matrix, row, mode]
  have zero : G shell_count = 0 := (shell_form_eq ..).trans <| sum_eq_zero fun r _ =>
    sum_eq_zero fun s _ => by grind [matrix, shell_matrix, frame_matrix, row, shell_mode]
  trans ∫ k : Point ball_dim, ∑ b ∈ range shell_count,
    (G b - G (b + 1)) * (closedBall 0 (shell_radius b)).indicator 1 k
  --> ⊢ … = ∫ (k : Point ball_dim), ∑ b ∈ range shell_count, (G b - G (b + 1)) * (closedBall 0 (shell_radius b)).indicator 1 k
  · simp [value, h.layer_cake _ G, zero, Set.indicator]
  --> ⊢ ∫ (k : Point ball_dim), ∑ b ∈ range shell_count, (G b - G (b + 1)) * (closedBall 0 (shell_radius b)).indicator 1 k = shell_frame (shell p)
  rw [integral_finsetSum _ fun _ _ => (integrable_indicator_closedBall _).const_mul _]
  --> ⊢ ∑ i ∈ range shell_count, ∫ (a : Point ball_dim), (G i - G (i + 1)) * (closedBall 0 (shell_radius i)).indicator 1 a = shell_frame (shell p)
  refine sum_congr rfl fun b hb => ?_
  --> b : ℕ;  hb : b ∈ range shell_count
  --> ⊢ ∫ (a : Point ball_dim), (G b - G (b + 1)) * (closedBall 0 (shell_radius b)).indicator 1 a = (shell_form (knot_last + 1) (shell p) b - shell_form (knot_last + 1) (shell p) (b + 1)) * (ball_volume ball_dim * shell_radius b ^ ball_dim)
  rw [integral_const_mul, integral_indicator_one measurableSet_closedBall,
    Sea.volume_closedBall _ (h.radii b (mem_range.1 hb)).1.le, ball_volume_eq]

/-- The same through the kernel. -/
theorem integral_kernel_le :
    ∫ q, quad (kernel q) (row mode p (p - q)) ≤ shell_constant (shell p) + cost p := by
  have : NeZero ball_dim := .of_gt (a := 1) h.dim
  obtain ⟨fades, small⟩ := integral_fade_le (d := ball_dim) h.last_pos h.fast
  --> fades : Integrable (fun q => fade (part_decay rung_size) (knot_square knot_last) (‖q‖ ^ 2)) volume
  --> small : ∫ (q : Point ball_dim), fade (part_decay rung_size) (knot_square knot_last) (‖q‖ ^ 2) ≤ rexp 1 * √(π * knot_square knot_last) ^ ball_dim
  obtain ⟨soft, origin⟩ := h.hasSpectrum 0
  --> soft : Integrable (fun q => part_spectrum 0 0 (‖q‖ ^ 2)) volume
  --> origin : ∀ (r : Point ball_dim), (⋯.V (part_height 0)) r = ∫ (k : Point ball_dim), part_spectrum 0 0 (‖k‖ ^ 2) * cos (inner ℝ k r)
  have ramps (j) : Integrable (knotRamp j) := integrable_ramp ..
  have terms (j) := integrable_mul_shell p (shell_fall j (shell p)) (ramps j)
  -- Replace the kernel by its ceiling, which has the soft part, the ramps, and a tail.
  --> terms : ∀ (j : ℕ), Integrable (fun q => knotRamp j q * shell_fall j (shell p) (shell (p - q))) volume
  trans ∫ q, part_spectrum 0 0 (‖q‖ ^ 2) +
    (∑ j ∈ range knot_last, knotRamp j q * shell_fall j (shell p) (shell (p - q)) +
      fade (part_decay rung_size) (knot_square knot_last) (‖q‖ ^ 2) * shell_tail)
  --> ⊢ … ≤ ∫ (q : Point ball_dim), part_spectrum 0 0 (‖q‖ ^ 2) + (∑ j ∈ range knot_last, knotRamp j q * shell_fall j (shell p) (shell (p - q)) + fade (part_decay rung_size) (knot_square knot_last) (‖q‖ ^ 2) * shell_tail)
  · refine integral_mono (integrable_finsetSum _ fun r _ => integrable_finsetSum _ fun s _ =>
      integrable_mul_shell p
        (fun b => mode r.1 p * shell_mode r.2 b * (mode s.1 p * shell_mode s.2 b))
        (h.certificate.regular r s).2.1) (by fun_prop) fun q => (h.kernel_mem ..).2.trans ?_
    --> q : Point ball_dim
    --> ⊢ (part_spectrum 0 0 (‖q‖ ^ 2) * row mode p (p - q) (0, 0) ^ 2 + (between q) fun j => quad (matrix (kernel_ceiling j)) (row mode p (p - q))) ≤ …
    rw [interpolate_apply, quad_ceiling _ _ le_rfl]
    --> ⊢ … + (∑ j ∈ range knot_last, ramp (knot_square j) (knot_square (j + 1)) (‖q‖ ^ 2) * (… - quad (matrix (kernel_ceiling (j + 1))) (row mode p (p - q))) + … * shell_form knot_last (shell p) (shell (p - q))) ≤ part_spectrum 0 0 (‖q‖ ^ 2) + (∑ j ∈ range knot_last, knotRamp j q * shell_fall j (shell p) (shell (p - q)) + fade (part_decay rung_size) (knot_square knot_last) (‖q‖ ^ 2) * shell_tail)
    refine add_le_add (by simp [row, mode, shell_mode]) (add_le_add (sum_le_sum fun j hj => ?_) ?_)
    --> j : ℕ;  hj : j ∈ range knot_last
    --> ⊢ ramp (knot_square j) (knot_square (j + 1)) (‖q‖ ^ 2) * (quad (matrix (kernel_ceiling j)) (row mode p (p - q)) - quad (matrix (kernel_ceiling (j + 1))) (row mode p (p - q))) ≤ knotRamp j q * shell_fall j (shell p) (shell (p - q))
    · rw [quad_ceiling _ _ (mem_range.1 hj).le, quad_ceiling _ _ (mem_range.1 hj)]
      --> ⊢ … * (shell_form j (shell p) (shell (p - q)) - shell_form j.succ (shell p) (shell (p - q))) ≤ …
      rfl
    --> ⊢ fade (part_decay rung_size) (knot_square knot_last) (‖q‖ ^ 2) * shell_form knot_last (shell p) (shell (p - q)) ≤ fade (part_decay rung_size) (knot_square knot_last) (‖q‖ ^ 2) * shell_tail
    · exact mul_le_mul_of_nonneg_left (by grind [h.tail.2, shell_le]) (exp_nonneg _)
  -- Each of the three has an integral that we know, or can bound.
  --> ⊢ ∫ (q : Point ball_dim), part_spectrum 0 0 (‖q‖ ^ 2) + (∑ j ∈ range knot_last, knotRamp j q * shell_fall j (shell p) (shell (p - q)) + fade (part_decay rung_size) (knot_square knot_last) (‖q‖ ^ 2) * shell_tail) ≤ shell_constant (shell p) + cost p
  have total (j) (hj : j ∈ range knot_last) : ∫ q, knotRamp j q =
      (dome_total (knot_wave (j + 1)) - dome_total (knot_wave j)) / shell_width j := by
    obtain ⟨low, lt⟩ := h.waves.2 j (mem_range.1 hj)
    --> low : 0 ≤ knot_wave j;  lt : knot_wave j < knot_wave (j + 1)
    rw [dome_total_eq low, dome_total_eq (low.trans lt.le),
      ← integral_sub (integrable_dome _) (integrable_dome _), ← integral_div]
    --> ⊢ … = ∫ (a : Point ball_dim), (max (knot_wave (j + 1) ^ 2 - ‖a‖ ^ 2) 0 - max (knot_wave j ^ 2 - ‖a‖ ^ 2) 0) / shell_width j
    rfl
  replace origin : ∑ n ∈ range rung_size, part_height 0 n =
      ∫ q : Point ball_dim, part_spectrum 0 0 (‖q‖ ^ 2) := by
    simpa [Mixture.value_apply, RungFacts.repulsion, sum_range] using origin 0
  simp (disch := intros; fun_prop) only [integral_add, integral_finsetSum, integral_mul_const]
  --> ⊢ (∫ (a : Point ball_dim), part_spectrum 0 0 (‖a‖ ^ 2)) + ((∑ i ∈ range knot_last, ∫ (a : Point ball_dim), knotRamp i a * shell_fall i (shell p) (shell (p - a))) + (∫ (a : Point ball_dim), fade (part_decay rung_size) (knot_square knot_last) (‖a‖ ^ 2)) * shell_tail) ≤ shell_constant (shell p) + cost p
  simp +contextual only [h.integral_mul_shell p _ (ramps _), sum_add_distrib, total, shell_constant,
    cost]
  linarith [mul_le_mul_of_nonneg_right small h.tail.1]

/-- The numerics' band lies below the certificate's. -/
theorem le_band (spins : ℕ) (v : ℝ) :
    shell_level spins v (shell p) - cost p ≤ h.certificate.band spins v means mode p := by
  simp only [Certificate.band, OperatorFacts.certificate, h.kernel_zero, h.integral_frame]
  --> ⊢ … ≤ ((2 * π) ^ ball_dim / v * (polar (matrix kernel_peak) means (row mode p p) - quad (matrix kernel_peak) means) - ∫ (q : Point ball_dim), quad (kernel q) (row mode p (p - q))) - ↑spins * shell_frame (shell p)
  grw [h.integral_kernel_le, shell_level, ← sub_sub, sub_right_comm _ _ (cost p)]
  --> ⊢ (2 * π) ^ ball_dim / v * shell_field (shell p) - shell_constant (shell p) - cost p - ↑spins * shell_frame (shell p) ≤ … - shell_constant (shell p) - cost p - ↑spins * shell_frame (shell p)
  gcongr ?_ - _ - _ - _
  --> ⊢ (2 * π) ^ ball_dim / v * shell_field (shell p) ≤ (2 * π) ^ ball_dim / v * (polar (matrix kernel_peak) means (row mode p p) - quad (matrix kernel_peak) means)
  simp [shell_field, shell_square, polar, quad, matrix, row, mode, means, sum_range,
    Fintype.sum_prod_type, mul_sub]

/-- A ramp's integral over a ball falls as the ball moves out. So within the piece `i`, each term of
the cost is greatest at one end. -/
theorem cost_le (hi : i < piece_count) (low : piece_cut i < ‖p‖) (high : ‖p‖ ≤ piece_cut (i + 1)) :
    shell p = piece_shell i ∧ cost p ≤ piece_cost i := by
  have : NeZero ball_dim := .of_gt (a := 1) h.dim
  have eq : shell p = piece_shell i := (Nat.find_eq_iff _).2 (by grind [h.within i hi])
  refine ⟨eq, sum_le_sum fun j hj => sum_le_sum fun b hb => ?_⟩
  --> j : ℕ;  hj : j ∈ range knot_last;  b : ℕ;  hb : b ∈ range shell_count  ⊢ (long)
  obtain ⟨wave, lt⟩ := h.waves.2 j (mem_range.1 hj)
  --> wave : 0 ≤ knot_wave j;  lt : knot_wave j < knot_wave (j + 1)  ⊢ (long)
  have pos := (h.radii b (mem_range.1 hb)).1
  --> pos : 0 < shell_radius b  ⊢ (long)
  have value (k : Point ball_dim) : (dome_part (knot_wave (j + 1)) (shell_radius b) ‖k‖ -
      dome_part (knot_wave j) (shell_radius b) ‖k‖) / shell_width j =
        ∫ q in closedBall k (shell_radius b), knotRamp j q := by
    rw [dome_part_eq h.dim rfl wave pos, dome_part_eq h.dim rfl (wave.trans lt.le) pos,
      ← integral_sub (integrable_dome _).restrict (integrable_dome _).restrict, ← integral_div]
    --> ⊢ ∫ (a : Point ball_dim) in closedBall k (shell_radius b), (max (knot_wave (j + 1) ^ 2 - ‖a‖ ^ 2) 0 - max (knot_wave j ^ 2 - ‖a‖ ^ 2) 0) / shell_width j = …
    rfl
  obtain ⟨inner, first⟩ := exists_norm_eq (Point ball_dim) (h.cuts.2 i hi).1
  --> inner : Point ball_dim;  first : ‖inner‖ = piece_cut i  ⊢ (long)
  obtain ⟨outer, last⟩ := exists_norm_eq (Point ball_dim) ((norm_nonneg p).trans high)
  --> outer : Point ball_dim;  last : ‖outer‖ = piece_cut (i + 1)  ⊢ (long)
  simp only [add_zero, ← first, ← last, value, eq]
  refine le_max_iff.2 ((le_total 0 _).imp (mul_le_mul_of_nonneg_left ?_)
    (mul_le_mul_of_nonpos_left ?_)) <;>
    exact integral_ramp_le h.dim (sq_nonneg _) (h.sorted j (mem_range.1 hj)) pos.le (by linarith)

/-- Beyond the last piece, no ramp reaches any of the orbitals' balls. -/
theorem cost_eq_zero (far : piece_cut piece_count < ‖p‖) : shell p = shell_count ∧ cost p = 0 := by
  have beyond (b hb j hj) := (h.covers b hb j hj).trans_lt far
  --> beyond : ∀ b < shell_count, ∀ j < knot_last + 1, shell_radius b + knot_wave j < ‖p‖
  refine ⟨(Nat.find_eq_iff _).2 ⟨by simp, fun b hb => by simpa [hb, h.waves.1] using beyond b hb 0⟩,
    sum_eq_zero fun j hj => sum_eq_zero fun b hb => mul_eq_zero_of_right _ <|
      setIntegral_eq_zero_of_forall_eq_zero fun q mem => ?_⟩
  --> j : ℕ;  hj : j ∈ range knot_last;  b : ℕ;  hb : b ∈ range shell_count;  q : Point ball_dim
  --> mem : q ∈ closedBall p (shell_radius b)  ⊢ knotRamp j q = 0
  rw [mem_range] at hj hb
  --> hj : j < knot_last;  hb : b < shell_count
  have near := norm_le_of_mem_closedBall (mem_closedBall_comm.1 mem)
  --> near : ‖p‖ ≤ ‖q‖ + shell_radius b
  have : knot_square (j + 1) ≤ ‖q‖ ^ 2 := sq_le_sq' (by linarith [h.waves.2 j hj, norm_nonneg q])
    (by linarith [beyond b hb (j + 1) (by omega)])
  simp [knotRamp, ramp, this, (h.sorted j hj).le.trans this]

end ShellFacts

end Jellium.Band

end Band.ShellFacts

section Band.AscentFacts

/-! # The part `ascent` of `numerics.py` joins the two arguments

It fills the band, which bounds the energy of a fluid with a short-ranged potential. Then each rung
adds some of the long waves of `1 / r`, by the sum rules. -/

open Filter Finset MeasureTheory Metric Numerics
open Fintype (card)

namespace Jellium.Band

open Sea SumRule

variable {σ : Type*} [Fintype σ]

/-- The assertions of the part `ascent`, and of all the parts that it needs. -/
structure AscentFacts : Prop extends ShellFacts, GainFacts where
  empty : 0 ≤ piece_cut piece_count ∧ sea_depth shell_count ≤ piece_cut piece_count ^ 2 / 2
  chain : 0 < rung_count ∧
    ∀ c < rung_count, ∀ j < rung_size, rung_after c j = ascent_height (c + 1) j

namespace AscentFacts

variable (h : AscentFacts)

/-- We fill each piece of the band separately. -/
theorem sea_energy_le : sea_energy ≤ seaEnergy sea_spins gain_volume
    (h.certificate.band sea_spins gain_volume means mode) sea_potential := by
  have : NeZero ball_dim := .of_gt (a := 1) h.dim
  let below (i n : ℕ) := (closedBall (0 : Point ball_dim) (piece_cut n)).indicator
    fun p => max (sea_depth (piece_shell i) + piece_cost i - ‖p‖ ^ 2 / 2) 0
  have int (i n) : Integrable (below i n) := (ContinuousOn.integrableOn_compact
    (isCompact_closedBall ..) (by fun_prop)).integrable_indicator measurableSet_closedBall
  have cuts (i hi) := h.cuts.2 i (mem_range.1 hi)
  --> cuts : ∀ i ∈ range piece_count, 0 ≤ piece_cut i ∧ piece_cut i ≤ piece_cut (i + 1)
  refine sub_le_sub_left (mul_le_mul_of_nonneg_left ?_ (by positivity [h.sea.2])) _
  --> ⊢ ∫ (p : Point ball_dim), max (sea_potential - (‖p‖ ^ 2 / 2 + ⋯.certificate.band sea_spins gain_volume means mode p)) 0 ≤ ∑ i ∈ range piece_count, (sea_filling i (i + 1) - sea_filling i i)
  trans ∫ p, ∑ i ∈ range piece_count, (below i (i + 1) p - below i i p)
  --> ⊢ … ≤ ∫ (p : Point ball_dim), ∑ i ∈ range piece_count, (below i (i + 1) p - below i i p)
  · refine integral_mono_of_nonneg (.of_forall fun _ => le_max_right ..) (by fun_prop)
      ((volume.ae_ne (0 : Point ball_dim)).mono fun p ne => ?_)
    --> p : Point ball_dim;  ne : p ≠ 0  ⊢ (fun p => …) p ≤ (fun p => …) p
    have nonneg (i) (hi : i ∈ range piece_count) : 0 ≤ below i (i + 1) p - below i i p := by
      simp only [below, Set.indicator, mem_closedBall_zero_iff]
      --> ⊢ 0 ≤ (if ‖p‖ ≤ piece_cut (i + 1) then max (sea_depth (piece_shell i) + piece_cost i - ‖p‖ ^ 2 / 2) 0 else 0) - if ‖p‖ ≤ piece_cut i then max (sea_depth (piece_shell i) + piece_cost i - ‖p‖ ^ 2 / 2) 0 else 0
      grind
    have search (n) : piece_cut n < ‖p‖ ∨ ∃ i < n, piece_cut i < ‖p‖ ∧ ‖p‖ ≤ piece_cut (i + 1) := by
      induction n <;> grind [h.cuts.1, norm_pos_iff.2 ne]
    refine max_le ?_ (sum_nonneg nonneg)
    --> ⊢ sea_potential - … ≤ …
    dsimp only
    --> ⊢ sea_potential - (‖p‖ ^ 2 / 2 + ⋯.certificate.band sea_spins gain_volume means mode p) ≤ ∑ i ∈ range piece_count, (below i (i + 1) p - below i i p)
    grw [← h.le_band]
    --> ⊢ sea_potential - (‖p‖ ^ 2 / 2 + (shell_level sea_spins gain_volume (shell p) - cost p)) ≤ …
    obtain far | ⟨i, hi, low, high⟩ := search piece_count
    --> far : piece_cut piece_count < ‖p‖
    · obtain ⟨_, empty⟩ := h.empty
      --> left✝ : 0 ≤ piece_cut piece_count;  empty : sea_depth shell_count ≤ piece_cut piece_count ^ 2 / 2
      grw [← sum_nonneg nonneg, ← far]
      --> ⊢ sea_potential - (piece_cut piece_count ^ 2 / 2 + (shell_level sea_spins gain_volume (shell p) - cost p)) ≤ 0
      grind [h.cost_eq_zero p far, sea_depth]
    --> i : ℕ;  hi : i < piece_count;  low : piece_cut i < ‖p‖;  high : ‖p‖ ≤ piece_cut (i + 1)
    · grw [← single_le_sum nonneg (mem_range.2 hi)]
      --> ⊢ … ≤ below i (i + 1) p - below i i p
      simp only [below, Set.indicator, mem_closedBall_zero_iff]
      --> ⊢ … ≤ (if ‖p‖ ≤ piece_cut (i + 1) then max (sea_depth (piece_shell i) + piece_cost i - ‖p‖ ^ 2 / 2) 0 else 0) - if ‖p‖ ≤ piece_cut i then max (sea_depth (piece_shell i) + piece_cost i - ‖p‖ ^ 2 / 2) 0 else 0
      grind [h.cost_le p hi low high, sea_depth]
  --> ⊢ ∫ (p : Point ball_dim), ∑ i ∈ range piece_count, (below i (i + 1) p - below i i p) ≤ …
  · simp (disch := intros; fun_prop) only [integral_finsetSum, integral_sub]
    --> ⊢ ∑ x ∈ range piece_count, ((∫ (a : Point ball_dim), below x (x + 1) a) - ∫ (a : Point ball_dim), below x x a) ≤ …
    refine sum_le_sum fun i hi => ?_
    --> i : ℕ;  hi : i ∈ range piece_count
    --> ⊢ (∫ (a : Point ball_dim), below i (i + 1) a) - ∫ (a : Point ball_dim), below i i a ≤ sea_filling i (i + 1) - sea_filling i i
    simp only [below, integral_indicator measurableSet_closedBall, sea_filling, dome_filling_eq]
    --> ⊢ (∫ (x : Point ball_dim) in closedBall 0 (piece_cut (i + 1)), max (sea_depth (piece_shell i) + piece_cost i - ‖x‖ ^ 2 / 2) 0) - ∫ (x : Point ball_dim) in closedBall 0 (piece_cut i), max (sea_depth (piece_shell i) + piece_cost i - ‖x‖ ^ 2 / 2) 0 ≤ filling ball_dim (sea_depth (piece_shell i) + piece_cost i) (piece_cut (i + 1)) - filling ball_dim (sea_depth (piece_shell i) + piece_cost i) (piece_cut i)
    rw [integral_closedBall_depth _ (by grind), integral_closedBall_depth _ (cuts i hi).1]

/-- The bound after `c` rungs. -/
theorem fluidAtLeast (spins : sea_spins = card σ) {c : ℕ} (hc : c ≤ rung_count) :
    FluidAtLeast σ gain_volume (h.V (ascent_height c)) (ascent_energy c) := by
  have before {c} (hc : c < rung_count) : h.V (ascent_height c) = h.V (rung_before c) :=
    h.V_congr (by simp [ascent_height, hc])
  induction c with
  | zero =>
    --> hc : 0 ≤ rung_count  ⊢ FluidAtLeast σ gain_volume (⋯.V (ascent_height 0)) (ascent_energy 0)
    rw [before h.chain.1, ascent_energy]
    --> ⊢ FluidAtLeast σ gain_volume (⋯.V (rung_before 0)) (if 0 = 0 then sea_energy else (1 - rung_share (0 - 1)) * ascent_energy (0 - 1) + (gain_static (0 - 1) + gain_waves (0 - 1) - gain_recoil (0 - 1)))
    refine (h.certificate.fluidAtLeast (φ := mode) (h.even _) h.sea.2 rfl
      (fun _ => measurable_shell _) (fun _ => bounded_shell _)
      (fun p (far : piece_cut piece_count < _) a ne => ?_) _ _).mono (spins ▸ h.sea_energy_le)
    --> p : Point ball_dim;  far : piece_cut piece_count < ‖p‖;  a : Mode;  ne : a ≠ 0  ⊢ mode a p = 0
    simp [mode, shell_mode, ne, h.cost_eq_zero p far]
  | succ c ih =>
    --> ih : c ≤ rung_count → FluidAtLeast σ gain_volume (⋯.V (ascent_height c)) (ascent_energy c)
    --> hc : c + 1 ≤ rung_count
    --> ⊢ FluidAtLeast σ gain_volume (⋯.V (ascent_height (c + 1))) (ascent_energy (c + 1))
    rw [← h.V_congr (h.chain.2 c hc), ascent_energy]
    --> ⊢ FluidAtLeast σ gain_volume (⋯.V (rung_after c)) (if c + 1 = 0 then sea_energy else (1 - rung_share (c + 1 - 1)) * ascent_energy (c + 1 - 1) + (gain_static (c + 1 - 1) + gain_waves (c + 1 - 1) - gain_recoil (c + 1 - 1)))
    refine ((before hc ▸ ih (by omega)).step h.sea.2 (h.even _) _
      (h.share_eq hc ▸ h.shares c hc) (h.pays hc)).mono ?_
    --> ⊢ … ≤ (1 - (⋯.weights hc).share) * ascent_energy c + ((⋯.weights hc).static gain_volume + (⋯.weights hc).gain - (⋯.weights hc).recoil)
    simp [h.share_eq hc, h.static_eq hc, h.recoil_eq hc, h.gain_le hc]

include h in
/-- **The certificate's lower bound**, for any cell whose volume is below the certificate's. The
labels come from `separates_bool`, or for a fully polarised gas from `separates_unit`. -/
theorem energyAtLeast {d : ℕ} {e : Fin d → Point d} {up : ℕ → ℕ} {b : ℝ}
    (labels : ∀ N, Separates σ N (up N)) (spins : sea_spins = card σ) (dim : ball_dim = d)
    (he : 0 < cellVolume e) (hv : cellVolume e < gain_volume)
    (hb : b < gain_bound (ascent_energy rung_count) (cellVolume e)) : EnergyAtLeast e up b := by
  refine h.energyAtLeast_of_fluid h.chain.1 ?_ labels dim he hv hb
  --> ⊢ FluidAtLeast σ gain_volume (⋯.V rung_potential) (ascent_energy rung_count)
  rw [h.V_congr (v := ascent_height rung_count) (by simp [ascent_height])]
  --> ⊢ FluidAtLeast σ gain_volume (⋯.V (ascent_height rung_count)) (ascent_energy rung_count)
  exact h.fluidAtLeast spins le_rfl

end AscentFacts

end Jellium.Band

end Band.AscentFacts

/-! # Part 9. Plane waves in the container

What any trial state needs that is made of plane waves: a way to cut them off at the edge of the
background, a bound on what that costs, and the integrals over a Fermi ball.
-/

section Sea.Trial

/-! # Trial states

An upper bound needs a state for each large container. It may be complex, although our states are
real, since its real or its imaginary part does as well. -/

open MeasureTheory Finset Equiv Filter
open scoped ContDiff

namespace Jellium.Sea

variable {d N up : ℕ} {e : Fin d → Point d} {b : ℝ}

/-- In all large containers, some state has less than `bound` for each electron. -/
def EnergyBelow (e : Fin d → Point d) (up : ℕ → ℕ) (bound : ℝ) : Prop :=
  ∀ᶠ n : ℕ in atTop, ∃ ψ : Config d (n ^ d) → ℝ, IsFermiState (up (n ^ d)) ψ ∧
    meanEnergy (coulombEnergy e n) ψ < n ^ d * bound

/-- Such states refute that lower bound, which is how our problem states an upper one. -/
theorem EnergyBelow.not_energyAtLeast {up : ℕ → ℕ} (h : EnergyBelow e up b) :
    ¬EnergyAtLeast e up b := fun bound =>
  let ⟨_, ⟨ψ, state, lt⟩, le⟩ := (h.and bound).exists
  lt.not_ge (le ψ state)

/-- A product of orbitals has compact support, if each of them has. -/
theorem hasCompactSupport_prod {f : Fin N → Point d → ℂ} (h : ∀ l, HasCompactSupport (f l)) :
    HasCompactSupport fun x : Config d N => ∏ l, f l (x l) :=
  .intro (isCompact_univ_pi h) fun x out => by
    --> ⊢ ∏ l, f l (x l) = 0
    obtain ⟨l, hl⟩ := not_forall.1 (Set.mem_univ_pi.not.1 out)
    --> l : Fin N;  hl : x l ∉ tsupport (f l)
    exact prod_eq_zero (mem_univ l) (image_eq_zero_of_notMem_tsupport hl)

/-- A locally integrable interaction is still so as a function of both positions. -/
theorem locallyIntegrable_comp_sub {W : Point d → ℝ} (hW : LocallyIntegrable W) :
    LocallyIntegrable fun y : Point d × Point d => W (y.1 - y.2) := by
  rw [← (volume_preserving_finTwoArrow _).map_eq]
  --> ⊢ LocallyIntegrable (fun y => W (y.1 - y.2)) (Measure.map (⇑MeasurableEquiv.finTwoArrow) volume)
  exact (locallyIntegrable_map_homeomorph .finTwoArrow).2
    (locallyIntegrable_comp_pair hW Fin.zero_ne_one)

/-! ## Complex states -/

variable {V : Config d N → ℝ} (bound : ∀ ψ, IsFermiState up ψ → b ≤ meanEnergy V ψ)
include bound

/-- A lower bound for normalised states holds for the others, times the square of their norm. -/
theorem mul_integral_sq_le {ψ : Config d N → ℝ} (smooth : ContDiff ℝ ∞ ψ)
    (compact : HasCompactSupport ψ)
    (odd : ∀ i j : Fin N, i ≠ j → (i.val < up ↔ j.val < up) → ∀ x, ψ (x ∘ swap i j) = -ψ x) :
    b * ∫ x, ψ x ^ 2 ≤ meanEnergy V ψ := by
  rcases eq_or_ne ψ 0 with rfl | ne
  --> smooth : ContDiff ℝ ∞ 0;  compact : HasCompactSupport 0
  --> odd : ∀ (i j : Fin N), i ≠ j → (↑i < up ↔ ↑j < up) → ∀ (x : Fin N → Point d), 0 (x ∘ ⇑(swap i j)) = -0 x
  --> ⊢ b * ∫ (x : Config d N), 0 x ^ 2 ≤ meanEnergy V 0
  · simp [meanEnergy, kineticEnergy]
  --> ne : ψ ≠ 0
  obtain ⟨x, hx⟩ := Function.ne_iff.1 ne
  --> x : Config d N;  hx : ψ x ≠ 0 x
  have cont := smooth.continuous
  --> cont : Continuous ψ
  have pos : 0 < ∫ x, ψ x ^ 2 := integral_pos_of_integrable_nonneg_nonzero (x := x) (by fun_prop)
    (cont.memLp_of_hasCompactSupport compact).integrable_sq (fun _ => sq_nonneg _) (by simpa)
  have scale (c : ℝ) : meanEnergy V (c • ψ) = c ^ 2 * meanEnergy V ψ := by
    simp [meanEnergy, kineticEnergy, fderiv_const_smul_field, mul_pow, ← mul_sum,
      mul_left_comm _ (c ^ 2), integral_const_mul, mul_add]
  have := bound ((√(∫ x, ψ x ^ 2))⁻¹ • ψ) ⟨smooth.const_smul (√(∫ x, ψ x ^ 2))⁻¹,
    compact.mul_left, by simp +contextual [odd],
    by simp [mul_pow, integral_const_mul, pos.le, pos.ne']⟩
  --> this : b ≤ meanEnergy V ((√(∫ (x : Config d N), ψ x ^ 2))⁻¹ • ψ)
  rwa [scale, inv_pow, Real.sq_sqrt pos.le, le_inv_mul_iff₀' pos] at this

/-- So it holds for complex states. -/
theorem mul_integral_norm_sq_le (hV : LocallyIntegrable V) {Φ : Config d N → ℂ}
    (smooth : ContDiff ℝ ∞ Φ) (compact : HasCompactSupport Φ)
    (odd : ∀ i j : Fin N, i ≠ j → (i.val < up ↔ j.val < up) → ∀ x, Φ (x ∘ swap i j) = -Φ x) :
    b * ∫ x, ‖Φ x‖ ^ 2 ≤ (∑ i, ∑ k, ∫ x, ‖fderiv ℝ Φ x (Pi.single i (.single k 1))‖ ^ 2) / 2 +
      ∫ x, V x * ‖Φ x‖ ^ 2 := by
  have int {F : Config d N → ℂ} (cont : Continuous F) (compact : HasCompactSupport F)
      (L : ℂ →L[ℝ] ℝ) {W} (hW : LocallyIntegrable W) : Integrable fun x => W x * L (F x) ^ 2 :=
    integrable_potential_mul_sq hW (L.continuous.comp cont) (compact.comp_left L.map_zero)
  have norm (L) := int smooth.continuous compact L (locallyIntegrable_const 1)
  --> norm : ∀ (L : ℂ →L[ℝ] ℝ), Integrable (fun x => 1 * L (Φ x) ^ 2) volume
  have potential (L) := int smooth.continuous compact L hV
  --> potential : ∀ (L : ℂ →L[ℝ] ℝ), Integrable (fun x => V x * L (Φ x) ^ 2) volume
  have kinetic (L v) := int ((smooth.continuous_fderiv (by simp)).clm_apply continuous_const)
    (compact.fderiv_apply ℝ v) L (locallyIntegrable_const 1)
  --> kinetic : ∀ (L : ℂ →L[ℝ] ℝ) (v : Config d N), Integrable (fun x => 1 * L ((fderiv ℝ Φ x) v) ^ 2) volume
  have part (L : ℂ →L[ℝ] ℝ) := mul_integral_sq_le bound (L.contDiff.comp smooth)
    (compact.comp_left L.map_zero) (by simp +contextual [odd])
  --> part : ∀ (L : ℂ →L[ℝ] ℝ), b * ∫ (x : Config d N), (⇑L ∘ Φ) x ^ 2 ≤ meanEnergy V (⇑L ∘ Φ)
  have chain (L : ℂ →L[ℝ] ℝ) (x) :=
    (L.hasFDerivAt.comp x (smooth.differentiable (by simp) x).hasFDerivAt).fderiv
  --> chain : ∀ (L : ℂ →L[ℝ] ℝ) (x : Config d N), fderiv ℝ (⇑L ∘ Φ) x = L ∘SL fderiv ℝ Φ x
  have split (z : ℂ) : ‖z‖ ^ 2 = Complex.reCLM z ^ 2 + Complex.imCLM z ^ 2 := by
    simp [Complex.sq_norm, Complex.normSq_apply, ← sq]
  simp only [one_mul] at norm kinetic
  --> norm : ∀ (L : ℂ →L[ℝ] ℝ), Integrable (fun x => L (Φ x) ^ 2) volume
  --> kinetic : ∀ (L : ℂ →L[ℝ] ℝ) (v : Config d N), Integrable (fun x => L ((fderiv ℝ Φ x) v) ^ 2) volume
  simp only [meanEnergy, kineticEnergy, chain, ContinuousLinearMap.comp_apply, integral_finsetSum,
    integrable_finsetSum, kinetic, implies_true, Function.comp_apply] at part
  --> part : ∀ (L : ℂ →L[ℝ] ℝ), b * ∫ (x : Config d N), L (Φ x) ^ 2 ≤ (1 / 2 * ∑ x, ∑ i, ∫ (a : Config d N), L ((fderiv ℝ Φ a) (Pi.single x (EuclideanSpace.single i 1))) ^ 2) + ∫ (x : Config d N), V x * L (Φ x) ^ 2
  simp only [split, mul_add, integral_add, norm, potential, kinetic, sum_add_distrib]
  linarith [part Complex.reCLM, part Complex.imCLM]

end Jellium.Sea

end Sea.Trial

section Sea.Window

/-! # Plane waves in a container

Our states must be smooth and have compact support. So we multiply the plane waves of a periodic box
by a window that falls to zero in a thin layer. They stay exactly orthogonal, because the square of
the window loses at each face what it gains at the opposite one. -/

open MeasureTheory Set Real
open scoped ContDiff RealInnerProductSpace

namespace Jellium.Sea

variable {d n : ℕ} {e : Fin d → Point d} {ε t : ℝ}

/-- An angle that turns smoothly from `0` to `π / 2` while `t` goes from `0` to `1`. -/
noncomputable def quarterTurn (t : ℝ) : ℝ := π / 2 * smoothTransition t

/-- Before a layer of the width `ε`, the angle is zero. -/
theorem quarterTurn_before (hε : 0 < ε) (h : t ≤ 0) : quarterTurn (t / ε) = 0 := by
  simp [quarterTurn, div_nonpos_of_nonpos_of_nonneg h hε.le]

/-- After that layer, the turn is complete. -/
theorem quarterTurn_after (hε : 0 < ε) (h : ε ≤ t) : quarterTurn (t / ε) = π / 2 := by
  rw [quarterTurn, smoothTransition.one_of_one_le ((one_le_div hε).2 h), mul_one]

/-- The angle has derivatives of every order. -/
@[fun_prop]
theorem contDiff_quarterTurn : ContDiff ℝ ∞ quarterTurn :=
  contDiff_const.mul smoothTransition.contDiff

/-- The window in one dimension. It rises on `[0, ε]` and falls on `[n, n + ε]`. -/
noncomputable def plateau (n : ℕ) (ε t : ℝ) : ℝ :=
  sin (quarterTurn (t / ε)) * cos (quarterTurn ((t - n) / ε))

/-- The window vanishes before its rise, and after its fall. -/
theorem plateau_eq_zero (hε : 0 < ε) (out : t ∉ Ioc 0 (n + ε)) : plateau n ε t = 0 := by
  rcases le_or_gt t 0 with h | h
  --> h : t ≤ 0
  · simp [plateau, quarterTurn_before hε h]
  --> h : 0 < t
  · simp [plateau, quarterTurn_after (t := t - n) hε (by grind)]

/-- The window's square takes exactly one period of a periodic function, since `sin² + cos² = 1`. -/
theorem integral_plateau (hε : 0 < ε) (thin : ε ≤ n) {f : ℝ → ℂ} (cont : Continuous f)
    (periodic : f.Periodic n) : ∫ t, plateau n ε t ^ 2 • f t = ∫ t in 0..n, f t := by
  have turn := contDiff_quarterTurn.continuous
  --> turn : Continuous quarterTurn
  have all : Continuous fun t => plateau n ε t ^ 2 • f t := by unfold plateau; /-> ⊢ Continuous fun t => (sin (quarterTurn (t / ε)) * cos (quarterTurn ((t - ↑n) / ε))) ^ 2 • f t -/ fun_prop
  rw [← intervalIntegral.integral_eq_integral_of_support_subset (a := 0) (b := n + n)
    (Function.support_subset_iff'.2 fun t out => by rw [plateau_eq_zero hε (by grind)]; /-> t : ℝ;  out : t ∉ Ioc 0 (↑n + ↑n)  ⊢ 0 ^ 2 • f t = 0 -/ simp),
    ← intervalIntegral.integral_add_adjacent_intervals (b := 0 + n) (all.intervalIntegrable _ _)
    (all.intervalIntegrable _ _), ← intervalIntegral.integral_comp_add_right, zero_add,
    ← intervalIntegral.integral_add (all.intervalIntegrable _ _)
    (by exact (all.comp (continuous_add_const _)).intervalIntegrable _ _)]
  --> ⊢ ∫ (x : ℝ) in 0..↑n, plateau n ε x ^ 2 • f x + plateau n ε (x + ↑n) ^ 2 • f (x + ↑n) = ∫ (t : ℝ) in 0..↑n, f t
  refine intervalIntegral.integral_congr fun t ht => ?_
  --> t : ℝ;  ht : t ∈ uIcc 0 ↑n  ⊢ plateau n ε t ^ 2 • f t + plateau n ε (t + ↑n) ^ 2 • f (t + ↑n) = f t
  rw [uIcc_of_le n.cast_nonneg] at ht
  --> ht : t ∈ Icc 0 ↑n
  simp [plateau, periodic t, ← add_mul, quarterTurn_before hε (sub_nonpos.2 ht.2),
    quarterTurn_after (t := t + n) hε (by grind)]

/-- The slope of the window is of the order of `1 / ε`. -/
theorem exists_slope (d : ℕ) : ∃ C : NNReal, ∀ (n : ℕ) (ε : ℝ) (s t : Fin d → ℝ), 0 < ε →
    dist (∏ k, plateau n ε (s k)) (∏ k, plateau n ε (t k)) ≤ C * (dist s t / ε) := by
  obtain ⟨C, hC⟩ := (show ContDiff ℝ ∞ fun x : (Fin d → ℝ) × (Fin d → ℝ) =>
    ∏ k, sin (quarterTurn (x.1 k)) * cos (quarterTurn (x.2 k)) by
      fun_prop).contDiffOn.exists_lipschitzOnWith (by simp) (convex_Icc 0 1) isCompact_Icc
  --> C : NNReal
  --> hC : LipschitzOnWith C (fun x => ∏ k, sin (quarterTurn (x.1 k)) * cos (quarterTurn (x.2 k))) (Icc 0 1)
  refine ⟨C, fun n ε s t hε => ?_⟩
  --> n : ℕ;  ε : ℝ;  s t : Fin d → ℝ;  hε : 0 < ε
  let clip (a : ℝ) (t : Fin d → ℝ) (k) : ℝ := projIcc 0 1 zero_le_one ((t k - a) / ε)
  have mem (t) : (clip 0 t, clip n t) ∈ Icc 0 1 := by simp [clip, Prod.le_def, Pi.le_def, projIcc]
  have near (a) : dist (clip a s) (clip a t) ≤ dist s t / ε :=
    (dist_pi_le_iff (by positivity)).2 fun k => (abs_projIcc_sub_projIcc _).trans <| by
      --> a : ℝ;  k : Fin d  ⊢ |(s k - a) / ε - (t k - a) / ε| ≤ dist s t / ε
      grw [← sub_div, sub_sub_sub_cancel_right, abs_div, abs_of_pos hε, ← dist_le_pi_dist s t k,
        Real.dist_eq]
  have := hC.dist_le_mul _ (mem s) _ (mem t)
  --> this : dist (∏ k, sin (quarterTurn ((clip 0 s, clip (↑n) s).1 k)) * cos (quarterTurn ((clip 0 s, clip (↑n) s).2 k))) (∏ k, sin (quarterTurn ((clip 0 t, clip (↑n) t).1 k)) * cos (quarterTurn ((clip 0 t, clip (↑n) t).2 k))) ≤ ↑C * dist (clip 0 s, clip (↑n) s) (clip 0 t, clip (↑n) t)
  grw [Prod.dist_eq, near, near] at this
  --> this : … ≤ ↑C * max (dist s t / ε) (dist s t / ε)
  simpa [plateau, quarterTurn, clip] using this

/-- The points whose coordinates along the edges of the cell lie in `[a, b]`. -/
def box (e : Fin d → Point d) (a b : ℝ) : Set (Point d) := cellMap e '' Icc (fun _ => a) fun _ => b

/-- A box is compact. -/
theorem isCompact_box (e : Fin d → Point d) (a b : ℝ) : IsCompact (box e a b) :=
  isCompact_Icc.image (cellMap e).continuous

/-- The inverse of `cellMap` tells us whether a point is in a box. -/
theorem mem_box (he : 0 < cellVolume e) {a b : ℝ} {y : Point d} :
    y ∈ box e a b ↔ ∀ k, (cellEquiv he).symm y k ∈ Icc a b :=
  (mem_image_equiv (f := (cellEquiv he).toEquiv)).trans forall_and.symm

/-- The wave `k` has the periods of a box of `n` cells a side. -/
def Fits (e : Fin d → Point d) (n : ℕ) (k : Point d) : Prop :=
  ∀ a, ∃ z : ℤ, n * ⟪k, e a⟫ = z * (2 * π)

/-- A window for `n` cells a side, with a layer of `ε` cells. -/
structure IsWindow (e : Fin d → Point d) (n : ℕ) (ε C : ℝ) (w : Point d → ℝ) : Prop where
  smooth : ContDiff ℝ ∞ w
  abs_le (y : Point d) : |w y| ≤ 1
  inside : ∀ y ∈ box e ε n, w y = 1
  outside : ∀ y ∉ box e 0 (n + ε), w y = 0
  slope (y : Point d) : ‖fderiv ℝ w y‖ ≤ C / ε
  orthogonal (k : Point d) : Fits e n k → ∫ y, w y ^ 2 • Complex.exp (⟪k, y⟫ * .I) =
    if k = 0 then (cellVolume e * n ^ d : ℂ) else 0

/-- A product of one window for each edge of the cell will do. -/
theorem exists_isWindow (he : 0 < cellVolume e) :
    ∃ C, ∀ (n : ℕ) (ε : ℝ), 0 < ε → ε ≤ n → ∃ w, IsWindow e n ε C w := by
  obtain ⟨C, slope⟩ := exists_slope d
  --> C : NNReal
  --> slope : ∀ (n : ℕ) (ε : ℝ) (s t : Fin d → ℝ), 0 < ε → dist (∏ k, plateau n ε (s k)) (∏ k, plateau n ε (t k)) ≤ ↑C * (dist s t / ε)
  set A := (cellEquiv he).symm.toContinuousLinearMap
  refine ⟨C * ‖A‖, fun n ε hε thin => ⟨fun y => ∏ k, plateau n ε (A y k),
    by unfold plateau; fun_prop, fun y => ?_, fun y mem => Finset.prod_eq_one fun k _ => ?_,
    fun y out => ?_, fun y => ?_, fun k fits => ?_⟩⟩
  --> n : ℕ;  ε : ℝ;  hε : 0 < ε;  thin : ε ≤ ↑n;  y : Point d  ⊢ |∏ k, plateau n ε (A y k)| ≤ 1
  · rw [Finset.abs_prod]
    --> ⊢ ∏ x, |plateau n ε (A y x)| ≤ 1
    exact Finset.prod_le_one₀ (by simp) fun k _ => by
      --> k : Fin d;  x✝ : k ∈ Finset.univ  ⊢ |plateau n ε (A y k)| ≤ 1
      grw [plateau, abs_mul, abs_sin_le_one, abs_cos_le_one, mul_one]
  --> n : ℕ;  ε : ℝ;  hε : 0 < ε;  thin : ε ≤ ↑n;  y : Point d;  mem : y ∈ box e ε ↑n;  k : Fin d
  --> x✝ : k ∈ Finset.univ  ⊢ plateau n ε (A y k) = 1
  · obtain ⟨low, high⟩ := (mem_box he).1 mem k
    --> low : ε ≤ (cellEquiv he).symm y k;  high : (cellEquiv he).symm y k ≤ ↑n
    simp [plateau, A, quarterTurn_after hε low, quarterTurn_before hε (sub_nonpos.2 high)]
  --> n : ℕ;  ε : ℝ;  hε : 0 < ε;  thin : ε ≤ ↑n;  y : Point d;  out : y ∉ box e 0 (↑n + ε)
  --> ⊢ ∏ k, plateau n ε (A y k) = 0
  · obtain ⟨k, hk⟩ := not_forall.1 ((mem_box he).not.1 out)
    --> k : Fin d;  hk : (cellEquiv he).symm y k ∉ Icc 0 (↑n + ε)
    exact Finset.prod_eq_zero (Finset.mem_univ k) (plateau_eq_zero hε fun h => hk ⟨h.1.le, h.2⟩)
  --> n : ℕ;  ε : ℝ;  hε : 0 < ε;  thin : ε ≤ ↑n;  y : Point d
  --> ⊢ ‖fderiv ℝ (fun y => ∏ k, plateau n ε (A y k)) y‖ ≤ ↑C * ‖A‖ / ε
  · refine norm_fderiv_le_of_lip' ℝ (by positivity) (.of_forall fun x => ?_)
    --> x : Point d  ⊢ ‖∏ k, plateau n ε (A x k) - ∏ k, plateau n ε (A y k)‖ ≤ ↑C * ‖A‖ / ε * ‖x - y‖
    grw [← dist_eq_norm, slope _ _ _ _ hε, A.dist_le_opNorm, dist_eq_norm]
    --> ⊢ ↑C * (‖A‖ * ‖x - y‖ / ε) ≤ ↑C * ‖A‖ / ε * ‖x - y‖
    exact le_of_eq (by ring)
  -- That leaves orthogonality. Along each edge, a wave that fits has a whole number of periods.
  --> n : ℕ;  ε : ℝ;  hε : 0 < ε;  thin : ε ≤ ↑n;  k : Point d;  fits : Fits e n k
  --> ⊢ ∫ (y : Point d), (∏ k, plateau n ε (A y k)) ^ 2 • Complex.exp (↑⟪k, y⟫ * Complex.I) = if k = 0 then ↑(cellVolume e) * ↑n ^ d else 0
  have line (a) : ∫ t, plateau n ε t ^ 2 • Complex.exp (⟪k, e a⟫ * .I * t) =
      if ⟪k, e a⟫ = 0 then (n : ℂ) else 0 := by
    obtain ⟨z, hz⟩ := fits a
    --> z : ℤ;  hz : ↑n * ⟪k, e a⟫ = ↑z * (2 * π)
    have period : Complex.exp (⟪k, e a⟫ * .I * n) = 1 := Complex.exp_eq_one_iff.2 ⟨z, by
      --> ⊢ ↑⟪k, e a⟫ * Complex.I * ↑n = ↑z * (2 * ↑π * Complex.I)
      linear_combination (norm := (push_cast; ring1)) .I * congrArg Complex.ofReal hz⟩
    rw [integral_plateau hε thin (by fun_prop) (by simp [mul_add, Complex.exp_add, period])]
    --> ⊢ ∫ (t : ℝ) in 0..↑n, Complex.exp (↑⟪k, e a⟫ * Complex.I * ↑t) = if ⟪k, e a⟫ = 0 then ↑n else 0
    split_ifs with h
    --> h : ⟪k, e a⟫ = 0  ⊢ ∫ (t : ℝ) in 0..↑n, Complex.exp (↑⟪k, e a⟫ * Complex.I * ↑t) = ↑n
    · simp [h]
    --> h : ¬⟪k, e a⟫ = 0  ⊢ ∫ (t : ℝ) in 0..↑n, Complex.exp (↑⟪k, e a⟫ * Complex.I * ↑t) = 0
    · rw [integral_exp_mul_complex (by simpa)]
      --> ⊢ (Complex.exp (↑⟪k, e a⟫ * Complex.I * ↑↑n) - Complex.exp (↑⟪k, e a⟫ * Complex.I * ↑0)) / (↑⟪k, e a⟫ * Complex.I) = 0
      simp [period]
  have zero : (∀ a, ⟪k, e a⟫ = 0) ↔ k = 0 := ⟨fun h => ext_inner_right ℝ <|
    (cellEquiv he).surjective.forall.2 fun t => show ⟪k, cellMap e t⟫ = _ by
      simp [cellMap_apply, inner_sum, inner_smul_right, h], by simp +contextual⟩
  -- In the cell's coordinates, the integral is a product of such.
  have coordinates (F : Point d → ℂ) : ∫ y, F y = cellVolume e * ∫ t, F (cellMap e t) := by
    simp [← (measurableEmbedding_cellMap he).integral_map, map_cellMap_volume he, he.le, he.ne']
  have product := integral_fintype_prod_volume_eq_prod
    fun a t => plateau n ε t ^ 2 • Complex.exp (⟪k, e a⟫ * .I * t)
  --> product : ∫ (x : Fin d → ℝ), ∏ i, plateau n ε (x i) ^ 2 • Complex.exp (↑⟪k, e i⟫ * Complex.I * ↑(x i)) = ∏ i, ∫ (x : ℝ), plateau n ε x ^ 2 • Complex.exp (↑⟪k, e i⟫ * Complex.I * ↑x)
  simp only [line, Fintype.prod_ite_zero, zero, Fin.prod_const] at product
  --> product : … = if k = 0 then ↑n ^ d else 0
  rw [coordinates, ← mul_ite_zero, ← product]
  --> ⊢ ↑(cellVolume e) * ∫ (t : Fin d → ℝ), (∏ k, plateau n ε (A ((cellMap e) t) k)) ^ 2 • Complex.exp (↑⟪k, (cellMap e) t⟫ * Complex.I) = ↑(cellVolume e) * ∫ (x : Fin d → ℝ), ∏ i, plateau n ε (x i) ^ 2 • Complex.exp (↑⟪k, e i⟫ * Complex.I * ↑(x i))
  congr 2 with t
  --> t : Fin d → ℝ  ⊢ … = ∏ i, plateau n ε (t i) ^ 2 • Complex.exp (↑⟪k, e i⟫ * Complex.I * ↑(t i))
  rw [show A (cellMap e t) = t from (cellEquiv he).symm_apply_apply t]
  --> ⊢ (∏ k, plateau n ε (t k)) ^ 2 • … = …
  simp [cellMap_apply, inner_sum, inner_smul_right, Finset.prod_mul_distrib, Finset.prod_pow,
    Finset.sum_mul, Complex.exp_sum, mul_rotate (t _ : ℂ)]

end Jellium.Sea

end Sea.Window

section Sea.Surface

/-! # What the surface costs

In a container we must pay for the layer in which the waves are cut off. It costs kinetic energy if
it is thin, and leaves charge uncompensated if it is thick. For `n` cells a side, `n ^ (-3 / 4)`
cells make both negligible in two and three dimensions. -/

open MeasureTheory Set Real Metric Filter Topology

namespace Jellium.Sea

variable {d n : ℕ} {e : Fin d → Point d} {ε C : ℝ} {f g w : Point d → ℝ}

/-- The Coulomb energy of two clouds of charge, before it is integrated. -/
noncomputable def clouds (f g : Point d → ℝ) (y : Point d × Point d) : ℝ :=
  coulombKernel (y.1 - y.2) * (f y.1 * g y.2)

/-- A crude bound, since `1 / r ≤ 1` outside the unit ball. -/
theorem clouds_le (hd : 2 ≤ d) (hf : Integrable f) (le : ∀ y, |f y| ≤ 1) (hg : Integrable g) :
    Integrable (clouds f g) ∧ ∫ y, clouds f g y ≤
      ((∫ y, |f y|) + ∫ r : Point d in closedBall 0 1, coulombKernel r) * ∫ y, |g y| := by
  have far := hf.abs.mul_prod hg.abs
  --> far : Integrable (fun z => |f z.1| * |g z.2|) (volume.prod volume)
  have near := hg.abs.convolution_integrand (.mul ℝ ℝ) <|
    ((locallyIntegrable_coulombKernel hd).integrableOn_isCompact
      (isCompact_closedBall 0 1)).integrable_indicator measurableSet_closedBall
  --> near : Integrable (fun p => ((ContinuousLinearMap.mul ℝ ℝ) |g p.2|) ((closedBall 0 1).indicator coulombKernel (p.1 - p.2))) (volume.prod volume)
  have bound (y) : |clouds f g y| ≤
      |f y.1| * |g y.2| + |g y.2| * (closedBall 0 1).indicator coulombKernel (y.1 - y.2) := by
    simp only [clouds, indicator, coulombKernel, abs_mul, abs_div, abs_one, abs_norm]
    --> ⊢ 1 / ‖y.1 - y.2‖ * (|f y.1| * |g y.2|) ≤ |f y.1| * |g y.2| + |g y.2| * if y.1 - y.2 ∈ closedBall 0 1 then 1 / ‖y.1 - y.2‖ else 0
    split_ifs with h
    --> h : y.1 - y.2 ∈ closedBall 0 1
    --> ⊢ 1 / ‖y.1 - y.2‖ * (|f y.1| * |g y.2|) ≤ |f y.1| * |g y.2| + |g y.2| * (1 / ‖y.1 - y.2‖)
    · exact le_add_of_nonneg_of_le (by positivity) (by grw [le, one_mul, mul_comm])
    --> h : y.1 - y.2 ∉ closedBall 0 1
    --> ⊢ 1 / ‖y.1 - y.2‖ * (|f y.1| * |g y.2|) ≤ |f y.1| * |g y.2| + |g y.2| * 0
    · grw [← show 1 < ‖y.1 - y.2‖ by simpa using h]
      --> ⊢ 1 / 1 * (|f y.1| * |g y.2|) ≤ |f y.1| * |g y.2| + |g y.2| * 0
      simp
  have int : Integrable (clouds f g) := (far.add near).mono' (.mul (locallyIntegrable_comp_sub
    (locallyIntegrable_coulombKernel hd)).aestronglyMeasurable (hf.mul_prod hg).1)
    (.of_forall bound)
  refine ⟨int, (integral_mono int (far.add near) fun y => le_of_abs_le (bound y)).trans_eq ?_⟩
  --> ⊢ ∫ (x : Point d × Point d), ((fun z => |f z.1| * |g z.2|) + fun p => ((ContinuousLinearMap.mul ℝ ℝ) |g p.2|) ((closedBall 0 1).indicator coulombKernel (p.1 - p.2))) x = …
  rw [Measure.volume_eq_prod, integral_add' far near, integral_prod _ far,
    integral_prod_symm _ near]
  --> ⊢ (∫ (x : Point d) (y : Point d), |f (x, y).1| * |g (x, y).2|) + ∫ (y : Point d) (x : Point d), ((ContinuousLinearMap.mul ℝ ℝ) |g (x, y).2|) ((closedBall 0 1).indicator coulombKernel ((x, y).1 - (x, y).2)) = …
  simp only [ContinuousLinearMap.mul_apply', integral_const_mul, integral_sub_right_eq_self,
    integral_mul_const, integral_indicator measurableSet_closedBall]
  --> ⊢ ((∫ (a : Point d), |f a|) * ∫ (a : Point d), |g a|) + (∫ (a : Point d), |g a|) * ∫ (x : Point d) in closedBall 0 1, coulombKernel x = ((∫ (y : Point d), |f y|) + ∫ (x : Point d) in closedBall 0 1, coulombKernel x) * ∫ (y : Point d), |g y|
  ring

/-- The charge that the window leaves uncompensated, in units of the density. -/
noncomputable def excess (e : Fin d → Point d) (n : ℕ) (w : Point d → ℝ) (y : Point d) : ℝ :=
  w y ^ 2 - (container e n).indicator 1 y

/-- What the window costs. -/
noncomputable def surfaceEnergy (e : Fin d → Point d) (n : ℕ) (w : Point d → ℝ) : ℝ :=
  (∑ k, ∫ y, fderiv ℝ w y (.single k 1) ^ 2) / (2 * cellVolume e) +
    (∫ y, clouds (excess e n w) (excess e n w) y) / (2 * cellVolume e ^ 2)

namespace IsWindow

variable (h : IsWindow e n ε C w) (he : 0 < cellVolume e)
include h

/-- A window has compact support. -/
theorem compact : HasCompactSupport w := .intro (isCompact_box e _ _) h.outside

/-- Its square, which gives the electrons' density, is at most 1. -/
theorem sq_le (y : Point d) : w y ^ 2 ≤ 1 := by simpa using h.abs_le y

/-- That square is integrable. -/
theorem integrable_sq : Integrable fun y => w y ^ 2 :=
  (h.smooth.continuous.memLp_of_hasCompactSupport h.compact).integrable_sq

/-- Its integral is exactly the container's volume, so the system is neutral. -/
theorem integral_sq : ∫ y, w y ^ 2 = cellVolume e * n ^ d := Complex.ofReal_injective <| by
  --> ⊢ ↑(∫ (y : Point d), w y ^ 2) = ↑(cellVolume e * ↑n ^ d)
  simpa [← integral_complex_ofReal] using h.orthogonal 0 fun _ => ⟨0, by simp⟩

omit h in
/-- The container has a finite volume. -/
theorem integrable_container : Integrable ((container e n).indicator (1 : Point d → ℝ)) :=
  (integrableOn_const (isCompact_container e n).measure_ne_top).integrable_indicator
    (isCompact_container e n).measurableSet

include he

/-- Both costs come from the layer, whose volume is at most `L`. -/
theorem surfaceEnergy_le (hd : 2 ≤ d) (hε : 0 < ε) (thin : ε ≤ n) {L : ℝ}
    (hL : cellVolume e * ((n + ε) ^ d - (n - ε) ^ d) ≤ L) :
    surfaceEnergy e n w ≤ d * ((C / ε) ^ 2 * L) / (2 * cellVolume e) +
      (L + ∫ r : Point d in closedBall 0 1, coulombKernel r) * L / (2 * cellVolume e ^ 2) := by
  have inner : box e ε n ⊆ container e n := image_mono (Icc_subset_Icc_left fun _ => hε.le)
  have outer : container e n ⊆ box e 0 (n + ε) :=
    image_mono (Icc_subset_Icc_right fun _ => by simp [hε.le])
  -- A bounded function that vanishes on both sides of the layer has a small integral.
  have layer {f : Point d → ℝ} {M} (le : ∀ y, |f y| ≤ M) (inside : ∀ y ∈ box e ε n, f y = 0)
      (outside : ∀ y ∉ box e 0 (n + ε), f y = 0) : ∫ y, f y ≤ M * L := by
    have : 0 ≤ M := (abs_nonneg _).trans (le 0)
    have finite := (isCompact_box e 0 (n + ε)).measure_lt_top (μ := volume)
    --> finite : volume (box e 0 (↑n + ε)) < ⊤
    grw [← setIntegral_eq_integral_of_forall_compl_eq_zero (s := box e 0 (n + ε) \ box e ε n)
      (by grind), le_norm_self (∫ y in _, f y), norm_setIntegral_le_of_norm_le_const
      ((measure_mono sdiff_subset).trans_lt finite) fun y _ => le y, measureReal_sdiff
      (inner.trans outer) (isCompact_box ..).measurableSet, box, box,
        volume_image_cellMap_cube he thin,
      volume_image_cellMap_cube he (by positivity), sub_zero, ← mul_sub, hL]
  -- That applies to the square of the window's slope, and to the uncompensated charge.
  have kinetic (k) : ∫ y, fderiv ℝ w y (.single k 1) ^ 2 ≤ (C / ε) ^ 2 * L := by
    refine layer (fun y => ?_) (fun y mem => ?_) fun y out => ?_
    --> y : Point d  ⊢ |(fderiv ℝ w y) (EuclideanSpace.single k 1) ^ 2| ≤ (C / ε) ^ 2
    · grw [abs_pow, ← norm_eq_abs, (fderiv ℝ w y).unit_le_opNorm _ (by simp), h.slope]
    --> y : Point d;  mem : y ∈ box e ε ↑n  ⊢ (fderiv ℝ w y) (EuclideanSpace.single k 1) ^ 2 = 0
    · simp [IsLocalMax.fderiv_eq_zero (f := w) (a := y)
        (.of_forall fun z => (le_of_abs_le (h.abs_le z)).trans (h.inside y mem).ge)]
    --> y : Point d;  out : y ∉ box e 0 (↑n + ε)  ⊢ (fderiv ℝ w y) (EuclideanSpace.single k 1) ^ 2 = 0
    · simp [fderiv_of_notMem_tsupport ℝ fun mem => out <|
        closure_minimal (Function.support_subset_iff'.2 h.outside) (isCompact_box ..).isClosed mem]
  have small (y) : |excess e n w y| ≤ 1 := by
    by_cases mem : y ∈ container e n <;> simp [excess, mem] <;>
      grind [h.sq_le y, h.abs_le y, sq_nonneg (w y)]
  have charge : ∫ y, |excess e n w y| ≤ 1 * L := layer (by simpa)
    (fun y mem => by simp [excess, h.inside y mem, inner mem])
    fun y out => by simp [excess, h.outside y out, mt (@outer y) out]
  have int : Integrable (excess e n w) := h.integrable_sq.sub integrable_container
  have : 0 ≤ 1 * L := le_trans (by positivity) charge
  have : 0 ≤ ∫ r : Point d in closedBall 0 1, coulombKernel r := by unfold coulombKernel; /-> ⊢ 0 ≤ ∫ (r : Point d) in closedBall 0 1, 1 / ‖r‖ -/ positivity
  grw [surfaceEnergy, Finset.sum_le_sum fun k _ => kinetic k, (clouds_le hd int small int).2,
    charge, charge]
  --> ⊢ (∑ i, (C / ε) ^ 2 * L) / (2 * cellVolume e) + (1 * L + …) * (1 * L) / (2 * cellVolume e ^ 2) ≤ ↑d * ((C / ε) ^ 2 * L) / (2 * cellVolume e) + (L + ∫ (r : Point d) in closedBall 0 1, coulombKernel r) * L / (2 * cellVolume e ^ 2)
  simp

/-- The window overlaps its translate, except near the surface. -/
theorem le_overlap {r : Point d} {a : ℝ} (ha : ε + ‖(cellEquiv he).symm r‖ ≤ a) (hε : 0 ≤ ε)
    (large : a ≤ n - a) : cellVolume e * (n - a - a) ^ d ≤ ∫ z, w (r + z) ^ 2 * w z ^ 2 := by
  have cont := h.smooth.continuous
  --> cont : Continuous w
  refine le_trans ?_
    (setIntegral_le_integral (s := box e a (n - a)) (h.integrable_sq.bdd_mul (c := 1)
    (by fun_prop) (by simp [h.abs_le])) (.of_forall fun _ => by positivity))
  --> ⊢ cellVolume e * (↑n - a - a) ^ d ≤ ∫ (x : Point d) in box e a (↑n - a), w (r + x) ^ 2 * w x ^ 2
  rw [setIntegral_congr_fun (isCompact_box ..).measurableSet (g := 1) fun z mem => ?_]
  --> ⊢ cellVolume e * (↑n - a - a) ^ d ≤ ∫ (x : Point d) in box e a (↑n - a), 1 x ∂volume
  · simp [box, volume_image_cellMap_cube he large]
  --> z : Point d;  mem : z ∈ box e a (↑n - a)  ⊢ w (r + z) ^ 2 * w z ^ 2 = 1 z
  have near (k) := _root_.abs_le.1 (norm_le_pi_norm ((cellEquiv he).symm r) k)
  --> near : ∀ (k : Fin d), -‖(cellEquiv he).symm r‖ ≤ (cellEquiv he).symm r k ∧ (cellEquiv he).symm r k ≤ ‖(cellEquiv he).symm r‖
  rw [mem_box he] at mem
  --> mem : ∀ (k : Fin d), (cellEquiv he).symm z k ∈ Icc a (↑n - a)
  simp [h.inside z ((mem_box he).2 fun k => by grind [near k, mem k]), h.inside (r + z)
    ((mem_box he).2 fun k => by rw [map_add, Pi.add_apply]; /-> k : Fin d  ⊢ (cellEquiv he).symm r k + (cellEquiv he).symm z k ∈ Icc ε ↑n -/ grind [near k, mem k])]

end IsWindow

/-- Windows whose cost for each electron vanishes in the limit. -/
theorem exists_windows {m : ℕ} {e : Fin (m + 2) → Point (m + 2)} (hm : m ≤ 1)
    (he : 0 < cellVolume e) {δ : ℝ} (hδ : 0 < δ) : ∀ᶠ n : ℕ in atTop, ∃ w C, ∃ ε ∈ Icc 0 1,
      IsWindow e n ε C w ∧ surfaceEnergy e n w ≤ n ^ (m + 2) * δ := by
  obtain ⟨C, windows⟩ := exists_isWindow he
  --> C : ℝ;  windows : ∀ (n : ℕ) (ε : ℝ), 0 < ε → ε ≤ ↑n → ∃ w, IsWindow e n ε C w
  set A := cellVolume e * (m + 2) * 2 ^ (m + 2) with hA
  set c := ∫ r : Point (m + 2) in closedBall 0 1, coulombKernel r with hc
  -- With `t = n ^ (-1 / 4)` and the thickness `t ^ 3`, an electron's cost is at most this
  -- polynomial.
  have small : Tendsto (fun t : ℝ => (m + 2) * C ^ 2 * A * t / (2 * cellVolume e) +
      (A * t ^ 2 + c * t ^ 7) * A / (2 * cellVolume e ^ 2)) (𝓝 0) (𝓝 0) :=
    Continuous.tendsto' (by fun_prop) _ _ (by simp)
  filter_upwards [eventually_ge_atTop 1, ((tendsto_rpow_neg_atTop (y := 4⁻¹) (by simp)).comp
    tendsto_natCast_atTop_atTop).eventually ((small.eventually_le_const hδ).and
    (eventually_le_nhds one_pos))] with n large ⟨cheap, le⟩
  --> n : ℕ;  large : 1 ≤ n
  --> cheap : (↑m + 2) * C ^ 2 * A * ((fun x => x ^ (-4⁻¹)) ∘ Nat.cast) n / (2 * cellVolume e) + (A * ((fun x => x ^ (-4⁻¹)) ∘ Nat.cast) n ^ 2 + c * ((fun x => x ^ (-4⁻¹)) ∘ Nat.cast) n ^ 7) * A / (2 * cellVolume e ^ 2) ≤ δ
  --> le : ((fun x => x ^ (-4⁻¹)) ∘ Nat.cast) n ≤ 1
  replace large : (1 : ℝ) ≤ n := mod_cast large
  have size : (n : ℝ) = (((n : ℝ) ^ (-4⁻¹ : ℝ)) ^ 4)⁻¹ := by
    simp [← rpow_mul_natCast, rpow_neg_one]
  have pos : 0 < (n : ℝ) ^ (-4⁻¹ : ℝ) := by positivity
  simp only [Function.comp_apply] at cheap le
  --> cheap : (↑m + 2) * C ^ 2 * A * ↑n ^ (-4⁻¹) / (2 * cellVolume e) + (A * (↑n ^ (-4⁻¹)) ^ 2 + c * (↑n ^ (-4⁻¹)) ^ 7) * A / (2 * cellVolume e ^ 2) ≤ δ
  --> le : ↑n ^ (-4⁻¹) ≤ 1
  generalize (n : ℝ) ^ (-4⁻¹ : ℝ) = t at *
  --> t : ℝ
  --> cheap : (↑m + 2) * C ^ 2 * A * t / (2 * cellVolume e) + (A * t ^ 2 + c * t ^ 7) * A / (2 * cellVolume e ^ 2) ≤ δ
  --> le : t ≤ 1;  size : ↑n = (t ^ 4)⁻¹;  pos : 0 < t
  have hε := pow_pos pos 3
  --> hε : 0 < t ^ 3
  have thin : t ^ 3 ≤ 1 := pow_le_one₀ pos.le le
  obtain ⟨w, h⟩ := windows n _ hε (thin.trans large)
  --> w : Point (m + 2) → ℝ;  h : IsWindow e n (t ^ 3) C w
  refine ⟨w, C, _, ⟨hε.le, thin⟩, h, ?_⟩
  --> ⊢ surfaceEnergy e n w ≤ ↑n ^ (m + 2) * δ
  have layer : cellVolume e * ((n + t ^ 3) ^ (m + 2) - (n - t ^ 3) ^ (m + 2)) ≤
      A * t ^ 3 * n ^ (m + 1) := by
    grw [le_of_abs_le (abs_pow_sub_pow_le (n + t ^ 3) (n - t ^ 3) _),
      show max |n + t ^ 3| |n - t ^ 3| ≤ 2 * n by
        refine max_le (abs_le.2 ⟨?_, ?_⟩) (abs_le.2 ⟨?_, ?_⟩) <;> linarith,
      abs_of_pos (by linarith), hA]
    --> ⊢ cellVolume e * ((↑n + t ^ 3 - (↑n - t ^ 3)) * ↑(m + 2) * (2 * ↑n) ^ (m + 2 - 1)) ≤ cellVolume e * (↑m + 2) * 2 ^ (m + 2) * t ^ 3 * ↑n ^ (m + 1)
    exact le_of_eq (by push_cast; /-> ⊢ cellVolume e * ((↑n + t ^ 3 - (↑n - t ^ 3)) * (↑m + 2) * (2 * ↑n) ^ (m + 1)) = … -/ ring)
  have low : (n : ℝ) ^ (m + 1) ≤ n ^ 2 := pow_le_pow_right₀ large (by omega)
  have pos : 0 < A := by positivity
  refine (h.surfaceEnergy_le he (by simp) hε (thin.trans large) layer).trans ?_
  --> ⊢ ↑(m + 2) * ((C / t ^ 3) ^ 2 * (A * t ^ 3 * ↑n ^ (m + 1))) / (2 * cellVolume e) + (A * t ^ 3 * ↑n ^ (m + 1) + ∫ (r : Point (m + 2)) in closedBall 0 1, coulombKernel r) * (A * t ^ 3 * ↑n ^ (m + 1)) / (2 * cellVolume e ^ 2) ≤ ↑n ^ (m + 2) * δ
  rw [← hc]
  --> ⊢ … + (A * t ^ 3 * ↑n ^ (m + 1) + c) * (A * t ^ 3 * ↑n ^ (m + 1)) / (2 * cellVolume e ^ 2) ≤ ↑n ^ (m + 2) * δ
  clear_value A c
  grw [← cheap, show A * t ^ 3 * n ^ (m + 1) + c ≤ A * t ^ 3 * n ^ 2 + c by gcongr _ * ?_ + _]
  --> ⊢ … + (A * t ^ 3 * ↑n ^ 2 + c) * (A * t ^ 3 * ↑n ^ (m + 1)) / (2 * cellVolume e ^ 2) ≤ ↑n ^ (m + 2) * ((↑m + 2) * C ^ 2 * A * t / (2 * cellVolume e) + (A * t ^ 2 + c * t ^ 7) * A / (2 * cellVolume e ^ 2))
  rw [pow_succ _ (m + 1)]
  --> ⊢ … ≤ ↑n ^ (m + 1) * ↑n * …
  generalize (n : ℝ) ^ (m + 1) = x
  --> x : ℝ
  --> ⊢ ↑(m + 2) * ((C / t ^ 3) ^ 2 * (A * t ^ 3 * x)) / (2 * cellVolume e) + (A * t ^ 3 * ↑n ^ 2 + c) * (A * t ^ 3 * x) / (2 * cellVolume e ^ 2) ≤ x * ↑n * …
  exact le_of_eq (by push_cast [size]; /-> ⊢ (↑m + 2) * ((C / t ^ 3) ^ 2 * (A * t ^ 3 * x)) / (2 * cellVolume e) + (A * t ^ 3 * (t ^ 4)⁻¹ ^ 2 + c) * (A * t ^ 3 * x) / (2 * cellVolume e ^ 2) = x * (t ^ 4)⁻¹ * … -/ field)

end Jellium.Sea

end Sea.Surface

section Sea.FermiBall

/-! # The Fermi ball

Its radius, its energy by Hartree and Fock, and two integrals from which its exchange energy
follows, in any dimension. -/

open MeasureTheory Set Real Metric Filter Topology
open scoped RealInnerProductSpace

namespace Jellium.Sea

variable {d m : ℕ} {e : Fin d → Point d} {R : ℝ}

/-- The number of orbitals per particle, for one spin and a unit volume of momentum space. -/
noncomputable def levels (e : Fin d → Point d) : ℝ := cellVolume e / (2 * π) ^ d

/-- The reciprocal lattice. -/
theorem exists_reciprocal (he : 0 < cellVolume e) : ∃ b : Fin d → Point d,
    cellVolume b = (levels e)⁻¹ ∧ ∀ t a, ⟪cellMap b t, e a⟫ = t a * (2 * π) := by
  let A := Matrix.of fun k l => e k l
  refine ⟨fun k => .toLp 2 (((2 * π) • A⁻¹.transpose) k), ?_, fun t a => ?_⟩
  --> ⊢ (cellVolume fun k => WithLp.toLp 2 (((2 * π) • A⁻¹.transpose) k)) = (levels e)⁻¹
  · change |((2 * π) • A⁻¹.transpose).det| = _
    --> ⊢ |((2 * π) • A⁻¹.transpose).det| = (levels e)⁻¹
    simp [levels, cellVolume, A, abs_of_pos pi_pos, div_eq_mul_inv]
  --> t : Fin d → ℝ;  a : Fin d
  --> ⊢ ⟪(cellMap fun k => WithLp.toLp 2 (((2 * π) • A⁻¹.transpose) k)) t, e a⟫ = t a * (2 * π)
  · have inverse (k) : ∑ l, e a l * A⁻¹ l k = if a = k then 1 else 0 :=
      congrFun₂ (A.mul_nonsing_inv (abs_pos.1 he).isUnit) a k
    simp only [cellMap_apply, sum_inner, real_inner_smul_left]
    --> ⊢ ∑ x, t x * ⟪WithLp.toLp 2 (((2 * π) • A⁻¹.transpose) x), e a⟫ = t a * (2 * π)
    simp [PiLp.inner_apply, mul_left_comm (e a _), ← Finset.mul_sum, inverse]

/-- The radius of the Fermi balls, if there are so many. -/
noncomputable def fermiRadius (e : Fin d → Point d) (spins : ℕ) : ℝ :=
  (spins * (levels e * ballVolume d))⁻¹ ^ (d : ℝ)⁻¹

/-- The Fermi balls hold one electron for each cell. -/
theorem fermiRadius_spec (hd : d ≠ 0) (he : 0 < cellVolume e) {spins : ℕ} (pos : 0 < spins) :
    0 < fermiRadius e spins ∧
      spins * (levels e * (ballVolume d * fermiRadius e spins ^ d)) = 1 := by
  have := ballVolume_pos d
  --> this : 0 < ballVolume d
  have : 0 < levels e := by unfold levels; /-> ⊢ 0 < cellVolume e / (2 * π) ^ d -/ positivity
  rw [fermiRadius, rpow_inv_natCast_pow (by positivity) hd]
  --> ⊢ 0 < (↑spins * (levels e * ballVolume d))⁻¹ ^ (↑d)⁻¹ ∧ ↑spins * (levels e * (ballVolume d * (↑spins * (levels e * ballVolume d))⁻¹)) = 1
  exact ⟨by positivity, by field⟩

/-- The kinetic and exchange energy of an electron in a Fermi ball of radius `R`. -/
noncomputable def hartreeFock (d : ℕ) (R : ℝ) : ℝ :=
  d / (d + 2) * R ^ 2 / 2 - 2 * d * R / (π * (d - 1) * (d + 1))

/-- The overlap of two equal balls, integrated over their distance. -/
theorem integral_lens [NeZero m] (hR : 0 ≤ R) :
    ∫ t in Ioi 0, lens m R R t = 4 * ballVolume m * R ^ (m + 2) / (m + 2) := by
  have slope (a) : HasDerivAt (cap m R) (ballVolume m * -√(R ^ 2 - a ^ 2) ^ m) a := by
    have := (show Continuous fun x : ℝ => √(R ^ 2 - x ^ 2) ^ m by
      fun_prop).integral_hasStrictDerivAt 0 a
    --> this : HasStrictDerivAt (fun u => ∫ (x : ℝ) in 0..u, √(R ^ 2 - x ^ 2) ^ m) (√(R ^ 2 - a ^ 2) ^ m) a
    simp only [← intervalIntegral.integral_Ioi_sub_Ioi' (integrable_slice m R).integrableOn
      (integrable_slice m R).integrableOn] at this
    --> this : HasStrictDerivAt (fun u => ∫ (x : ℝ) in Ioi 0, √(R ^ 2 - x ^ 2) ^ m ∂volume - ∫ (x : ℝ) in Ioi u, √(R ^ 2 - x ^ 2) ^ m ∂volume) (√(R ^ 2 - a ^ 2) ^ m) a
    exact .const_mul _ (by simpa using this.hasDerivAt.fun_neg)
  have cont := Differentiable.continuous fun a => (slope a).differentiableAt
  --> cont : Continuous (cap m R)
  have beyond {a} (h : R ≤ a) : cap m R a = 0 := mul_eq_zero_of_right _ <|
    setIntegral_eq_zero_of_forall_eq_zero fun x hx => slice_eq_zero (by grind)
  -- The overlap is two caps, whose volume we integrate by parts.
  rw [setIntegral_congr_fun measurableSet_Ioi (g := fun t => 2 * cap m R (2⁻¹ * t))
    fun t (ht : 0 < t) => by rw [(lens_le_caps (2⁻¹ * t)).2 ht.le (by ring)]; /-> t : ℝ;  ht : 0 < t  ⊢ cap m R (2⁻¹ * t) + cap m R (t - 2⁻¹ * t) = (fun t => 2 * cap m R (2⁻¹ * t)) t -/ ring_nf,
    integral_const_mul, integral_comp_mul_left_Ioi _ _ (by simp), mul_zero,
    setIntegral_eq_of_subset_of_forall_sdiff_eq_zero measurableSet_Ioi
      (Ioc_subset_Ioi_self (a := R))
      fun a h => beyond (by grind), ← intervalIntegral.integral_of_le hR,
    intervalIntegral.integral_eq_sub_of_hasDerivAt_of_le hR
      (f := fun a => a * cap m R a - ballVolume m / (m + 2) * √(R ^ 2 - a ^ 2) ^ (m + 2))
      (by fun_prop) (fun a h => ?_) (cont.intervalIntegrable _ _)]
  --> ⊢ 2 * 2⁻¹⁻¹ • (R * cap m R R - ballVolume m / (↑m + 2) * √(R ^ 2 - R ^ 2) ^ (m + 2) - (0 * cap m R 0 - ballVolume m / (↑m + 2) * √(R ^ 2 - 0 ^ 2) ^ (m + 2))) = …
  · simp [beyond, hR]
    --> ⊢ 2 * (2 * (ballVolume m / (↑m + 2) * R ^ (m + 2))) = 4 * ballVolume m * R ^ (m + 2) / (↑m + 2)
    ring
  --> a : ℝ;  h : a ∈ Ioo 0 R
  --> ⊢ HasDerivAt (fun a => a * cap m R a - ballVolume m / (↑m + 2) * √(R ^ 2 - a ^ 2) ^ (m + 2)) (cap m R a) a
  have pos : 0 < R ^ 2 - a ^ 2 := by nlinarith [h.1, h.2]
  refine (((hasDerivAt_id' a).mul (slope a)).sub
    (((((hasDerivAt_pow 2 a).const_sub _).sqrt pos.ne').fun_pow _).const_mul _)).congr_deriv ?_
  --> ⊢ 1 * cap m R a + a * (ballVolume m * -√(R ^ 2 - a ^ 2) ^ m) - ballVolume m / (↑m + 2) * (↑(m + 2) * √(R ^ 2 - a ^ 2) ^ (m + 2 - 1) * (-(↑2 * a ^ (2 - 1)) / (2 * √(R ^ 2 - a ^ 2)))) = cap m R a
  push_cast
  --> ⊢ … - ballVolume m / (↑m + 2) * ((↑m + 2) * √(R ^ 2 - a ^ 2) ^ (m + 1) * (-(2 * a ^ 1) / (2 * √(R ^ 2 - a ^ 2)))) = cap m R a
  field_simp
  --> ⊢ (cap m R a + -(a * ballVolume m * √(R ^ 2 - a ^ 2) ^ m)) * √(R ^ 2 - a ^ 2) - -(a * ballVolume m * √(R ^ 2 - a ^ 2) ^ (m + 1)) = cap m R a * √(R ^ 2 - a ^ 2)
  ring

/-- A moment of the Gaussian, which gives the constant in the spectrum of `1 / r`. -/
theorem moment_mul_ballVolume (m : ℕ) :
    (∫ s in Ioi 0, s ^ m * exp (-s ^ 2)) * ballVolume (m + 1) = √π ^ (m + 1) / (m + 1) := by
  have := integral_radial (d := m + 1) fun r => exp (-1 * r ^ 2)
  --> this : ∫ (p : Point (m + 1)), rexp (-1 * ‖p‖ ^ 2) = ↑(m + 1) * ballVolume (m + 1) * ∫ (r : ℝ) in Ioi 0, r ^ (m + 1 - 1) * rexp (-1 * r ^ 2)
  rw [integral_gaussian_point one_pos, div_one] at this
  --> this : √π ^ (m + 1) = ↑(m + 1) * ballVolume (m + 1) * ∫ (r : ℝ) in Ioi 0, r ^ (m + 1 - 1) * rexp (-1 * r ^ 2)
  simp [this, field]

end Jellium.Sea

end Sea.FermiBall

section Sea.FockFacts

/-! # The part `fock` of `numerics.py` evaluates the energy of Hartree and Fock

It has no data. It takes a root by way of a logarithm. -/

open Numerics Real

namespace Jellium.Sea

variable {d spins : ℕ} {e : Fin d → Point d} (dim : ball_dim = d) (he : 0 < cellVolume e)
  (pos : 0 < spins)
include dim he pos

/-- The numerics calculate the Fermi momentum. -/
theorem fock_radius_eq : fock_radius spins (cellVolume e) = fermiRadius e spins := by
  have := ballVolume_pos d
  --> this : 0 < ballVolume d
  rw [fock_radius, fermiRadius, levels, rpow_def_of_pos (by positivity), log_inv, ball_volume_eq,
    dim]
  --> ⊢ rexp (-log (↑spins * (cellVolume e / (2 * π) ^ d * ballVolume d)) / ↑d) = rexp (-log (↑spins * (cellVolume e / (2 * π) ^ d * ballVolume d)) * (↑d)⁻¹)
  rfl

/-- From that they get the energy of an electron. -/
theorem fock_bound_eq : fock_bound spins (cellVolume e) = hartreeFock d (fermiRadius e spins) := by
  rw [fock_bound, fock_radius_eq dim he pos, dim, hartreeFock]

end Jellium.Sea

end Sea.FockFacts

/-! # Part 10. The Fermi sea from above

The energy of a determinant of plane waves.
-/

section Sea.Slater

/-! # Slater determinants

The Hartree–Fock energy of any orthonormal orbitals is an upper bound. We prove the rules of
Slater and Condon for it. -/

open MeasureTheory Finset Equiv ComplexConjugate
open scoped ContDiff

namespace Jellium.Sea

variable {d N up : ℕ} {σ : Type} {b : ℝ}

/-! ## Products of orbitals -/

/-- In a product, a function of one particle changes only that particle's integral. -/
theorem integral_particle_mul_prod (W : Point d → ℂ) (f : Fin N → Point d → ℂ) (i : Fin N) :
    ∫ x : Config d N, W (x i) * ∏ l, f l (x l) =
      (∫ y, W y * f i y) * ∏ l, if l = i then 1 else ∫ y, f l y := by
  rw [← Fintype.prod_ite_eq' i fun l => ∫ y, W y * f l y, ← prod_mul_distrib]
  --> ⊢ … = ∏ x, (if x = i then ∫ (y : Point d), W y * f x y else 1) * if x = i then 1 else ∫ (y : Point d), f x y
  convert integral_fintype_prod_volume_eq_prod fun l y => (if l = i then W y else 1) * f l y using 2
  --> ⊢ (fun x => W (x i) * ∏ l, f l (x l)) = fun x => ∏ i_1, (if i_1 = i then W (x i_1) else 1) * f i_1 (x i_1)
  · simp only [prod_mul_distrib, Fintype.prod_ite_eq']
  --> a✝ : x✝ ∈ univ
  --> ⊢ ((if x✝ = i then ∫ (y : Point d), W y * f x✝ y else 1) * if x✝ = i then 1 else ∫ (y : Point d), f x✝ y) = ∫ (x : Point d), (if x✝ = i then W x else 1) * f x✝ x
  · split_ifs <;> simp

/-- A function of a pair couples only that pair's integrals. -/
theorem integral_pair_mul_prod {W : Point d → ℂ} {f : Fin N → Point d → ℂ} {i j : Fin N}
    (ne : j ≠ i) (int : Integrable fun x : Config d N => W (x i - x j) * ∏ l, f l (x l)) :
    ∫ x : Config d N, W (x i - x j) * ∏ l, f l (x l) =
      (∫ y, ∫ z, W (y - z) * (f i y * f j z)) * ∏ l, if l = i ∨ l = j then 1 else ∫ y, f l y := by
  obtain ⟨n, rfl⟩ := Nat.exists_eq_add_one.2 i.pos
  --> n : ℕ;  f : Fin (n + 1) → Point d → ℂ;  i j : Fin (n + 1)
  --> ⊢ ∫ (x : Config d (n + 1)), W (x i - x j) * ∏ l, f l (x l) = …
  obtain ⟨j, rfl⟩ := Fin.exists_succAbove_eq ne
  --> j : Fin n;  ne : i.succAbove j ≠ i
  --> int : Integrable (fun x => W (x i - x (i.succAbove j)) * ∏ l, f l (x l)) volume
  --> ⊢ ∫ (x : Config d (n + 1)), W (x i - x (i.succAbove j)) * ∏ l, f l (x l) = (∫ (y : Point d) (z : Point d), W (y - z) * (f i y * f (i.succAbove j) z)) * ∏ l, if l = i ∨ l = i.succAbove j then 1 else ∫ (y : Point d), f l y
  have preserving := (volume_preserving_piFinSuccAbove (fun _ => Point d) i).symm
  --> preserving : MeasurePreserving (⇑(MeasurableEquiv.piFinSuccAbove (fun x => Point d) i).symm) volume volume
  rw [← preserving.integral_comp', ← integral_mul_const]
  --> ⊢ ∫ (x : Point d × (Fin n → Point d)), W ((MeasurableEquiv.piFinSuccAbove (fun x => Point d) i).symm x i - (MeasurableEquiv.piFinSuccAbove (fun x => Point d) i).symm x (i.succAbove j)) * ∏ l, f l ((MeasurableEquiv.piFinSuccAbove (fun x => Point d) i).symm x l) ∂volume = ∫ (a : Point d), (∫ (z : Point d), W (a - z) * (f i a * f (i.succAbove j) z)) * …
  refine (integral_prod _ (preserving.integrable_comp_of_integrable int)).trans ?_
  --> ⊢ ∫ (x : Point d) (y : Fin n → Point d), ((fun x => W (x i - x (i.succAbove j)) * ∏ l, f l (x l)) ∘ ⇑…) (x, y) = …
  congr 1 with y
  --> y : Point d
  --> ⊢ ∫ (y_1 : Fin n → Point d), … (y, y_1) = (∫ (z : Point d), W (y - z) * (f i y * f (i.succAbove j) z)) * …
  simpa [Fin.prod_univ_succAbove _ i, mul_assoc] using
    integral_particle_mul_prod (fun z => W (y - z) * f i y) (f <| i.succAbove ·) j

/-- Two continuous clouds of compact support have a finite interaction. -/
theorem integrable_sub_mul {W : Point d → ℝ} (hW : LocallyIntegrable W) {f g : Point d → ℂ}
    (hf : Continuous f ∧ HasCompactSupport f) (hg : Continuous g ∧ HasCompactSupport g) :
    Integrable fun y : Point d × Point d => W (y.1 - y.2) * (f y.1 * g y.2) :=
  (locallyIntegrable_comp_sub hW).integrable_smul_right_of_hasCompactSupport
    (hf.1.fst'.mul hg.1.snd') (.intro (hf.2.prod hg.2) fun y out => by
      --> ⊢ f y.1 * g y.2 = 0
      rcases not_and_or.1 out with h | h <;> simp [image_eq_zero_of_notMem_tsupport h])

/-! ## Determinants -/

/-- An orbital and a spin for each particle. -/
structure Orbitals (d N : ℕ) (σ : Type) where
  /-- The orbitals. -/
  u : Fin N → Point d → ℂ
  /-- Their spins. -/
  spin : Fin N → σ
  smooth (i : Fin N) : ContDiff ℝ ∞ (u i)
  compact (i : Fin N) : HasCompactSupport (u i)
  orthonormal (i j : Fin N) : spin i = spin j → ∫ y, conj (u i y) * u j y = if i = j then 1 else 0

namespace Orbitals

variable [DecidableEq σ] (o : Orbitals d N σ)

/-- The permutations that keep each particle's spin. -/
def perms : Finset (Perm (Fin N)) := {π | ∀ i, o.spin (π i) = o.spin i}

variable {o} in
/-- What it means to be one of those permutations. -/
theorem mem_perms {π : Perm (Fin N)} : π ∈ o.perms ↔ ∀ i, o.spin (π i) = o.spin i := by simp [perms]

variable {o} in
/-- A further exchange keeps the spins exactly if its two particles have the same one. -/
theorem mul_swap_mem {π : Perm (Fin N)} (h : π ∈ o.perms) {i j : Fin N} :
    π * swap i j ∈ o.perms ↔ o.spin i = o.spin j := by
  simp only [mem_perms, Perm.mul_apply, mem_perms.1 h]
  --> ⊢ (∀ (i_1 : Fin N), o.spin ((swap i j) i_1) = o.spin i_1) ↔ o.spin i = o.spin j
  exact ⟨fun h => by simpa using h j, fun _ _ => by grind⟩

/-- The product of a determinant for each spin, if particle `l` has the orbitals `f l`. -/
noncomputable def det (f : Fin N → Fin N → Point d → ℂ) (x : Config d N) : ℂ :=
  ∑ π ∈ o.perms, (π.sign : ℤ) * ∏ l, f l (π l) (x l)

/-- The determinant is odd in the particles of one spin. -/
theorem det_swap {i j : Fin N} (ne : i ≠ j) (same : o.spin i = o.spin j) (x : Config d N) :
    o.det (fun _ => o.u) (x ∘ swap i j) = -o.det (fun _ => o.u) x := by
  have mem (π h) := (mul_swap_mem (π := π) h).2 same
  --> mem : ∀ π ∈ o.perms, π * swap i j ∈ o.perms
  rw [det, det, ← sum_neg_distrib]
  --> ⊢ ∑ π ∈ o.perms, ↑↑(Perm.sign π) * ∏ l, o.u (π l) ((x ∘ ⇑(swap i j)) l) = ∑ x_1 ∈ o.perms, -(↑↑(Perm.sign x_1) * ∏ l, o.u (x_1 l) (x l))
  refine sum_nbij' _ _ mem mem (by simp) (by simp) fun π _ => ?_
  --> π : Perm (Fin N);  x✝ : π ∈ o.perms
  --> ⊢ … = -(↑↑(Perm.sign (π * swap i j)) * ∏ l, o.u ((π * swap i j) l) (x l))
  rw [← Equiv.prod_comp (swap i j)]
  --> ⊢ ↑↑(Perm.sign π) * ∏ i_1, o.u (π ((swap i j) i_1)) ((x ∘ ⇑(swap i j)) ((swap i j) i_1)) = …
  simp [ne]

/-- To differentiate a determinant by one particle, differentiate that particle's row. -/
theorem fderiv_det (x : Config d N) (i : Fin N) (v : Point d) :
    fderiv ℝ (o.det fun _ => o.u) x (Pi.single i v) =
      o.det (Function.update (fun _ => o.u) i fun a y => fderiv ℝ (o.u a) y v) x := by
  have each (a l) := ((o.smooth a).differentiable (by simp) _).hasFDerivAt.comp x
    (hasFDerivAt_apply (𝕜 := ℝ) l x)
  --> each : ∀ (a l : Fin N), HasFDerivAt (o.u a ∘ fun f => f l) (fderiv ℝ (o.u a) (x l) ∘SL ContinuousLinearMap.proj l) x
  rw [show fderiv ℝ (o.det fun _ => o.u) x = _ from (HasFDerivAt.fun_sum fun (π : Perm _) _ =>
    (HasFDerivAt.finsetProd fun l _ => each (π l) l).const_mul _).fderiv]
  --> ⊢ (∑ i ∈ o.perms, ↑↑(Perm.sign i) • ∑ i_1, (∏ j ∈ univ.erase i_1, (o.u (i j) ∘ fun f => f j) x) • fderiv ℝ (o.u (i i_1)) (x i_1) ∘SL ContinuousLinearMap.proj i_1) (Pi.single i v) = …
  rw [_root_.sum_apply]
  --> ⊢ ∑ i_1 ∈ o.perms, (↑↑(Perm.sign i_1) • ∑ i, (∏ j ∈ univ.erase i, (o.u (i_1 j) ∘ fun f => f j) x) • fderiv ℝ (o.u (i_1 i)) (x i) ∘SL ContinuousLinearMap.proj i) (Pi.single i v) = …
  refine sum_congr rfl fun π _ => ?_
  --> π : Perm (Fin N);  x✝ : π ∈ o.perms
  --> ⊢ (↑↑(Perm.sign π) • ∑ i, (∏ j ∈ univ.erase i, (o.u (π j) ∘ fun f => f j) x) • fderiv ℝ (o.u (π i)) (x i) ∘SL ContinuousLinearMap.proj i) (Pi.single i v) = ↑↑(Perm.sign π) * ∏ l, Function.update (fun x => o.u) i (fun a y => (fderiv ℝ (o.u a) y) v) l (π l) (x l)
  conv_rhs => rw [← prod_erase_mul _ _ (mem_univ i),
    prod_congr rfl fun l h => by rw [Function.update_of_ne (ne_of_mem_erase h)]]
  --> ⊢ … = ↑↑(Perm.sign π) * ((∏ l ∈ univ.erase i, o.u (π l) (x l)) * Function.update (fun x => o.u) i (fun a y => (fderiv ℝ (o.u a) y) v) i (π i) (x i))
  simp [Pi.single_apply, apply_ite]

section

variable {W : Config d N → ℝ} {f : Fin N → Fin N → Point d → ℂ}

/-- Each pair of permutations contributes a convergent integral to a mean. -/
theorem integrable_term (hW : LocallyIntegrable W) (cont : ∀ l a, Continuous (f l a))
    (compact : ∀ l a, HasCompactSupport (f l a)) (π τ : Perm (Fin N)) :
    Integrable fun x => W x * ∏ l, conj (f l (π l) (x l)) * f l (τ l) (x l) :=
  hW.integrable_smul_right_of_hasCompactSupport (by fun_prop)
    (hasCompactSupport_prod (f := fun l y => conj (f l (π l) y) * f l (τ l) y)
      fun _ => (compact _ _).mul_left)

/-- A mean in the determinant is a sum over pairs of permutations. -/
theorem expand (hW : LocallyIntegrable W) (cont : ∀ l a, Continuous (f l a))
    (compact : ∀ l a, HasCompactSupport (f l a)) :
    (∫ x, W x * ‖o.det f x‖ ^ 2 : ℝ) = ∑ π ∈ o.perms, ∑ τ ∈ o.perms, ((π.sign * τ.sign : ℤˣ) : ℤ) *
      ∫ x, W x * ∏ l, conj (f l (π l) (x l)) * f l (τ l) (x l) := by
  have int (c : ℂ) (π τ) := (integrable_term hW cont compact π τ).const_mul c
  --> int : ∀ (c : ℂ) (π τ : Perm (Fin N)), Integrable (fun x => c * (↑(W x) * ∏ l, (starRingEnd ℂ) (f l (π l) (x l)) * f l (τ l) (x l))) volume
  simp only [← integral_const_mul, ← integral_finsetSum, int, integrable_finsetSum, implies_true,
    ← integral_complex_ofReal]
  --> ⊢ ∫ (x : Config d N), ↑(W x * ‖o.det f x‖ ^ 2) = ∫ (a : Config d N), ∑ i ∈ o.perms, ∑ i_1 ∈ o.perms, ↑↑(Perm.sign i * Perm.sign i_1) * (↑(W a) * ∏ l, (starRingEnd ℂ) (f l (i l) (a l)) * f l (i_1 l) (a l))
  congr 1 with x
  --> x : Config d N
  --> ⊢ ↑(W x * ‖o.det f x‖ ^ 2) = ∑ i ∈ o.perms, ∑ i_1 ∈ o.perms, ↑↑(Perm.sign i * Perm.sign i_1) * (↑(W x) * ∏ l, (starRingEnd ℂ) (f l (i l) (x l)) * f l (i_1 l) (x l))
  rw [Complex.ofReal_mul, Complex.ofReal_pow, ← Complex.conj_mul', det, map_sum, sum_mul_sum]
  --> ⊢ ↑(W x) * ∑ i ∈ o.perms, ∑ j ∈ o.perms, (starRingEnd ℂ) (↑↑(Perm.sign i) * ∏ l, f l (i l) (x l)) * (↑↑(Perm.sign j) * ∏ l, f l (j l) (x l)) = …
  simp [mul_sum, prod_mul_distrib, mul_assoc, mul_left_comm]

end

variable {o} in
/-- By orthogonality, two permutations must agree on all the particles that are just integrated
over. -/
theorem prod_overlaps {π τ : Perm (Fin N)} (hπ : π ∈ o.perms) (hτ : τ ∈ o.perms) (p : Fin N → Prop)
    [DecidablePred p] : (∏ l, if p l then 1 else ∫ y, conj (o.u (π l) y) * o.u (τ l) y) =
      if ∀ l, p l ∨ π l = τ l then 1 else 0 := by
  simp [o.orthonormal, mem_perms.1 hπ, mem_perms.1 hτ, ← ite_or, prod_boole]

/-- Permutations that agree on all but two particles differ at most by their exchange. -/
theorem eq_or_eq_mul_swap {π τ : Perm (Fin N)} {i j : Fin N} :
    (∀ l, (l = i ∨ l = j) ∨ π l = τ l) ↔ τ = π ∨ τ = π * swap i j := by
  obtain ⟨κ, rfl⟩ := mul_left_surjective π τ
  --> κ : Perm (Fin N)
  --> ⊢ (∀ (l : Fin N), (l = i ∨ l = j) ∨ π l = ((fun x => π * x) κ) l) ↔ (fun x => π * x) κ = π ∨ (fun x => π * x) κ = π * swap i j
  simp only [Perm.ext_iff, Perm.mul_apply, π.injective.eq_iff]
  --> ⊢ (∀ (l : Fin N), (l = i ∨ l = j) ∨ l = κ l) ↔ (∀ (x : Fin N), κ x = x) ∨ ∀ (x : Fin N), κ x = (swap i j) x
  refine ⟨fun h => ?_, by grind⟩
  --> h : ∀ (l : Fin N), (l = i ∨ l = j) ∨ l = κ l
  --> ⊢ (∀ (x : Fin N), κ x = x) ∨ ∀ (x : Fin N), κ x = (swap i j) x
  have := κ.injective
  --> this : Function.Injective ⇑κ
  grind [h (κ i), h (κ j), Function.Injective]

/-! ## Their energy -/

/-- Slater and Condon's rule for one particle, whose orbitals are replaced by `v`. -/
theorem one_body {W : Point d → ℝ} (hW : LocallyIntegrable W) {v : Fin N → Point d → ℂ}
    (cont : ∀ a, Continuous (v a)) (compact : ∀ a, HasCompactSupport (v a)) :
    ∑ i, ∫ x, W (x i) * ‖o.det (Function.update (fun _ => o.u) i v) x‖ ^ 2 =
      #o.perms * ∑ a, ∫ y, W y * ‖v a y‖ ^ 2 := by
  rw [← nsmul_eq_mul, ← sum_eq_card_nsmul fun (π : Perm _) _ => Equiv.sum_comp π _, sum_comm]
  --> ⊢ … = ∑ y, ∑ x ∈ o.perms, ∫ (y_1 : Point d), W y_1 * ‖v (x y) y_1‖ ^ 2
  refine sum_congr rfl fun i _ => Complex.ofReal_injective ?_
  --> i : Fin N;  x✝ : i ∈ univ
  --> ⊢ ↑(∫ (x : Config d N), …) = ↑(∑ x ∈ o.perms, ∫ (y : Point d), W y * ‖v (x i) y‖ ^ 2)
  set f := Function.update (fun _ : Fin N => o.u) i v
  --> ⊢ ↑(∫ (x : Config d N), W (x i) * ‖o.det f x‖ ^ 2) = ↑(∑ x ∈ o.perms, ∫ (y : Point d), W y * ‖v (x i) y‖ ^ 2)
  rw [o.expand (locallyIntegrable_comp_particle hW i)
    (fun l a => by by_cases h : l = i <;> simp [f, h, cont, (o.smooth a).continuous])
    (fun l a => by by_cases h : l = i <;> simp [f, h, compact, o.compact]), Complex.ofReal_sum]
  --> ⊢ ∑ π ∈ o.perms, ∑ τ ∈ o.perms, ↑↑(Perm.sign π * Perm.sign τ) * ∫ (x : Config d N), ↑(W (x i)) * ∏ l, (starRingEnd ℂ) (f l (π l) (x l)) * f l (τ l) (x l) = ∑ i_1 ∈ o.perms, ↑(∫ (y : Point d), W y * ‖v (i_1 i) y‖ ^ 2)
  refine sum_congr rfl fun π hπ => ?_
  --> π : Perm (Fin N);  hπ : π ∈ o.perms  ⊢ … = ↑(∫ (y : Point d), W y * ‖v (π i) y‖ ^ 2)
  have term (τ : Perm _) :=
    integral_particle_mul_prod (W ·) (fun l y => conj (f l (π l) y) * f l (τ l) y) i
  --> term : ∀ (τ : Perm (Fin N)), ∫ (x : Config d N), ↑(W (x i)) * ∏ l, (starRingEnd ℂ) (f l (π l) (x l)) * f l (τ l) (x l) = (∫ (y : Point d), ↑(W y) * ((starRingEnd ℂ) (f i (π i) y) * f i (τ i) y)) * ∏ l, if l = i then 1 else ∫ (y : Point d), (starRingEnd ℂ) (f l (π l) y) * f l (τ l) y
  have same (τ : Perm _) : (∀ l, l = i ∨ π l = τ l) ↔ τ = π := by
    simpa [← Perm.one_def] using eq_or_eq_mul_swap (π := π) (τ := τ) (i := i) (j := i)
  simp only [term]
  --> ⊢ ∑ x ∈ o.perms, ↑↑(Perm.sign π * Perm.sign x) * ((∫ (y : Point d), ↑(W y) * ((starRingEnd ℂ) (f i (π i) y) * f i (x i) y)) * ∏ l, if l = i then 1 else ∫ (y : Point d), (starRingEnd ℂ) (f l (π l) y) * f l (x l) y) = …
  simp +contextual [f, prod_overlaps hπ, same, hπ, Complex.conj_mul', ← integral_complex_ofReal,
    -Units.val_mul]

/-- The chance of finding the orbitals `a` and `c` at two points, with their exchange hole. -/
noncomputable def pairDensity (a c : Fin N) (y : Point d × Point d) : ℝ :=
  ‖o.u a y.1‖ ^ 2 * ‖o.u c y.2‖ ^ 2 - if o.spin a = o.spin c then
    (conj (o.u a y.1) * o.u c y.1 * (conj (o.u c y.2) * o.u a y.2)).re else 0

section

variable {W : Point d → ℝ} (hW : LocallyIntegrable W)
include hW

omit [DecidableEq σ] in
/-- The interaction has a finite matrix element between any four orbitals. -/
theorem integrable_four (a a' c c' : Fin N) : Integrable fun y : Point d × Point d =>
    W (y.1 - y.2) * (conj (o.u a y.1) * o.u a' y.1 * (conj (o.u c y.2) * o.u c' y.2)) :=
  have cont (a) := (o.smooth a).continuous
  integrable_sub_mul hW (f := fun y => conj (o.u a y) * o.u a' y)
    (g := fun y => conj (o.u c y) * o.u c' y) ⟨by fun_prop, (o.compact _).mul_left⟩
    ⟨by fun_prop, (o.compact _).mul_left⟩

/-- So each pair has a finite energy. -/
theorem integrable_pairDensity (a c : Fin N) :
    Integrable fun y : Point d × Point d => W (y.1 - y.2) * o.pairDensity a c y := by
  refine ((o.integrable_four hW a a c c).sub ((o.integrable_four hW a c c a).const_mul
    (if o.spin a = o.spin c then 1 else 0))).re.congr (.of_forall fun y => ?_)
  --> y : Point d × Point d
  --> ⊢ (fun x => RCLike.re (((fun y => ↑(W (y.1 - y.2)) * ((starRingEnd ℂ) (o.u a y.1) * o.u a y.1 * ((starRingEnd ℂ) (o.u c y.2) * o.u c y.2))) - fun x => (if o.spin a = o.spin c then 1 else 0) * (↑(W (x.1 - x.2)) * ((starRingEnd ℂ) (o.u a x.1) * o.u c x.1 * ((starRingEnd ℂ) (o.u c x.2) * o.u a x.2)))) x)) y = … y
  by_cases h : o.spin a = o.spin c <;>
    simp [pairDensity, h, Complex.conj_mul', ← Complex.ofReal_pow, mul_sub]

/-- Slater and Condon's rule for two particles. -/
theorem two_body {i j : Fin N} (ne : i ≠ j) :
    ∫ x, W (x i - x j) * ‖o.det (fun _ => o.u) x‖ ^ 2 =
      ∑ π ∈ o.perms, ∫ y : Point d × Point d, W (y.1 - y.2) * o.pairDensity (π i) (π j) y := by
  have pair := locallyIntegrable_comp_pair hW ne
  --> pair : LocallyIntegrable (fun x => W (x i - x j)) volume
  have cont (_ a : Fin N) := (o.smooth a).continuous
  --> cont : ∀ (x a : Fin N), Continuous (o.u a)
  refine (congrArg Complex.re (o.expand pair cont fun _ => o.compact)).trans ?_
  --> ⊢ (∑ π ∈ o.perms, ∑ τ ∈ o.perms, ↑↑(Perm.sign π * Perm.sign τ) * ∫ (x : Config d N), ↑(W (x i - x j)) * ∏ l, (starRingEnd ℂ) (o.u (π l) (x l)) * o.u (τ l) (x l)).re = …
  rw [Complex.re_sum]
  --> ⊢ ∑ i_1 ∈ o.perms, (∑ τ ∈ o.perms, ↑↑(Perm.sign i_1 * Perm.sign τ) * ∫ (x : Config d N), ↑(W (x i - x j)) * ∏ l, (starRingEnd ℂ) (o.u (i_1 l) (x l)) * o.u (τ l) (x l)).re = …
  refine sum_congr rfl fun π hπ => ?_
  --> π : Perm (Fin N);  hπ : π ∈ o.perms
  --> ⊢ (∑ τ ∈ o.perms, ↑↑(Perm.sign π * Perm.sign τ) * ∫ (x : Config d N), ↑(W (x i - x j)) * ∏ l, (starRingEnd ℂ) (o.u (π l) (x l)) * o.u (τ l) (x l)).re = …
  have term (τ : Perm _) := integral_pair_mul_prod (W := (W ·))
    (f := fun l y => conj (o.u (π l) y) * o.u (τ l) y) ne.symm
    (integrable_term pair cont (fun _ => o.compact) π τ)
  -- Only two terms are left: the direct one, and exchange.
  --> term : ∀ (τ : Perm (Fin N)), ∫ (x : Config d N), ↑(W (x i - x j)) * ∏ l, (starRingEnd ℂ) (o.u (π l) (x l)) * o.u (τ l) (x l) = (∫ (y : Point d) (z : Point d), ↑(W (y - z)) * ((starRingEnd ℂ) (o.u (π i) y) * o.u (τ i) y * ((starRingEnd ℂ) (o.u (π j) z) * o.u (τ j) z))) * ∏ l, if l = i ∨ l = j then 1 else ∫ (y : Point d), (starRingEnd ℂ) (o.u (π l) y) * o.u (τ l) y
  have either (τ) (z : ℂ) : (if τ = π ∨ τ = π * swap i j then z else 0) =
      (if τ = π then z else 0) + if τ = π * swap i j then z else 0 := by
    by_cases h : τ = π <;> simp [h, ne]
  have int := o.integrable_four hW
  --> int : ∀ (a a' c c' : Fin N), Integrable (fun y => ↑(W (y.1 - y.2)) * ((starRingEnd ℂ) (o.u a y.1) * o.u a' y.1 * ((starRingEnd ℂ) (o.u c y.2) * o.u c' y.2))) volume
  have fubini (a a' c c') := (integral_prod _ (int a a' c c')).symm
  --> fubini : ∀ (a a' c c' : Fin N), ∫ (x : Point d) (y : Point d), ↑(W ((x, y).1 - (x, y).2)) * ((starRingEnd ℂ) (o.u a (x, y).1) * o.u a' (x, y).1 * ((starRingEnd ℂ) (o.u c (x, y).2) * o.u c' (x, y).2)) = ∫ (z : Point d × Point d), ↑(W (z.1 - z.2)) * ((starRingEnd ℂ) (o.u a z.1) * o.u a' z.1 * ((starRingEnd ℂ) (o.u c z.2) * o.u c' z.2)) ∂volume.prod volume
  have re (a a' c c') := (integral_re (int a a' c c')).symm
  --> re : ∀ (a a' c c' : Fin N), RCLike.re (∫ (x : Point d × Point d), ↑(W (x.1 - x.2)) * ((starRingEnd ℂ) (o.u a x.1) * o.u a' x.1 * ((starRingEnd ℂ) (o.u c x.2) * o.u c' x.2))) = ∫ (x : Point d × Point d), RCLike.re (↑(W (x.1 - x.2)) * ((starRingEnd ℂ) (o.u a x.1) * o.u a' x.1 * ((starRingEnd ℂ) (o.u c x.2) * o.u c' x.2)))
  have real (a a' c c') := (int a a' c c').re
  --> real : ∀ (a a' c c' : Fin N), Integrable (fun x => RCLike.re (↑(W (x.1 - x.2)) * ((starRingEnd ℂ) (o.u a x.1) * o.u a' x.1 * ((starRingEnd ℂ) (o.u c x.2) * o.u c' x.2)))) volume
  simp only [RCLike.re_to_complex, Complex.re_ofReal_mul, ← Measure.volume_eq_prod]
    at fubini re real
  --> fubini : ∀ (a a' c c' : Fin N), ∫ (x : Point d) (y : Point d), ↑(W (x - y)) * ((starRingEnd ℂ) (o.u a x) * o.u a' x * ((starRingEnd ℂ) (o.u c y) * o.u c' y)) = ∫ (z : Point d × Point d), … ∂volume
  --> re : ∀ (a a' c c' : Fin N), ….re = ∫ (x : Point d × Point d), W (x.1 - x.2) * ….re
  --> real : ∀ (a a' c c' : Fin N), Integrable (fun x => W (x.1 - x.2) * ….re) volume
  have direct (a c y z) : ‖o.u a y‖ ^ 2 * ‖o.u c z‖ ^ 2 =
      (conj (o.u a y) * o.u a y * (conj (o.u c z) * o.u c z)).re := by
    simp [Complex.conj_mul', ← Complex.ofReal_pow]
  rw [sum_congr rfl fun τ hτ => by rw [term, prod_overlaps hπ hτ, fubini]]
  --> ⊢ (∑ τ ∈ o.perms, ↑↑(Perm.sign π * Perm.sign τ) * ((∫ (z : Point d × Point d), ↑(W (z.1 - z.2)) * ((starRingEnd ℂ) (o.u (π i) z.1) * o.u (τ i) z.1 * ((starRingEnd ℂ) (o.u (π j) z.2) * o.u (τ j) z.2)) ∂volume) * if ∀ (l : Fin N), (l = i ∨ l = j) ∨ π l = τ l then 1 else 0)).re = …
  simp only [eq_or_eq_mul_swap, mul_ite, mul_one, mul_zero]
  --> ⊢ (∑ x ∈ o.perms, if x = π ∨ x = π * swap i j then ↑↑(Perm.sign π * Perm.sign x) * ∫ (z : Point d × Point d), ↑(W (z.1 - z.2)) * ((starRingEnd ℂ) (o.u (π i) z.1) * o.u (x i) z.1 * ((starRingEnd ℂ) (o.u (π j) z.2) * o.u (x j) z.2)) ∂volume else 0).re = …
  simp only [either, sum_add_distrib, sum_ite_eq', hπ, mul_swap_mem hπ, pairDensity, direct,
    mem_perms.1 hπ]
  by_cases h : o.spin i = o.spin j <;>
    simp [h, ne, re, mul_sub, integral_sub, real, ← sub_eq_add_neg, -Complex.mul_re, -Units.val_mul]

end

/-- The Hartree–Fock energy in the background `ν`. -/
noncomputable def energy (ν : Measure (Point d)) : ℝ :=
  (∑ k, ∑ a, ∫ y, ‖fderiv ℝ (o.u a) y (.single k 1)‖ ^ 2) / 2 +
    (∫ y : Point d × Point d, coulombKernel (y.1 - y.2) * ∑ a, ∑ c, o.pairDensity a c y) / 2 -
      (∑ a, ∫ y, chargePotential coulombKernel ν y * ‖o.u a y‖ ^ 2) +
        mutualEnergy coulombKernel ν ν / 2

/-- The variational principle for a Slater determinant. -/
theorem le_energy (hd : 2 ≤ d) (pos : 0 < N) {ρ : ℝ} {S : Set (Point d)} (hS : IsCompact S)
    (spins : ∀ i j : Fin N, (i.val < up ↔ j.val < up) → o.spin i = o.spin j)
    (bound : ∀ ψ : Config d N → ℝ, IsFermiState up ψ →
      b ≤ meanEnergy (jelliumEnergy coulombKernel (uniformCharge ρ S)) ψ) :
    b ≤ o.energy (uniformCharge ρ S) := by
  have kernel := locallyIntegrable_coulombKernel hd
  --> kernel : LocallyIntegrable coulombKernel volume
  have background := locallyIntegrable_chargePotential (ρ := ρ) kernel hS
  --> background : LocallyIntegrable (chargePotential coulombKernel (uniformCharge ρ S)) volume
  have cont (a) := (o.smooth a).continuous
  -- The determinant is a complex state.
  --> cont : ∀ (a : Fin N), Continuous (o.u a)
  have smooth : ContDiff ℝ ∞ (o.det fun _ => o.u) := .sum fun _ _ =>
    have := o.smooth
    by fun_prop
  --> smooth : ContDiff ℝ ∞ (o.det fun x => o.u)
  have compact : HasCompactSupport (o.det fun _ => o.u) :=
    .intro (isCompact_iUnion fun π : Perm _ => hasCompactSupport_prod fun l => o.compact (π l))
      fun x out => sum_eq_zero fun π _ => mul_eq_zero_of_right _ <|
        not_not.1 fun ne => out (Set.mem_iUnion.2 ⟨π, subset_closure ne⟩)
  --> compact : HasCompactSupport (o.det fun x => o.u)
  have main := mul_integral_norm_sq_le bound (locallyIntegrable_jelliumEnergy kernel hS) smooth
    compact fun i j ne same => o.det_swap ne (spins i j same)
  -- Its norm, and each part of its energy, has the number of permutations as a factor.
  --> main : b * ∫ (x : Config d N), ‖o.det (fun x => o.u) x‖ ^ 2 ≤ (∑ i, ∑ k, ∫ (x : Config d N), ‖(fderiv ℝ (o.det fun x => o.u) x) (Pi.single i (EuclideanSpace.single k 1))‖ ^ 2) / 2 + ∫ (x : Config d N), jelliumEnergy coulombKernel (uniformCharge ρ S) x * ‖o.det (fun x => o.u) x‖ ^ 2
  have unit (a) : ∫ y, ‖o.u a y‖ ^ 2 = 1 := Complex.ofReal_injective <| by
    --> a : Fin N  ⊢ ↑(∫ (y : Point d), ‖o.u a y‖ ^ 2) = ↑1
    simpa [Complex.conj_mul', ← integral_complex_ofReal] using o.orthonormal a a rfl
  have norm : ∫ x, ‖o.det (fun _ => o.u) x‖ ^ 2 = #o.perms := by
    simpa [unit, mul_comm, pos.ne'] using o.one_body (locallyIntegrable_const 1) cont o.compact
  --> norm : ∫ (x : Config d N), ‖o.det (fun x => o.u) x‖ ^ 2 = ↑(#o.perms)
  have kinetic (v : Point d) := o.one_body (locallyIntegrable_const 1)
    (v := fun a y => fderiv ℝ (o.u a) y v)
    (fun a => ((o.smooth a).continuous_fderiv (by simp)).clm_apply continuous_const)
    fun a => (o.compact a).fderiv_apply ℝ v
  --> kinetic : ∀ (v : Point d), ∑ i, ∫ (x : Config d N), 1 * ‖o.det (Function.update (fun x => o.u) i fun a y => (fderiv ℝ (o.u a) y) v) x‖ ^ 2 = ↑(#o.perms) * ∑ a, ∫ (y : Point d), 1 * ‖(fderiv ℝ (o.u a) y) v‖ ^ 2
  have external := o.one_body background cont o.compact
  --> external : ∑ i, ∫ (x : Config d N), chargePotential coulombKernel (uniformCharge ρ S) (x i) * ‖o.det (Function.update (fun x => o.u) i o.u) x‖ ^ 2 = ↑(#o.perms) * ∑ a, ∫ (y : Point d), chargePotential coulombKernel (uniformCharge ρ S) y * ‖o.u a y‖ ^ 2
  have pairs : ∑ i, ∑ j, ∫ x, coulombKernel (x i - x j) * ‖o.det (fun _ => o.u) x‖ ^ 2 = #o.perms *
      ∫ y : Point d × Point d, coulombKernel (y.1 - y.2) * ∑ a, ∑ c, o.pairDensity a c y := by
    simp only [mul_sum, integral_finsetSum, integrable_finsetSum, implies_true,
      o.integrable_pairDensity kernel]
    --> ⊢ … = ∑ x, ∑ i, ↑(#o.perms) * ∫ (a : Point d × Point d), coulombKernel (a.1 - a.2) * o.pairDensity x i a
    simp only [← mul_sum]
    --> ⊢ … = ↑(#o.perms) * ∑ i, ∑ i_1, ∫ (a : Point d × Point d), coulombKernel (a.1 - a.2) * o.pairDensity i i_1 a
    rw [← nsmul_eq_mul, ← sum_const]
    --> ⊢ … = ∑ _x ∈ o.perms, …
    conv_rhs => enter [2, π]; rw [← Equiv.sum_comp π]; enter [2, i]; rw [← Equiv.sum_comp π]
    --> ⊢ … = ∑ π ∈ o.perms, ∑ i, ∑ i_1, ∫ (a : Point d × Point d), coulombKernel (a.1 - a.2) * o.pairDensity (π i) (π i_1) a
    simp only [sum_comm (s := o.perms)]
    --> ⊢ … = ∑ x, ∑ y, ∑ x_1 ∈ o.perms, ∫ (a : Point d × Point d), coulombKernel (a.1 - a.2) * o.pairDensity (x_1 x) (x_1 y) a
    refine sum_congr rfl fun i _ => sum_congr rfl fun j _ => ?_
    --> i : Fin N;  x✝¹ : i ∈ univ;  j : Fin N;  x✝ : j ∈ univ
    --> ⊢ … = ∑ x ∈ o.perms, ∫ (a : Point d × Point d), coulombKernel (a.1 - a.2) * o.pairDensity (x i) (x j) a
    rcases eq_or_ne i j with rfl | ne
    --> ⊢ ∫ (x : Config d N), coulombKernel (x i - x i) * ‖o.det (fun x => o.u) x‖ ^ 2 = ∑ x ∈ o.perms, ∫ (a : Point d × Point d), coulombKernel (a.1 - a.2) * o.pairDensity (x i) (x i) a
    · simp [coulombKernel, pairDensity, Complex.conj_mul', ← Complex.ofReal_pow]
    --> ne : i ≠ j
    · exact o.two_body kernel ne
  -- Each part is integrable, so that they add up.
  --> pairs : ∑ i, ∑ j, ∫ (x : Config d N), coulombKernel (x i - x j) * ‖o.det (fun x => o.u) x‖ ^ 2 = ↑(#o.perms) * ∫ (y : Point d × Point d), coulombKernel (y.1 - y.2) * ∑ a, ∑ c, o.pairDensity a c y
  have int {W : Config d N → ℝ} (hW : LocallyIntegrable W) :
      Integrable fun x => W x * ‖o.det (fun _ => o.u) x‖ ^ 2 :=
    integrable_potential_mul_sq hW smooth.continuous.norm compact.norm
  --> int : ∀ {W : Config d N → ℝ}, LocallyIntegrable W volume → Integrable (fun x => W x * ‖o.det (fun x => o.u) x‖ ^ 2) volume
  have int₁ (i) := int (locallyIntegrable_comp_particle background i)
  --> int₁ : ∀ (i : Fin N), Integrable (fun x => chargePotential coulombKernel (uniformCharge ρ S) (x i) * ‖o.det (fun x => o.u) x‖ ^ 2) volume
  have int₂ (i j) :
      Integrable fun x => coulombKernel (x i - x j) * ‖o.det (fun _ => o.u) x‖ ^ 2 := by
    rcases eq_or_ne i j with rfl | ne
    --> ⊢ Integrable (fun x => coulombKernel (x i - x i) * ‖o.det (fun x => o.u) x‖ ^ 2) volume
    exacts [by simp [coulombKernel], int (locallyIntegrable_comp_pair kernel ne)]
  --> int₂ : ∀ (i j : Fin N), Integrable (fun x => coulombKernel (x i - x j) * ‖o.det (fun x => o.u) x‖ ^ 2) volume
  have half (x : Config d N) :
      pairEnergy coulombKernel x = 2⁻¹ * ∑ i, ∑ j, coulombKernel (x i - x j) := by
    rw [sum_sum_eq_pairEnergy (by simp [coulombKernel])]
    --> ⊢ pairEnergy coulombKernel x = 2⁻¹ * (2 * pairEnergy coulombKernel x + ↑N * coulombKernel 0)
    simp [coulombKernel]
  simp only [one_mul, Function.update_eq_self] at kinetic external
  --> kinetic : ∀ (v : Point d), ∑ x, ∫ (x_1 : Config d N), ‖o.det (Function.update (fun x => o.u) x fun a y => (fderiv ℝ (o.u a) y) v) x_1‖ ^ 2 = ↑(#o.perms) * ∑ x, ∫ (y : Point d), ‖(fderiv ℝ (o.u x) y) v‖ ^ 2
  --> external : ∑ x, ∫ (x_1 : Config d N), chargePotential coulombKernel (uniformCharge ρ S) (x_1 x) * ‖o.det (fun x => o.u) x_1‖ ^ 2 = …
  simp only [jelliumEnergy, half, add_mul, sub_mul, mul_assoc, sum_mul] at main
  --> main : … ≤ … + ∫ (x : Config d N), 2⁻¹ * ∑ x_1, ∑ i, coulombKernel (x x_1 - x i) * ‖o.det (fun x => o.u) x‖ ^ 2 - ∑ i, chargePotential coulombKernel (uniformCharge ρ S) (x i) * ‖o.det (fun x => o.u) x‖ ^ 2 + mutualEnergy coulombKernel (uniformCharge ρ S) (uniformCharge ρ S) / 2 * ‖o.det (fun x => o.u) x‖ ^ 2
  have sum₁ := integrable_finsetSum univ fun i _ => int₁ i
  --> sum₁ : Integrable (fun a => ∑ i, chargePotential coulombKernel (uniformCharge ρ S) (a i) * ‖o.det (fun x => o.u) a‖ ^ 2) volume
  have sum₂ := (integrable_finsetSum univ fun i _ =>
    integrable_finsetSum univ fun j _ => int₂ i j).const_mul 2⁻¹
  --> sum₂ : Integrable (fun x => 2⁻¹ * ∑ i, ∑ i_1, coulombKernel (x i - x i_1) * ‖o.det (fun x => o.u) x‖ ^ 2) volume
  rw [sum_comm, integral_add (sum₂.sub' sum₁) (int (locallyIntegrable_const _)),
    integral_sub sum₂ sum₁] at main
  --> main : … ≤ (∑ y, ∑ x, ∫ (x_1 : Config d N), ‖(fderiv ℝ (o.det fun x => o.u) x_1) (Pi.single x (EuclideanSpace.single y 1))‖ ^ 2) / 2 + (((∫ (a : Config d N), 2⁻¹ * ∑ i, ∑ i_1, coulombKernel (a i - a i_1) * ‖o.det (fun x => o.u) a‖ ^ 2) - ∫ (a : Config d N), ∑ i, chargePotential coulombKernel (uniformCharge ρ S) (a i) * ‖o.det (fun x => o.u) a‖ ^ 2) + ∫ (a : Config d N), … * ‖o.det (fun x => o.u) a‖ ^ 2)
  simp only [integral_const_mul, integral_finsetSum, integrable_finsetSum, int₁, int₂, implies_true,
    fderiv_det, kinetic, external, pairs, norm, ← mul_sum] at main
  --> main : b * ↑(#o.perms) ≤ (↑(#o.perms) * ∑ i, ∑ x, ∫ (y : Point d), ‖(fderiv ℝ (o.u x) y) (EuclideanSpace.single i 1)‖ ^ 2) / 2 + ((2⁻¹ * (↑(#o.perms) * ∫ (y : Point d × Point d), coulombKernel (y.1 - y.2) * ∑ a, ∑ c, o.pairDensity a c y) - ↑(#o.perms) * ∑ a, ∫ (y : Point d), chargePotential coulombKernel (uniformCharge ρ S) y * ‖o.u a y‖ ^ 2) + … * ↑(#o.perms))
  refine le_of_mul_le_mul_right (main.trans_eq (by rw [energy]; ring)) ?_
  --> ⊢ 0 < ↑(#o.perms)
  exact mod_cast card_pos.2 ⟨1, mem_perms.2 fun _ => rfl⟩

end Orbitals

end Jellium.Sea

end Sea.Slater

section Sea.Hole

/-! # The exchange hole

The waves that fit a large box fill a ball evenly. We also evaluate the exchange energy of that ball
in any dimension, as Bloch and Dirac did in three. -/

open MeasureTheory Set Real Metric Filter Topology
open scoped RealInnerProductSpace Pointwise

namespace Jellium.Sea

variable {d m : ℕ} {e : Fin d → Point d} {R : ℝ}

/-! ## Sums over waves -/

/-- The waves `K n` fill the ball of radius `R` evenly as `n` grows. -/
def Fills (e : Fin d → Point d) (R : ℝ) (K : ℕ → Finset (Point d)) : Prop :=
  ∀ F : Point d → ℝ, Continuous F →
    Tendsto (fun n => (∑ k ∈ K n, F k) / n ^ d) atTop (𝓝 (levels e * ∫ k in closedBall 0 R, F k))

/-- The waves of a ball that fit the box give a Riemann sum. -/
theorem exists_fills (he : 0 < cellVolume e) (R : ℝ) :
    ∃ K, Fills e R K ∧ ∀ n ≠ 0, ∀ k, k ∈ K n ↔ ‖k‖ ≤ R ∧ Fits e n k := by
  obtain ⟨b, volume_eq, dual⟩ := exists_reciprocal he
  --> b : Fin d → Point d;  volume_eq : cellVolume b = (levels e)⁻¹
  --> dual : ∀ (t : Fin d → ℝ) (a : Fin d), ⟪(cellMap b) t, e a⟫ = t a * (2 * π)
  have hb : 0 < cellVolume b := by rw [volume_eq, levels]; /-> ⊢ 0 < (cellVolume e / (2 * π) ^ d)⁻¹ -/ positivity
  have onto : Function.Surjective (cellMap b) := (cellEquiv hb).surjective
  set s := cellMap b ⁻¹' closedBall 0 R
  have compact : IsCompact s :=
    (cellEquiv hb).toHomeomorph.isCompact_preimage.2 (isCompact_closedBall _ _)
  have finite (n : ℕ) : ∃ T : Finset (Fin d → ℝ), n ≠ 0 →
      ↑T = s ∩ ((n : ℝ)⁻¹ • Submodule.span ℤ (range (Pi.basisFun ℝ (Fin d))) : Submodule ℤ _) := by
    rcases eq_or_ne n 0 with rfl | ne
    --> ⊢ ∃ T, 0 ≠ 0 → ↑T = s ∩ ↑((↑0)⁻¹ • Submodule.span ℤ (range ⇑(Pi.basisFun ℝ (Fin d))))
    · simp
    --> ne : n ≠ 0
    rw [ZSpan.smul _ (by simpa)]
    --> ⊢ ∃ T, n ≠ 0 → ↑T = s ∩ ↑(Submodule.span ℤ (range ⇑((Pi.basisFun ℝ (Fin d)).isUnitSMul ⋯)))
    exact ⟨(ZSpan.setFinite_inter _ compact.isBounded).toFinset, fun _ => Finite.coe_toFinset _⟩
  --> finite : ∀ (n : ℕ), ∃ T, n ≠ 0 → ↑T = s ∩ ↑((↑n)⁻¹ • Submodule.span ℤ (range ⇑(Pi.basisFun ℝ (Fin d))))
  choose T hT using finite
  --> T : ℕ → Finset (Fin d → ℝ)
  --> hT : ∀ (n : ℕ), n ≠ 0 → ↑(T n) = s ∩ ↑((↑n)⁻¹ • Submodule.span ℤ (range ⇑(Pi.basisFun ℝ (Fin d))))
  refine ⟨fun n => (T n).image (cellMap b), fun F cont => ?_, fun n ne => onto.forall.2 fun t => ?_⟩
  --> F : Point d → ℝ;  cont : Continuous F
  --> ⊢ Tendsto (fun n => (∑ k ∈ (fun n => Finset.image (⇑(cellMap b)) (T n)) n, F k) / ↑n ^ d) atTop (𝓝 (levels e * ∫ (k : Point d) in closedBall 0 R, F k))
  · have := tendsto_tsum_div_pow_atTop_integral s (fun t => F (cellMap b t)) (by fun_prop)
      compact.isBounded compact.measurableSet
      (((convex_closedBall _ _).linear_preimage (cellMap b).toLinearMap).addHaar_frontier _)
    --> this : Tendsto (fun n => (∑' (x : ↑(s ∩ (↑n)⁻¹ • ↑(Submodule.span ℤ (range ⇑(Pi.basisFun ℝ (Fin d)))))), F ((cellMap b) ↑x)) / ↑n ^ Fintype.card (Fin d)) atTop (𝓝 (∫ (x : Fin d → ℝ) in s, F ((cellMap b) x)))
    rw [setIntegral_comp_cellMap hb, image_preimage_eq _ onto, volume_eq, inv_inv] at this
    --> this : Tendsto … atTop (𝓝 (levels e * ∫ (y : Point d) in closedBall 0 R, F y))
    refine this.congr' ((eventually_ne_atTop 0).mono fun n ne => ?_)
    --> n : ℕ;  ne : n ≠ 0
    --> ⊢ (∑' (x : ↑(s ∩ (↑n)⁻¹ • ↑(Submodule.span ℤ (range ⇑(Pi.basisFun ℝ (Fin d)))))), F ((cellMap b) ↑x)) / ↑n ^ Fintype.card (Fin d) = … n
    beta_reduce
    --> ⊢ … = (∑ k ∈ Finset.image (⇑(cellMap b)) (T n), F k) / ↑n ^ d
    rw [Finset.sum_image (cellMap_injective hb).injOn, ← Finset.tsum_subtype', hT n ne,
      Fintype.card_fin]
    --> ⊢ … / ↑n ^ d = (∑' (x : ↑(s ∩ ↑((↑n)⁻¹ • Submodule.span ℤ (range ⇑(Pi.basisFun ℝ (Fin d)))))), F ((cellMap b) ↑x)) / ↑n ^ d
    rfl
  --> n : ℕ;  ne : n ≠ 0;  t : Fin d → ℝ
  --> ⊢ (cellMap b) t ∈ (fun n => Finset.image (⇑(cellMap b)) (T n)) n ↔ ‖(cellMap b) t‖ ≤ R ∧ Fits e n ((cellMap b) t)
  · have : NeZero n := ⟨ne⟩
    rw [(cellMap_injective hb).mem_finset_image, ← Finset.mem_coe, hT n ne, mem_inter_iff,
      SetLike.mem_coe, BoxIntegral.unitPartition.mem_smul_span_iff]
    --> ⊢ (t ∈ s ∧ ∀ (i : Fin d), ↑n * t i ∈ range ⇑(algebraMap ℤ ℝ)) ↔ ‖(cellMap b) t‖ ≤ R ∧ Fits e n ((cellMap b) t)
    simp [s, Fits, dual, ← mul_assoc, eq_comm (a := (n : ℝ) * _)]

/-- A few waves can be added or removed, so that there are exactly `M n`. -/
theorem exists_fills_card [NeZero d] (he : 0 < cellVolume e) (hR : 0 ≤ R) {M : ℕ → ℕ}
    (count : Tendsto (fun n => (M n / n ^ d : ℝ)) atTop (𝓝 (levels e * (ballVolume d * R ^ d)))) :
    ∃ K, Fills e R K ∧ ∀ᶠ n in atTop, (K n).card = M n ∧ ∀ k ∈ K n, Fits e n k := by
  obtain ⟨A, hA, memA⟩ := exists_fills he R
  -- A larger ball has waves to spare.
  --> A : ℕ → Finset (Point d);  hA : Fills e R A
  --> memA : ∀ (n : ℕ), n ≠ 0 → ∀ (k : Point d), k ∈ A n ↔ ‖k‖ ≤ R ∧ Fits e n k
  obtain ⟨B, hB, memB⟩ := exists_fills he (R + 1)
  --> B : ℕ → Finset (Point d);  hB : Fills e (R + 1) B
  --> memB : ∀ (n : ℕ), n ≠ 0 → ∀ (k : Point d), k ∈ B n ↔ ‖k‖ ≤ R + 1 ∧ Fits e n k
  have card {R K} (h : Fills e R K) (hR : 0 ≤ R) : Tendsto (fun n => ((K n).card / n ^ d : ℝ)) atTop
      (𝓝 (levels e * (ballVolume d * R ^ d))) := by
    simpa [volume_closedBall _ hR] using h 1 continuous_const
  have room := count.eventually_lt (card hB (by positivity)) <| by
    --> ⊢ levels e * (ballVolume d * R ^ d) < levels e * (ballVolume d * (R + 1) ^ d)
    have := ballVolume_pos d
    --> this : 0 < ballVolume d
    unfold levels
    --> ⊢ cellVolume e / (2 * π) ^ d * (ballVolume d * R ^ d) < cellVolume e / (2 * π) ^ d * (ballVolume d * (R + 1) ^ d)
    gcongr
    --> ⊢ d ≠ 0
    exacts [NeZero.ne d, lt_add_one R]
  --> room : ∀ᶠ (x : ℕ) in atTop, ↑(M x) / ↑x ^ d < ↑(B x).card / ↑x ^ d
  have choice : ∀ᶠ n in atTop, ∃ K ⊆ B n, n ≠ 0 ∧ K.card = M n ∧ A n ⊆ B n ∧
      (K ⊆ A n ∨ A n ⊆ K) := by
    filter_upwards [room, eventually_ne_atTop 0] with n room ne
    --> n : ℕ;  room : ↑(M n) / ↑n ^ d < ↑(B n).card / ↑n ^ d;  ne : n ≠ 0
    have sub : A n ⊆ B n := fun k => by grind
    rw [div_lt_div_iff_of_pos_right (by positivity), Nat.cast_lt] at room
    --> room : M n < (B n).card
    rcases le_total (M n) (A n).card with h | h
    --> h : M n ≤ (A n).card
    · obtain ⟨K, hK, eq⟩ := Finset.exists_subset_card_eq h
      --> K : Finset (Point d);  hK : K ⊆ A n;  eq : K.card = M n
      exact ⟨K, hK.trans sub, ne, eq, sub, .inl hK⟩
    --> h : (A n).card ≤ M n
    · obtain ⟨K, hK, le, eq⟩ := Finset.exists_subsuperset_card_eq sub h room.le
      --> K : Finset (Point d);  hK : A n ⊆ K;  le : K ⊆ B n;  eq : K.card = M n
      exact ⟨K, le, ne, eq, sub, .inr hK⟩
  obtain ⟨K, hK⟩ := choice.choice
  --> K : ℕ → Finset (Point d)
  --> hK : ∀ᶠ (x : ℕ) in atTop, K x ⊆ B x ∧ x ≠ 0 ∧ (K x).card = M x ∧ A x ⊆ B x ∧ (K x ⊆ A x ∨ A x ⊆ K x)
  refine ⟨K, fun F cont => ?_, hK.mono fun n ⟨sub, ne, eq, _⟩ =>
    ⟨eq, fun k h => ((memB n ne k).1 (sub h)).2⟩⟩
  -- `F` is bounded on that ball, and the fraction of waves that we changed tends to zero.
  --> F : Point d → ℝ;  cont : Continuous F
  --> ⊢ Tendsto (fun n => (∑ k ∈ K n, F k) / ↑n ^ d) atTop (𝓝 (levels e * ∫ (k : Point d) in closedBall 0 R, F k))
  obtain ⟨C, hC⟩ := (isCompact_closedBall 0 (R + 1)).exists_bound_of_continuousOn cont.continuousOn
  --> C : ℝ;  hC : ∀ x ∈ closedBall 0 (R + 1), ‖F x‖ ≤ C
  refine (hA F cont).congr_dist (squeeze_zero' (by simp) (hK.mono fun n ⟨sub, ne, eq, le, h⟩ => ?_)
    (by simpa using ((card hA hR).dist count).mul_const C))
  --> n : ℕ;  x✝ : K n ⊆ B n ∧ n ≠ 0 ∧ (K n).card = M n ∧ A n ⊆ B n ∧ (K n ⊆ A n ∨ A n ⊆ K n)
  --> sub : K n ⊆ B n;  ne : n ≠ 0;  eq : (K n).card = M n;  le : A n ⊆ B n;  h : K n ⊆ A n ∨ A n ⊆ K n
  --> ⊢ dist ((∑ k ∈ A n, F k) / ↑n ^ d) ((∑ k ∈ K n, F k) / ↑n ^ d) ≤ dist (↑(A n).card / ↑n ^ d) (↑(M n) / ↑n ^ d) * C
  have near {S T} (h : S ⊆ T) (sub : T ⊆ B n) :
      |∑ k ∈ T, F k - ∑ k ∈ S, F k| ≤ |(T.card - S.card : ℝ)| * C := by
    rw [← Finset.sum_sdiff_eq_sub h, ← Finset.cast_card_sdiff h]
    --> ⊢ |∑ x ∈ T \ S, F x| ≤ |↑(T \ S).card| * C
    simpa using norm_sum_le_of_le (T \ S) fun k mem =>
      hC k (by simpa using ((memB n ne k).1 (sub (Finset.sdiff_subset mem))).1)
  simp only [Real.dist_eq, ← sub_div, abs_div, div_mul_eq_mul_div, ← eq]
  --> ⊢ |∑ k ∈ A n, F k - ∑ k ∈ K n, F k| / |↑n ^ d| ≤ |↑(A n).card - ↑(K n).card| * C / |↑n ^ d|
  gcongr
  --> ⊢ |∑ k ∈ A n, F k - ∑ k ∈ K n, F k| ≤ |↑(A n).card - ↑(K n).card| * C
  exact h.elim (near · le) fun h => by simpa only [abs_sub_comm] using near h sub

/-! ## The exchange integral -/

/-- Tonelli's theorem, if the inner integrals converge. -/
theorem integral_swap_of_nonneg {α β : Type*} [MeasurableSpace α] [MeasurableSpace β]
    {μ : Measure α} {ν : Measure β} [SFinite μ] [SFinite ν] {F : α → β → ℝ}
    (meas : Measurable F.uncurry) (rows : ∀ᵐ x ∂μ, Integrable (F x) ν ∧ 0 ≤ᵐ[ν] F x)
    (ne : ∫ x, ∫ y, F x y ∂ν ∂μ ≠ 0) : ∫ x, ∫ y, F x y ∂ν ∂μ = ∫ y, ∫ x, F x y ∂μ ∂ν :=
  integral_integral_swap <| (integrable_prod_iff meas.aestronglyMeasurable).2
    ⟨rows.mono fun _ h => h.1, (Integrable.of_integral_ne_zero ne).congr <| rows.mono fun _ h =>
      integral_congr_ae (h.2.mono fun _ h => (abs_of_nonneg h).symm)⟩

instance isFiniteMeasure_closedBall :
    IsFiniteMeasure (volume.restrict (closedBall (0 : Point d) R)) :=
  isFiniteMeasure_restrict.2 measure_closedBall_lt_top.ne

/-- The shape of the exchange hole of a ball of waves. -/
noncomputable def ballHole (R : ℝ) (r : Point d) : ℝ :=
  ‖charFun (volume.restrict (closedBall 0 R)) r‖ ^ 2

/-- The hole is continuous, as is the Fourier transform of any finite measure. -/
theorem continuous_ballHole : Continuous (ballHole (d := d) R) := continuous_charFun.norm.pow 2

/-- The spectrum of the hole is the overlap of two balls. -/
theorem integral_mul_ballHole [NeZero m] {f g : Point (m + 1) → ℝ} (h : HasSpectrum f g)
    (int : Integrable f) (hR : 0 ≤ R) : ∫ r, g r * ballHole R r = ∫ q, f q * lens m R R ‖q‖ := by
  have shift (p) : chargePotential f (volume.restrict (closedBall 0 R)) p =
      ∫ q, (closedBall q R).indicator (fun _ => f q) p := by
    rw [chargePotential, ← integral_indicator measurableSet_closedBall,
      ← integral_sub_left_eq_self _ _ p]
    --> ⊢ ∫ (x : Point (m + 1)), (closedBall 0 R).indicator (fun y => f (p - y)) (p - x) ∂volume = …
    simp [indicator, dist_eq_norm]
  --> shift : ∀ (p : Point (m + 1)), chargePotential f (volume.restrict (closedBall 0 R)) p = ∫ (q : Point (m + 1)), (closedBall q R).indicator (fun x => f q) p
  simp only [ballHole, ← real_inner_self_eq_norm_sq]
  --> ⊢ ∫ (r : Point (m + 1)), g r * ⟪charFun (volume.restrict (closedBall 0 R)) r, charFun (volume.restrict (closedBall 0 R)) r⟫ = …
  rw [← h.mutualEnergy_eq _ _, mutualEnergy, funext shift, integral_integral_swap]
  --> ⊢ ∫ (y : Point (m + 1)), ∫ (x : Point (m + 1)) in closedBall 0 R, (closedBall y R).indicator (fun x => f y) x ∂volume = …
  · simp [measurableSet_closedBall, ← volume_inter hR hR, inter_comm, mul_comm]
  --> ⊢ Integrable (Function.uncurry fun r q => (closedBall q R).indicator (fun x => f q) r) ((volume.restrict (closedBall 0 R)).prod volume)
  · exact (int.comp_snd _).indicator (measurableSet_le measurable_dist measurable_const)

/-- The Coulomb energy of the hole. We write `1 / r` as an integral of Gaussians. -/
theorem integral_coulomb_ballHole (hR : 0 < R) :
    ∫ r : Point (m + 2), coulombKernel r * ballHole R r = (2 * π) ^ (m + 2) *
      (ballVolume (m + 2) * R ^ (m + 2)) * (4 * (m + 2) * R / (π * (m + 1) * (m + 3))) := by
  have := ballVolume_pos (m + 1)
  --> this : 0 < ballVolume (m + 1)
  have := ballVolume_pos (m + 2)
  --> this : 0 < ballVolume (m + 2)
  have cont := continuous_ballHole (d := m + 2) (R := R)
  --> cont : Continuous (ballHole R)
  have meas : Measurable (lens (m + 1) R R) := (StronglyMeasurable.integral_prod_right
    (Continuous.stronglyMeasurable (by fun_prop))).measurable.const_mul _
  -- For the Gaussian `exp (-t² r²)`, go over to the wave numbers `q = 2 u t`.
  let F (u t : ℝ) := u ^ (m + 1) * exp (-u ^ 2) * lens (m + 1) R R (2 * u * t)
  have gaussian (t : ℝ) (ht : 0 < t) : ∫ r : Point (m + 2), exp (-t ^ 2 * ‖r‖ ^ 2) * ballHole R r =
      (m + 2) * ballVolume (m + 2) * (2 * √π) ^ (m + 2) * ∫ u in Ioi 0, F u t := by
    rw [integral_mul_ballHole (hasSpectrum_gaussian (by positivity)) (.const_mul (by
      --> ⊢ Integrable (fun r => rexp (-‖r‖ ^ 2 / (4 * t ^ 2))) volume
      simpa only [div_eq_inv_mul, mul_neg, neg_mul] using
        integrable_gaussian_point (d := m + 2) (b := (4 * t ^ 2)⁻¹) (by positivity)) _) hR.le,
      integral_radial fun q => _ * exp (-q ^ 2 / _) * lens _ R R q, ← mul_zero (2 * t),
      ← integral_comp_mul_left_Ioi' _ _ (by positivity)]
    --> ⊢ ↑(m + 1 + 1) * ballVolume (m + 1 + 1) * (2 * t) • ∫ (x : ℝ) in Ioi 0, (2 * t * x) ^ (m + 1 + 1 - 1) * (√(π / t ^ 2) ^ (m + 1 + 1) * rexp (-(2 * t * x) ^ 2 / (4 * t ^ 2)) * lens (m + 1) R R (2 * t * x)) = … * ∫ (u : ℝ) in Ioi (2 * t * 0), F u t
    simp only [mul_zero, smul_eq_mul, ← integral_const_mul, F, sqrt_div pi_pos.le, sqrt_sq ht.le]
    --> ⊢ ∫ (a : ℝ) in Ioi 0, … * (2 * t * ((2 * t * a) ^ (m + 1 + 1 - 1) * ((√π / t) ^ (m + 1 + 1) * rexp (-(2 * t * a) ^ 2 / (4 * t ^ 2)) * lens (m + 1) R R (2 * t * a)))) = ∫ (a : ℝ) in Ioi 0, … * (a ^ (m + 1) * rexp (-a ^ 2) * lens (m + 1) R R (2 * a * t))
    congr 1 with u
    --> u : ℝ
    --> ⊢ … * (2 * t * ((2 * t * u) ^ (m + 1 + 1 - 1) * ((√π / t) ^ (m + 1 + 1) * rexp (-(2 * t * u) ^ 2 / (4 * t ^ 2)) * lens (m + 1) R R (2 * t * u)))) = … * (u ^ (m + 1) * rexp (-u ^ 2) * lens (m + 1) R R (2 * u * t))
    rw [show -(2 * t * u) ^ 2 / (4 * t ^ 2) = -u ^ 2 by field, mul_right_comm 2 t]
    --> ⊢ … * (2 * ((2 * t * u) ^ (m + 1 + 1 - 1) * ((√π / t) ^ (m + 1 + 1) * rexp (-u ^ 2) * lens (m + 1) R R (2 * t * u))) * t) = …
    push_cast [div_pow]
    --> ⊢ (↑m + 1 + 1) * ballVolume (m + 1 + 1) * (2 * ((2 * t * u) ^ (m + 1) * (√π ^ (m + 1 + 1) / t ^ (m + 1 + 1) * rexp (-u ^ 2) * lens (m + 1) R R (2 * t * u))) * t) = …
    field_simp
    --> ⊢ (↑m + 1 + 1) * 2 * t * (2 * t * u) ^ (m + 1) * √π ^ (m + 1 + 1) * lens (m + 1) R R (2 * t * u) = t ^ (m + 1 + 1) * lens (m + 1) R R (2 * t * u) * (↑m + 2) * (2 * √π) ^ (m + 2) * u ^ (m + 1)
    ring_nf
  -- The integral over `t` is now `integral_lens`, and that over `u` is a Gaussian's moment.
  have row (u : ℝ) (hu : 0 < u) : ∫ t in Ioi 0, F u t =
      u ^ m * exp (-u ^ 2) * ballVolume (m + 1) * (2 * R ^ (m + 3) / (m + 3)) := by
    rw [integral_const_mul, integral_comp_mul_left_Ioi _ _ (by positivity), mul_zero,
      integral_lens hR.le, smul_eq_mul]
    --> ⊢ u ^ (m + 1) * rexp (-u ^ 2) * ((2 * u)⁻¹ * (4 * ballVolume (m + 1) * R ^ (m + 1 + 2) / (↑(m + 1) + 2))) = …
    push_cast
    --> ⊢ u ^ (m + 1) * rexp (-u ^ 2) * ((2 * u)⁻¹ * (… / (↑m + 1 + 2))) = …
    field
  have inner := setIntegral_congr_fun (μ := volume) measurableSet_Ioi row
  --> inner : ∫ (x : ℝ) in Ioi 0, ∫ (t : ℝ) in Ioi 0, F x t = ∫ (x : ℝ) in Ioi 0, x ^ m * rexp (-x ^ 2) * ballVolume (m + 1) * (2 * R ^ (m + 3) / (↑m + 3))
  rw [integral_mul_const, integral_mul_const, moment_mul_ballVolume] at inner
  --> inner : ∫ (x : ℝ) in Ioi 0, ∫ (t : ℝ) in Ioi 0, F x t = √π ^ (m + 1) / (↑m + 1) * (2 * R ^ (m + 3) / (↑m + 3))
  rw [integral_swap_of_nonneg (by fun_prop) (ae_restrict_of_forall_mem measurableSet_Ioi
    fun u (hu : 0 < u) => ⟨.of_integral_ne_zero (by rw [row u hu]; /-> u : ℝ;  hu : 0 < u  ⊢ u ^ m * rexp (-u ^ 2) * ballVolume (m + 1) * (2 * R ^ (m + 3) / (↑m + 3)) ≠ 0 -/ positivity),
      .of_forall fun t => by simp only [F, lens]; positivity⟩) (by rw [inner]; positivity)] at inner
  --> inner : ∫ (y : ℝ) in Ioi 0, ∫ (x : ℝ) in Ioi 0, F x y = √π ^ (m + 1) / (↑m + 1) * (2 * R ^ (m + 3) / (↑m + 3))
  have outer := setIntegral_congr_fun (μ := volume) measurableSet_Ioi gaussian
  --> outer : ∫ (x : ℝ) in Ioi 0, ∫ (r : Point (m + 2)), rexp (-x ^ 2 * ‖r‖ ^ 2) * ballHole R r = ∫ (x : ℝ) in Ioi 0, (↑m + 2) * ballVolume (m + 2) * (2 * √π) ^ (m + 2) * ∫ (u : ℝ) in Ioi 0, F u x
  rw [integral_const_mul, inner] at outer
  --> outer : … = … * (√π ^ (m + 1) / (↑m + 1) * (2 * R ^ (m + 3) / (↑m + 3)))
  rw [integral_swap_of_nonneg (by fun_prop) (ae_restrict_of_forall_mem measurableSet_Ioi
    fun t (ht : 0 < t) => ⟨by
      --> t : ℝ;  ht : 0 < t  ⊢ Integrable (fun r => rexp (-t ^ 2 * ‖r‖ ^ 2) * ballHole R r) volume
      simpa only [ballHole, ← real_inner_self_eq_norm_sq (charFun _ _)] using
      (hasSpectrum_gaussian (pow_pos ht 2)).integrable_mul_inner _ _,
      .of_forall fun r => by unfold ballHole; positivity⟩) (by rw [outer]; positivity)] at outer
  --> outer : ∫ (y : Point (m + 2)), ∫ (x : ℝ) in Ioi 0, rexp (-x ^ 2 * ‖y‖ ^ 2) * ballHole R y = …
  simp only [integral_mul_const] at outer
  --> outer : ∫ (y : Point (m + 2)), (∫ (a : ℝ) in Ioi 0, rexp (-a ^ 2 * ‖y‖ ^ 2)) * ballHole R y = …
  simp only [coulombKernel_eq_coulombBand, coulombBand, mul_assoc (2 / √π), integral_const_mul,
    outer]
  --> ⊢ 2 / √π * ((↑m + 2) * ballVolume (m + 2) * (2 * √π) ^ (m + 2) * (√π ^ (m + 1) / (↑m + 1) * (2 * R ^ (m + 3) / (↑m + 3)))) = …
  conv_rhs => rw [← sq_sqrt pi_pos.le]
  --> ⊢ … = (2 * √π ^ 2) ^ (m + 2) * (ballVolume (m + 2) * R ^ (m + 2)) * (4 * (↑m + 2) * R / (√π ^ 2 * (↑m + 1) * (↑m + 3)))
  field

end Jellium.Sea

end Sea.Hole

section Sea.HartreeFock

/-! # The upper bound: a filled Fermi sea

The determinant of plane waves has the energy that the textbooks give it. In a large container,
the window that cuts them off changes nothing.

A dense gas does best with `energyBelow_unpolarised`, and a dilute one with `energyBelow_polarised`.
The program chooses between them. -/

open MeasureTheory Set Real Metric Filter Topology ComplexConjugate
open scoped RealInnerProductSpace

namespace Jellium.Sea

variable {d n : ℕ} {e : Fin d → Point d} {ε C : ℝ} {w : Point d → ℝ}
  {σ : Type} [Fintype σ] [DecidableEq σ]

/-- The depth of the exchange hole, relative to the density. -/
noncomputable def hole {N : ℕ} (k : Fin N → Point d) (spin : Fin N → σ) (r : Point d) : ℝ :=
  ∑ s, ‖(∑ i with spin i = s, Complex.exp (⟪k i, r⟫ * .I)) / N‖ ^ 2

/-- The hole, as a sum over pairs of waves. -/
theorem hole_eq {N : ℕ} (k : Fin N → Point d) (spin : Fin N → σ) (r : Point d) : hole k spin r =
    (∑ a, ∑ c, if spin a = spin c then cos ⟪k c - k a, r⟫ else 0) / N ^ 2 := by
  simp only [hole, norm_div, div_pow, Complex.norm_natCast, ← Finset.sum_div]
  --> ⊢ (∑ i, ‖∑ i with spin i = i, Complex.exp (↑⟪k i, r⟫ * Complex.I)‖ ^ 2) / ↑N ^ 2 = …
  rw [← Finset.sum_fiberwise _ spin]
  --> ⊢ … = (∑ j, ∑ i with spin i = j, ∑ c, if spin i = spin c then cos ⟪k c - k i, r⟫ else 0) / ↑N ^ 2
  congr! 2 with s
  --> s : σ;  a✝ : s ∈ Finset.univ
  --> ⊢ ‖∑ i with spin i = s, Complex.exp (↑⟪k i, r⟫ * Complex.I)‖ ^ 2 = ∑ i with spin i = s, …
  rw [← real_inner_self_eq_norm_sq, sum_inner]
  --> ⊢ ∑ i with spin i = s, ⟪Complex.exp (↑⟪k i, r⟫ * Complex.I), …⟫ = …
  refine Finset.sum_congr rfl fun a h => ?_
  --> a : Fin N;  h : a ∈ {i | spin i = s}
  --> ⊢ ⟪Complex.exp (↑⟪k a, r⟫ * Complex.I), …⟫ = ∑ c, if spin a = spin c then cos ⟪k c - k a, r⟫ else 0
  rw [inner_sum, Finset.sum_filter, (Finset.mem_filter.1 h).2]
  --> ⊢ (∑ a_1, if spin a_1 = s then ⟪Complex.exp (↑⟪k a, r⟫ * Complex.I), Complex.exp (↑⟪k a_1, r⟫ * Complex.I)⟫ else 0) = ∑ c, if s = spin c then cos ⟪k c - k a, r⟫ else 0
  simp [eq_comm, inner_sub_left, cos_sub]

/-- If two waves fit a box, then so does their difference. -/
theorem Fits.sub {k l : Point d} (hk : Fits e n k) (hl : Fits e n l) : Fits e n (k - l) := fun a =>
  let ⟨x, hx⟩ := hk a
  let ⟨y, hy⟩ := hl a
  ⟨x - y, by simp [inner_sub_left, mul_sub, sub_mul, hx, hy]⟩

namespace IsWindow

variable (h : IsWindow e n ε C w) (he : 0 < cellVolume e)
include h he

variable (pos : 0 < n) {k : Fin (n ^ d) → Point d} {spin : Fin (n ^ d) → σ}
  (fits : ∀ i, Fits e n (k i)) (distinct : ∀ i j, spin i = spin j → k i = k j → i = j)

omit h he in
/-- Two waves of the same amplitude interfere by the difference of their phases. -/
theorem conj_wave_mul (a s t : ℝ) : conj (a • Complex.exp (s * .I)) * a • Complex.exp (t * .I) =
    a ^ 2 • Complex.exp ((t - s : ℝ) * .I) := by
  simp [← Complex.exp_conj, sub_mul, Complex.exp_sub, Complex.exp_neg, field]

/-- Plane waves in the window. -/
noncomputable def orbitals : Orbitals d (n ^ d) σ where
  u i y := (√(cellVolume e * n ^ d)⁻¹ * w y) • Complex.exp (⟪k i, y⟫ * .I)
  spin := spin
  smooth i := (contDiff_const.mul h.smooth).smul
    ((Complex.ofRealCLM ∘L innerSL ℝ (k i)).contDiff.mul contDiff_const).cexp
  compact _ := h.compact.mul_left.smul_right
  orthonormal i j same := by
    --> ⊢ ∫ (y : Point d), (starRingEnd ℂ) ((√(cellVolume e * ↑n ^ d)⁻¹ * w y) • Complex.exp (↑⟪k i, y⟫ * Complex.I)) * (√(cellVolume e * ↑n ^ d)⁻¹ * w y) • Complex.exp (↑⟪k j, y⟫ * Complex.I) = if i = j then 1 else 0
    simp only [conj_wave_mul]
    --> ⊢ ∫ (y : Point d), (√(cellVolume e * ↑n ^ d)⁻¹ * w y) ^ 2 • Complex.exp (↑(⟪k j, y⟫ - ⟪k i, y⟫) * Complex.I) = if i = j then 1 else 0
    simp only [← inner_sub_left, mul_pow, mul_smul, integral_smul,
      h.orthogonal _ ((fits j).sub (fits i)), sub_eq_zero, show k j = k i ↔ i = j by grind]
    --> ⊢ (√(cellVolume e * ↑n ^ d)⁻¹ ^ 2 • if i = j then ↑(cellVolume e) * ↑n ^ d else 0) = if i = j then 1 else 0
    rw [sq_sqrt (by positivity), smul_ite, smul_zero, Complex.real_smul, Complex.ofReal_inv]
    --> ⊢ (if i = j then (↑(cellVolume e * ↑n ^ d))⁻¹ * (↑(cellVolume e) * ↑n ^ d) else 0) = if i = j then 1 else 0
    push_cast
    --> ⊢ (if i = j then (↑(cellVolume e) * ↑n ^ d)⁻¹ * (↑(cellVolume e) * ↑n ^ d) else 0) = if i = j then 1 else 0
    rw [inv_mul_cancel₀ (by simp [he.ne', pos.ne'])]

/-- Their energy is kinetic, exchange and that of the surface. -/
theorem energy_orbitals (hd : 2 ≤ d) :
    Integrable (fun r => coulombKernel r * hole k spin r * ∫ z, w (r + z) ^ 2 * w z ^ 2) ∧
    (h.orbitals he pos fits distinct).energy (backgroundCharge e n) = (∑ i, ‖k i‖ ^ 2) / 2 -
      (∫ r, coulombKernel r * hole k spin r * ∫ z, w (r + z) ^ 2 * w z ^ 2) /
        (2 * cellVolume e ^ 2) + surfaceEnergy e n w := by
  set o := h.orbitals he pos fits distinct
  --> ⊢ … ∧ o.energy (backgroundCharge e n) = …
  set c := (cellVolume e * n ^ d)⁻¹ with hc
  have root : √c ^ 2 = c := sq_sqrt (by positivity)
  have wave (i y) : o.u i y = (√c * w y) • Complex.exp (⟪k i, y⟫ * .I) := rfl
  have density (i y) : ‖o.u i y‖ ^ 2 = c * w y ^ 2 := by simp [wave, mul_pow, root]
  have kinetic (i v) : ∫ y, ‖fderiv ℝ (o.u i) y v‖ ^ 2 =
      c * (∫ y, fderiv ℝ w y v ^ 2) + ⟪k i, v⟫ ^ 2 := by
    have each (y) :
        ‖fderiv ℝ (o.u i) y v‖ ^ 2 = √c ^ 2 * (fderiv ℝ w y v ^ 2 + ⟪k i, v⟫ ^ 2 * w y ^ 2) := by
      rw [show fderiv ℝ (o.u i) y = _ from
        (((h.smooth.differentiable (by simp) y).hasFDerivAt.const_mul
        √c).smul ((Complex.ofRealCLM ∘L innerSL ℝ (k i)).hasFDerivAt.mul_const .I).cexp).fderiv]
      --> ⊢ ‖((√c * w y) • Complex.exp ((Complex.ofRealCLM ∘SL (innerSL ℝ) (k i)) y * Complex.I) • Complex.I • Complex.ofRealCLM ∘SL (innerSL ℝ) (k i) + (√c • fderiv ℝ w y).smulRight (Complex.exp ((Complex.ofRealCLM ∘SL (innerSL ℝ) (k i)) y * Complex.I))) v‖ ^ 2 = …
      simp [Complex.sq_norm, Complex.normSq_apply]
      --> ⊢ (-(√c * w y * (sin ⟪k i, y⟫ * ⟪k i, v⟫)) + √c * (fderiv ℝ w y) v * cos ⟪k i, y⟫) * (-(√c * w y * (sin ⟪k i, y⟫ * ⟪k i, v⟫)) + √c * (fderiv ℝ w y) v * cos ⟪k i, y⟫) + (√c * w y * (cos ⟪k i, y⟫ * ⟪k i, v⟫) + √c * (fderiv ℝ w y) v * sin ⟪k i, y⟫) * (√c * w y * (cos ⟪k i, y⟫ * ⟪k i, v⟫) + √c * (fderiv ℝ w y) v * sin ⟪k i, y⟫) = …
      grind only [sin_sq_add_cos_sq ⟪k i, y⟫]
    simp only [each, root]
    --> ⊢ ∫ (y : Point d), c * ((fderiv ℝ w y) v ^ 2 + ⟪k i, v⟫ ^ 2 * w y ^ 2) = …
    rw [integral_const_mul, integral_add (((h.smooth.continuous_fderiv (by simp)).clm_apply
      continuous_const).memLp_of_hasCompactSupport (h.compact.fderiv_apply ℝ v)).integrable_sq
      (h.integrable_sq.const_mul _), integral_const_mul, h.integral_sq, hc]
    --> ⊢ (cellVolume e * ↑n ^ d)⁻¹ * (∫ (a : Point d), (fderiv ℝ w a) v ^ 2 ∂volume + ⟪k i, v⟫ ^ 2 * (cellVolume e * ↑n ^ d)) = ((cellVolume e * ↑n ^ d)⁻¹ * …) + ⟪k i, v⟫ ^ 2
    field
  -- `ρ` is the shape of the electrons' charge, and `χ` is that of the background.
  set ρ := fun y => w y ^ 2
  set χ := (container e n).indicator (1 : Point d → ℝ)
  -- The electrons repel each other as a cloud would, but for the hole.
  have pairs (y : Point d × Point d) : hole k spin (y.1 - y.2) * clouds ρ ρ y =
      clouds ρ ρ y -
        cellVolume e ^ 2 * (coulombKernel (y.1 - y.2) * ∑ a, ∑ b, o.pairDensity a b y) := by
    have each (a b) : o.pairDensity a b y = c * ρ y.1 * (c * ρ y.2) *
        (1 - if spin a = spin b then cos ⟪k b - k a, y.1 - y.2⟫ else 0) := by
      rw [Orbitals.pairDensity, density, density, mul_one_sub, mul_ite, mul_zero]
      --> ⊢ (c * w y.1 ^ 2 * (c * w y.2 ^ 2) - if o.spin a = o.spin b then ((starRingEnd ℂ) (o.u a y.1) * o.u b y.1 * ((starRingEnd ℂ) (o.u b y.2) * o.u a y.2)).re else 0) = c * ρ y.1 * (c * ρ y.2) - if spin a = spin b then c * ρ y.1 * (c * ρ y.2) * cos ⟪k b - k a, y.1 - y.2⟫ else 0
      simp only [wave, conj_wave_mul]
      --> ⊢ (c * w y.1 ^ 2 * (c * w y.2 ^ 2) - if o.spin a = o.spin b then ((√c * w y.1) ^ 2 • Complex.exp (↑(⟪k b, y.1⟫ - ⟪k a, y.1⟫) * Complex.I) * (√c * w y.2) ^ 2 • Complex.exp (↑(⟪k a, y.2⟫ - ⟪k b, y.2⟫) * Complex.I)).re else 0) = …
      simp only [smul_mul_smul_comm, ← Complex.exp_add, ← add_mul, ← Complex.ofReal_add,
        Complex.smul_re, Complex.exp_ofReal_mul_I_re, mul_pow, root, inner_sub_left,
        inner_sub_right]
      --> ⊢ (c * w y.1 ^ 2 * (c * w y.2 ^ 2) - if o.spin a = o.spin b then (c * w y.1 ^ 2 * (c * w y.2 ^ 2)) • cos (⟪k b, y.1⟫ - ⟪k a, y.1⟫ + (⟪k a, y.2⟫ - ⟪k b, y.2⟫)) else 0) = c * ρ y.1 * (c * ρ y.2) - if spin a = spin b then c * ρ y.1 * (c * ρ y.2) * cos (⟪k b, y.1⟫ - ⟪k a, y.1⟫ - (⟪k b, y.2⟫ - ⟪k a, y.2⟫)) else 0
      congr 4
      --> ⊢ ⟪k b, y.1⟫ - ⟪k a, y.1⟫ + (⟪k a, y.2⟫ - ⟪k b, y.2⟫) = ⟪k b, y.1⟫ - ⟪k a, y.1⟫ - (⟪k b, y.2⟫ - ⟪k a, y.2⟫)
      ring
    simp [each, ← Finset.mul_sum, hole_eq, clouds, hc]
    --> ⊢ (∑ a, ∑ c, if spin a = spin c then cos ⟪k c - k a, y.1 - y.2⟫ else 0) / (↑n ^ d) ^ 2 * (coulombKernel (y.1 - y.2) * (ρ y.1 * ρ y.2)) = coulombKernel (y.1 - y.2) * (ρ y.1 * ρ y.2) - cellVolume e ^ 2 * (coulombKernel (y.1 - y.2) * ((↑n ^ d)⁻¹ * (cellVolume e)⁻¹ * ρ y.1 * ((↑n ^ d)⁻¹ * (cellVolume e)⁻¹ * ρ y.2) * (↑n ^ d * ↑n ^ d - ∑ x, ∑ x_1, if spin x = spin x_1 then cos ⟪k x_1 - k x, y.1 - y.2⟫ else 0)))
    field
  have hρ : Integrable ρ := h.integrable_sq
  have hχ : Integrable χ := integrable_container
  have leρ (y) : |ρ y| ≤ 1 := by simp [ρ, h.abs_le]
  have leχ (y) : |χ y| ≤ 1 := by by_cases mem : y ∈ container e n <;> simp [χ, mem]
  have ρρ := (clouds_le hd hρ leρ hρ).1
  --> ρρ : Integrable (clouds ρ ρ) volume
  have ρχ := (clouds_le hd hρ leρ hχ).1
  --> ρχ : Integrable (clouds ρ χ) volume
  have χρ := (clouds_le hd hχ leχ hρ).1
  --> χρ : Integrable (clouds χ ρ) volume
  have χχ := (clouds_le hd hχ leχ hχ).1
  --> χχ : Integrable (clouds χ χ) volume
  have background (f : Point d → ℝ) :
      ∫ y, f y ∂backgroundCharge e n = (cellVolume e)⁻¹ * ∫ y, f y * χ y := by
    rw [integral_uniformCharge (by positivity),
      ← integral_indicator (isCompact_container e n).measurableSet]
    --> ⊢ (cellVolume e)⁻¹ * ∫ (x : Point d), (container e n).indicator f x ∂volume = …
    simp [χ, indicator]
  have potential {f} (int : Integrable (clouds f χ)) :
      ∫ y, chargePotential coulombKernel (backgroundCharge e n) y * f y =
        (cellVolume e)⁻¹ * ∫ y, clouds f χ y := by
    simp only [Measure.volume_eq_prod, integral_prod _ int, chargePotential, background]
    --> ⊢ ∫ (y : Point d), ((cellVolume e)⁻¹ * ∫ (y_1 : Point d), coulombKernel (y - y_1) * χ y_1) * f y = (cellVolume e)⁻¹ * ∫ (x : Point d) (y : Point d), clouds f χ (x, y)
    simp only [clouds, mul_comm (f _), mul_assoc, ← integral_mul_const, integral_const_mul]
  -- The classical energies of the cloud and the background add up to that of their difference.
  have hartree : ∫ y, clouds (excess e n w) (excess e n w) y =
      ∫ y, (clouds ρ ρ y - clouds ρ χ y) - (clouds χ ρ y - clouds χ χ y) := by
    congr 1 with y
    --> y : Point d × Point d
    --> ⊢ clouds (excess e n w) (excess e n w) y = clouds ρ ρ y - clouds ρ χ y - (clouds χ ρ y - clouds χ χ y)
    simp only [clouds, excess, ρ, χ]
    ring
  have symm : ∫ y, clouds χ ρ y = ∫ y, clouds ρ χ y :=
    (integral_prod_swap _).symm.trans (by simp [clouds, coulombKernel, norm_sub_rev, mul_comm]; /-> ⊢ ∫ (z : Point d × Point d), ‖z.1 - z.2‖⁻¹ * (ρ z.1 * χ z.2) ∂volume.prod volume = ∫ (y : Point d × Point d), ‖y.1 - y.2‖⁻¹ * (ρ y.1 * χ y.2) -/ rfl)
  have all : Integrable fun y : Point d × Point d =>
      coulombKernel (y.1 - y.2) * ∑ a, ∑ b, o.pairDensity a b y := by
    simp [Finset.mul_sum, integrable_finsetSum,
      o.integrable_pairDensity (locallyIntegrable_coulombKernel hd)]
  have int := ρρ.sub' (all.const_mul (cellVolume e ^ 2))
  --> int : Integrable (fun a => clouds ρ ρ a - cellVolume e ^ 2 * (coulombKernel (a.1 - a.2) * ∑ a_1, ∑ b, o.pairDensity a_1 b a)) volume
  have exchange := integral_sub ρρ (all.const_mul (cellVolume e ^ 2))
  --> exchange : ∫ (a : Point d × Point d), clouds ρ ρ a - cellVolume e ^ 2 * (coulombKernel (a.1 - a.2) * ∑ a_1, ∑ b, o.pairDensity a_1 b a) = (∫ (a : Point d × Point d), clouds ρ ρ a) - ∫ (a : Point d × Point d), cellVolume e ^ 2 * (coulombKernel (a.1 - a.2) * ∑ a_1, ∑ b, o.pairDensity a_1 b a)
  simp only [← pairs] at int exchange
  -- In the hole's energy, go over to the separation of the two points.
  --> int : Integrable (fun a => hole k spin (a.1 - a.2) * clouds ρ ρ a) volume
  --> exchange : ∫ (a : Point d × Point d), hole k spin (a.1 - a.2) * clouds ρ ρ a = …
  have shear := (measurePreserving_add_prod volume volume).integrable_comp_of_integrable int
  --> shear : Integrable ((fun a => hole k spin (a.1 - a.2) * clouds ρ ρ a) ∘ fun z => (z.1 + z.2, z.2)) (volume.prod volume)
  have shift (r) : coulombKernel r * hole k spin r * ∫ z, w (r + z) ^ 2 * w z ^ 2 =
      ∫ z, hole k spin (r + z - z) * clouds ρ ρ (r + z, z) := by
    simp only [clouds, add_sub_cancel_right, integral_const_mul, ρ]
    --> ⊢ … = hole k spin r * (coulombKernel r * ∫ (z : Point d), w (r + z) ^ 2 * w z ^ 2)
    ring
  simp only [shift]
  --> ⊢ Integrable (fun r => ∫ (z : Point d), hole k spin (r + z - z) * clouds ρ ρ (r + z, z)) volume ∧ o.energy (backgroundCharge e n) = (∑ i, ‖k i‖ ^ 2) / 2 - (∫ (r : Point d) (z : Point d), hole k spin (r + z - z) * clouds ρ ρ (r + z, z)) / (2 * cellVolume e ^ 2) + surfaceEnergy e n w
  refine ⟨shear.integral_prod_left, ?_⟩
  --> ⊢ o.energy (backgroundCharge e n) = (∑ i, ‖k i‖ ^ 2) / 2 - (∫ (r : Point d) (z : Point d), hole k spin (r + z - z) * clouds ρ ρ (r + z, z)) / (2 * cellVolume e ^ 2) + surfaceEnergy e n w
  rw [integral_integral_swap (by exact shear)]
  --> ⊢ o.energy (backgroundCharge e n) = (∑ i, ‖k i‖ ^ 2) / 2 - (∫ (y : Point d) (x : Point d), hole k spin (x + y - y) * clouds ρ ρ (x + y, y)) / (2 * cellVolume e ^ 2) + surfaceEnergy e n w
  simp only [fun z => integral_add_right_eq_self (μ := volume)
    (fun y => hole k spin (y - z) * clouds ρ ρ (y, z)) z]
  --> ⊢ o.energy (backgroundCharge e n) = (∑ i, ‖k i‖ ^ 2) / 2 - (∫ (y : Point d) (x : Point d), hole k spin (x - y) * clouds ρ ρ (x, y)) / (2 * cellVolume e ^ 2) + surfaceEnergy e n w
  rw [← integral_prod_symm _ int, ← Measure.volume_eq_prod, exchange, surfaceEnergy, hartree,
    integral_sub (ρρ.sub' ρχ) (χρ.sub' χχ), integral_sub ρρ ρχ, integral_sub χρ χχ, symm,
    Orbitals.energy, mutualEnergy, background, potential χχ, Finset.sum_comm]
  simp only [kinetic, density, mul_left_comm _ c, integral_const_mul]
  rw [potential ρχ]
  simp [Finset.sum_add_distrib, ← Finset.mul_sum, EuclideanSpace.norm_sq_eq,
    EuclideanSpace.inner_single_right, hc]
  field

end IsWindow

omit [Fintype σ] in
/-- Each electron takes one of the waves that are meant for its spin. -/
theorem exists_assignment {N : ℕ} {spin : Fin N → σ} {K : σ → Finset (Point d)}
    (card : ∀ s, (K s).card = Finset.card {i | spin i = s}) : ∃ k : Fin N → Point d,
      ∀ s, BijOn k ({i | spin i = s} : Finset _) (K s) := by
  choose k hk using fun s => (Finset.finite_toSet {i | spin i = s}).exists_bijOn_of_encard_eq
    (t := (K s : Set (Point d))) (by simp only [encard_coe_eq_coe_finsetCard, card])
  --> k : σ → Fin N → Point d;  hk : ∀ (s : σ), BijOn (k s) ↑{i | spin i = s} ↑(K s)
  exact ⟨fun i => k (spin i) i, fun s => (hk s).congr fun i h => by simp_all⟩

/-- **The Hartree–Fock bound**, if the electrons are shared evenly among Fermi balls of radius
`R`. -/
theorem energyBelow_hartreeFock (hd : d = 2 ∨ d = 3) (he : 0 < cellVolume e) {up : ℕ → ℕ}
    (spin : ∀ N, Fin N → σ) (spins : ∀ N i j, (i.val < up N ↔ j.val < up N) → spin N i = spin N j)
    (even : ∀ s, Tendsto (fun N => (Finset.card {i | spin N i = s} / N : ℝ)) atTop
      (𝓝 (Fintype.card σ : ℝ)⁻¹)) {R b : ℝ} (hR : 0 < R)
    (full : Fintype.card σ * (levels e * (ballVolume d * R ^ d)) = 1) (lt : hartreeFock d R < b) :
    EnergyBelow e up b := by
  obtain ⟨m, rfl⟩ : ∃ m, d = m + 2 := ⟨d - 2, by omega⟩
  obtain ⟨δ, hδ, gap⟩ := exists_between (sub_pos.2 lt)
  --> δ : ℝ;  hδ : 0 < δ;  gap : δ < b - hartreeFock (m + 2) R
  rw [lt_sub_iff_add_lt'] at gap
  --> gap : hartreeFock (m + 2) R + δ < b
  obtain ⟨w, windows⟩ := (exists_windows (by omega) he hδ).choice
  -- Each spin gets as many waves as it has electrons. These fill its ball.
  --> w : ℕ → Point (m + 2) → ℝ
  --> windows : ∀ᶠ (x : ℕ) in atTop, ∃ C, ∃ ε ∈ Icc 0 1, IsWindow e x ε C (w x) ∧ surfaceEnergy e x (w x) ≤ ↑x ^ (m + 2) * δ
  choose K fills waves using fun s => exists_fills_card he hR.le
    (M := fun n => Finset.card {i | spin (n ^ (m + 2)) i = s}) (by
      --> s : σ
      --> ⊢ Tendsto (fun n => ↑{i | spin (n ^ (m + 2)) i = s}.card / ↑n ^ (m + 2)) atTop (𝓝 (levels e * (ballVolume (m + 2) * R ^ (m + 2))))
      simpa [Function.comp_def, eq_inv_of_mul_eq_one_right full] using
        (even s).comp (tendsto_pow_atTop (n := m + 2) (by simp)))
  --> K : σ → ℕ → Finset (Point (m + 2));  fills : ∀ (s : σ), Fills e R (K s)
  --> waves : ∀ (s : σ), ∀ᶠ (n : ℕ) in atTop, (K s n).card = {i | spin (n ^ (m + 2)) i = s}.card ∧ ∀ k ∈ K s n, Fits e n k
  have kinetic := tendsto_finsetSum .univ fun s _ => fills s (‖·‖ ^ 2) (by fun_prop)
  --> kinetic : Tendsto (fun b => ∑ c, (∑ k ∈ K c b, ‖k‖ ^ 2) / ↑b ^ (m + 2)) atTop (𝓝 (∑ c, levels e * ∫ (k : Point (m + 2)) in closedBall 0 R, ‖k‖ ^ 2))
  have wave (r s) : Tendsto (fun n => (∑ k ∈ K s n, Complex.exp (⟪k, r⟫ * .I)) / n ^ (m + 2)) atTop
      (𝓝 (levels e * charFun (volume.restrict (closedBall 0 R)) r)) := by
    have := (fills s (cos ⟪·, r⟫) (by fun_prop)).ofReal.add
      ((fills s (sin ⟪·, r⟫) (by fun_prop)).ofReal.mul_const .I)
    --> this : Tendsto (fun x => ↑((∑ k ∈ K s x, cos ⟪k, r⟫) / ↑x ^ (m + 2)) + ↑((∑ k ∈ K s x, sin ⟪k, r⟫) / ↑x ^ (m + 2)) * Complex.I) atTop (𝓝 (↑(levels e * ∫ (k : Point (m + 2)) in closedBall 0 R, cos ⟪k, r⟫) + ↑(levels e * ∫ (k : Point (m + 2)) in closedBall 0 R, sin ⟪k, r⟫) * Complex.I))
    simp only [charFun, Complex.exp_mul_I]
    --> ⊢ Tendsto (fun n => (∑ x ∈ K s n, (Complex.cos ↑⟪x, r⟫ + Complex.sin ↑⟪x, r⟫ * Complex.I)) / ↑n ^ (m + 2)) atTop (𝓝 (↑(levels e) * ∫ (x : Point (m + 2)) in closedBall 0 R, Complex.cos ↑⟪x, r⟫ + Complex.sin ↑⟪x, r⟫ * Complex.I))
    rw [integral_add, integral_mul_const]
    --> ⊢ Tendsto … atTop (𝓝 (↑(levels e) * ((∫ (a : Point (m + 2)) in closedBall 0 R, Complex.cos ↑⟪a, r⟫) + (∫ (a : Point (m + 2)) in closedBall 0 R, Complex.sin ↑⟪a, r⟫) * Complex.I)))
    · simpa [← integral_complex_ofReal, Finset.sum_add_distrib, ← Finset.sum_mul, add_div, mul_add,
        mul_div_right_comm, mul_assoc] using this
    --> ⊢ Integrable (fun x => Complex.cos ↑⟪x, r⟫) (volume.restrict (closedBall 0 R))
    all_goals exact ContinuousOn.integrableOn_compact (isCompact_closedBall _ _) (by fun_prop)
  -- Fatou's lemma for the exchange energy, through the smaller of the integrand and its limit.
  let a (r) := 1 + ‖(cellEquiv he).symm r‖
  let X (n : ℕ) (r) := coulombKernel r *
    (∑ s, ‖(∑ k ∈ K s n, Complex.exp (⟪k, r⟫ * .I)) / n ^ (m + 2)‖ ^ 2) * max
      (1 - 2 * a r / n) 0 ^ (m + 2)
  let Y (r : Point (m + 2)) := Fintype.card σ * levels e ^ 2 * (coulombKernel r * ballHole R r)
  have nonneg (n r) : 0 ≤ min (X n r) (Y r) := by
    simp only [X, Y, coulombKernel, ballHole]; /-> ⊢ 0 ≤ min ((1 / ‖r‖ * ∑ s, ‖(∑ k ∈ K s n, Complex.exp (↑⟪k, r⟫ * Complex.I)) / ↑n ^ (m + 2)‖ ^ 2) * max (1 - 2 * a r / ↑n) 0 ^ (m + 2)) (↑(Fintype.card σ) * levels e ^ 2 * (1 / ‖r‖ * ‖charFun (volume.restrict (closedBall 0 R)) r‖ ^ 2)) -/ positivity
  have := ballVolume_pos (m + 2)
  --> this : 0 < ballVolume (m + 2)
  have int : Integrable Y :=
    .const_mul (.of_integral_ne_zero (by rw [integral_coulomb_ballHole hR]; positivity)) _
  have exchange : Tendsto (fun n => ∫ r, min (X n r) (Y r)) atTop (𝓝 (∫ r, Y r)) := by
    refine tendsto_integral_of_dominated_convergence Y
      (fun n => .inf (Measurable.aestronglyMeasurable
      (by simp only [X, coulombKernel]; fun_prop)) int.1) int
      (fun n => .of_forall fun r => by simp [abs_of_nonneg (nonneg n r)]) (.of_forall fun r => ?_)
    --> r : Point (m + 2)  ⊢ Tendsto (fun n => min (X n r) (Y r)) atTop (𝓝 (Y r))
    convert (((tendsto_finsetSum .univ fun s _ => (wave r s).norm.pow 2).const_mul
      (coulombKernel r)).mul ((((tendsto_const_div_atTop_nhds_zero_nat (2 * a r)).const_sub 1).max
      (tendsto_const_nhds (x := 0))).pow (m + 2))).min (tendsto_const_nhds (x := Y r))
    --> ⊢ Y r = min ((coulombKernel r * ∑ c, ‖↑(levels e) * charFun (volume.restrict (closedBall 0 R)) r‖ ^ 2) * max (1 - 0) 0 ^ (m + 2)) (Y r)
    simp [Y, ballHole, mul_pow, mul_assoc, mul_left_comm (coulombKernel r)]
  -- So the energy tends to the textbook's. Take a container in which it is below `b`.
  have total := ((kinetic.div_const 2).sub (exchange.div_const (2 * cellVolume e))).add_const δ
  --> total : Tendsto (fun x => (∑ c, (∑ k ∈ K c x, ‖k‖ ^ 2) / ↑x ^ (m + 2)) / 2 - (∫ (r : Point (m + 2)), min (X x r) (Y r)) / (2 * cellVolume e) + δ) atTop (𝓝 ((∑ c, levels e * ∫ (k : Point (m + 2)) in closedBall 0 R, ‖k‖ ^ 2) / 2 - (∫ (r : Point (m + 2)), Y r) / (2 * cellVolume e) + δ))
  filter_upwards [windows, eventually_all.2 waves, eventually_gt_atTop 0, total.eventually_lt_const
    (gap.trans_eq' <| by
      --> ⊢ hartreeFock (m + 2) R + δ = (∑ c, levels e * ∫ (k : Point (m + 2)) in closedBall 0 R, ‖k‖ ^ 2) / 2 - (∫ (r : Point (m + 2)), Y r) / (2 * cellVolume e) + δ
      rw [← one_mul (hartreeFock _ _), ← full, integral_const_mul, integral_coulomb_ballHole hR,
        integral_closedBall_norm_sq hR.le]
      --> ⊢ ↑(Fintype.card σ) * (levels e * (ballVolume (m + 2) * R ^ (m + 2))) * hartreeFock (m + 2) R + δ = (∑ c, levels e * (ballVolume (m + 2) * R ^ (m + 2) * (↑(m + 2) / (↑(m + 2) + 2) * R ^ 2))) / 2 - ↑(Fintype.card σ) * levels e ^ 2 * ((2 * π) ^ (m + 2) * (ballVolume (m + 2) * R ^ (m + 2)) * (4 * (↑m + 2) * R / (π * (↑m + 1) * (↑m + 3)))) / (2 * cellVolume e) + δ
      simp [hartreeFock, levels, show (m : ℝ) + 2 - 1 = m + 1 by ring]
      --> ⊢ ↑(Fintype.card σ) * (cellVolume e / (2 * π) ^ (m + 2) * (ballVolume (m + 2) * R ^ (m + 2))) * ((↑m + 2) / (↑m + 2 + 2) * R ^ 2 / 2 - 2 * (↑m + 2) * R / (π * (↑m + 1) * (↑m + 2 + 1))) = ↑(Fintype.card σ) * (cellVolume e / (2 * π) ^ (m + 2) * (ballVolume (m + 2) * R ^ (m + 2) * ((↑m + 2) / (↑m + 2 + 2) * R ^ 2))) / 2 - ↑(Fintype.card σ) * (cellVolume e / (2 * π) ^ (m + 2)) ^ 2 * … / (2 * cellVolume e)
      field)] with n ⟨C, ε, hε, h, surface⟩ waves pos lt
  --> n : ℕ;  C ε : ℝ;  hε : ε ∈ Icc 0 1;  h : IsWindow e n ε C (w n)
  --> surface : surfaceEnergy e n (w n) ≤ ↑n ^ (m + 2) * δ
  --> waves : ∀ (i : σ), (K i n).card = {i_1 | spin (n ^ (m + 2)) i_1 = i}.card ∧ ∀ k ∈ K i n, Fits e n k
  --> pos : 0 < n
  --> lt : (∑ c, (∑ k ∈ K c n, ‖k‖ ^ 2) / ↑n ^ (m + 2)) / 2 - (∫ (r : Point (m + 2)), min (X n r) (Y r)) / (2 * cellVolume e) + δ < b
  --> ⊢ ∃ ψ, IsFermiState (up (n ^ (m + 2))) ψ ∧ meanEnergy (coulombEnergy e n) ψ < ↑n ^ (m + 2) * b
  obtain ⟨k, hk⟩ := exists_assignment fun s => (waves s).1
  --> k : Fin (n ^ (m + 2)) → Point (m + 2)
  --> hk : ∀ (s : σ), BijOn k ↑{i | spin (n ^ (m + 2)) i = s} ↑(K s n)
  have sums {E : Type} [AddCommMonoid E] (F : _ → E) (s) :
      ∑ i with spin _ i = s, F (k i) = ∑ k ∈ K s n, F k :=
    Finset.sum_nbij k (hk s).1 (hk s).2.1 (hk s).2.2 fun _ _ => rfl
  --> sums : ∀ {E : Type} [inst : AddCommMonoid E] (F : Point (m + 2) → E) (s : σ), ∑ i with spin (n ^ (m + 2)) i = s, F (k i) = ∑ k ∈ K s n, F k
  have fits (i) : Fits e n (k i) := (waves (spin _ i)).2 _ ((hk _).1 (by simp))
  have distinct (i j) (same : spin _ i = spin _ j) : k i = k j → i = j :=
    (hk (spin _ j)).2.1 (by simpa) (by simp)
  obtain ⟨integrable, energy⟩ := h.energy_orbitals he pos fits distinct (by simp)
  -- The true exchange energy is at least that of `X`, which leaves out the window's surface.
  --> integrable : Integrable (fun r => coulombKernel r * hole k (spin (n ^ (m + 2))) r * ∫ (z : Point (m + 2)), w n (r + z) ^ 2 * w n z ^ 2) volume
  --> energy : (h.orbitals he pos fits distinct).energy (backgroundCharge e n) = (∑ i, ‖k i‖ ^ 2) / 2 - (∫ (r : Point (m + 2)), coulombKernel r * hole k (spin (n ^ (m + 2))) r * ∫ (z : Point (m + 2)), w n (r + z) ^ 2 * w n z ^ 2) / (2 * cellVolume e ^ 2) + surfaceEnergy e n (w n)
  have fatou := integral_mono_of_nonneg (.of_forall (nonneg n))
    (integrable.div_const (cellVolume e * n ^ (m + 2))) <| .of_forall fun r =>
      min_le_of_left_le <| by
      --> r : Point (m + 2)
      --> ⊢ X n r ≤ (fun x => (coulombKernel x * hole k (spin (n ^ (m + 2))) x * ∫ (z : Point (m + 2)), w n (x + z) ^ 2 * w n z ^ 2) / (cellVolume e * ↑n ^ (m + 2))) r
      simp only [X, hole, sums fun k => Complex.exp (⟪k, r⟫ * .I), Nat.cast_pow, coulombKernel]
      --> ⊢ (1 / ‖r‖ * ∑ s, ‖(∑ k ∈ K s n, Complex.exp (↑⟪k, r⟫ * Complex.I)) / ↑n ^ (m + 2)‖ ^ 2) * max (1 - 2 * a r / ↑n) 0 ^ (m + 2) ≤ ((1 / ‖r‖ * ∑ x, ‖(∑ k ∈ K x n, Complex.exp (↑⟪k, r⟫ * Complex.I)) / ↑n ^ (m + 2)‖ ^ 2) * ∫ (z : Point (m + 2)), w n (r + z) ^ 2 * w n z ^ 2) / (cellVolume e * ↑n ^ (m + 2))
      rw [mul_div_assoc _ (∫ _, _)]
      --> ⊢ … ≤ … * ((∫ (x : Point (m + 2)), w n (r + x) ^ 2 * w n x ^ 2) / (cellVolume e * ↑n ^ (m + 2)))
      gcongr
      --> ⊢ max (1 - 2 * a r / ↑n) 0 ^ (m + 2) ≤ … / (cellVolume e * ↑n ^ (m + 2))
      rcases le_total (1 - 2 * a r / n) 0 with le | le
      --> le : 1 - 2 * a r / ↑n ≤ 0
      · rw [max_eq_right le, zero_pow (by simp)]
        --> ⊢ 0 ≤ (∫ (x : Point (m + 2)), w n (r + x) ^ 2 * w n x ^ 2) / (cellVolume e * ↑n ^ (m + 2))
        positivity
      --> le : 0 ≤ 1 - 2 * a r / ↑n
      rw [max_eq_left le, one_sub_div (by positivity), div_pow]
      --> ⊢ (↑n - 2 * a r) ^ (m + 2) / ↑n ^ (m + 2) ≤ …
      rw [sub_nonneg, div_le_one (by positivity)] at le
      --> le : 2 * a r ≤ ↑n
      grw [← h.le_overlap he (a := a r) (by simp [a, hε.2]) hε.1 (by linarith)]
      --> ⊢ … ≤ cellVolume e * (↑n - a r - a r) ^ (m + 2) / (cellVolume e * ↑n ^ (m + 2))
      rw [mul_div_mul_left _ _ he.ne', sub_sub, two_mul]
  -- If no state were below `b`, then the determinant would not be either.
  --> fatou : ∫ (a : Point (m + 2)), min (X n a) (Y a) ≤ ∫ (a : Point (m + 2)), (coulombKernel a * hole k (spin (n ^ (m + 2))) a * ∫ (z : Point (m + 2)), w n (a + z) ^ 2 * w n z ^ 2) / (cellVolume e * ↑n ^ (m + 2))
  by_contra! bound
  --> bound : ∀ (ψ : Config (m + 2) (n ^ (m + 2)) → ℝ), IsFermiState (up (n ^ (m + 2))) ψ → ↑n ^ (m + 2) * b ≤ meanEnergy (coulombEnergy e n) ψ
  --> ⊢ False
  rw [coulombEnergy_eq_jelliumEnergy he] at bound
  --> bound : ∀ (ψ : Config (m + 2) (n ^ (m + 2)) → ℝ), IsFermiState (up (n ^ (m + 2))) ψ → ↑n ^ (m + 2) * b ≤ meanEnergy (jelliumEnergy coulombKernel (backgroundCharge e n)) ψ
  refine ((h.orbitals he pos fits distinct).le_energy (by simp) (by positivity)
    (isCompact_container e n) (spins _) bound).not_gt ?_
  --> ⊢ (h.orbitals he pos fits distinct).energy (uniformCharge (cellVolume e)⁻¹ (container e n)) < ↑n ^ (m + 2) * b
  refine lt_of_le_of_lt ?_ (mul_lt_mul_of_pos_left lt (by positivity))
  --> ⊢ … ≤ ↑n ^ (m + 2) * ((∑ c, (∑ k ∈ K c n, ‖k‖ ^ 2) / ↑n ^ (m + 2)) / 2 - (∫ (r : Point (m + 2)), min (X n r) (Y r)) / (2 * cellVolume e) + δ)
  grw [energy, surface, fatou, integral_div, ← Finset.sum_div]
  simp only [← sums, Finset.sum_fiberwise]
  exact le_of_eq (by field)

/-- A ferromagnet is allowed whatever `up` is, since its spin can point in any direction. -/
theorem energyBelow_polarised (hd : d = 2 ∨ d = 3) (he : 0 < cellVolume e) (up : ℕ → ℕ) {b : ℝ} :
    hartreeFock d (fermiRadius e 1) < b → EnergyBelow e up b :=
  have ⟨pos, full⟩ := fermiRadius_spec (by omega) he one_pos
  energyBelow_hartreeFock hd he (fun _ _ => ()) (by simp) (fun _ => tendsto_nhds_of_eventually_eq <|
    (eventually_ne_atTop 0).mono fun N ne => by simpa) pos full

/-- The paramagnet has two Fermi balls, whose numbers of electrons differ by at most one. -/
theorem energyBelow_unpolarised (hd : d = 2 ∨ d = 3) (he : 0 < cellVolume e) {b : ℝ} :
    hartreeFock d (fermiRadius e 2) < b → EnergyBelow e (· / 2) b := by
  have ⟨pos, full⟩ := fermiRadius_spec (by omega) he two_pos
  --> pos : 0 < fermiRadius e 2;  full : ↑2 * (levels e * (ballVolume d * fermiRadius e 2 ^ d)) = 1
  refine energyBelow_hartreeFock hd he (fun N i => decide (i.val < N / 2)) (by simp) (fun s => ?_)
    pos full
  --> s : Bool
  --> ⊢ Tendsto (fun N => ↑{i | decide (↑i < N / 2) = s}.card / ↑N) atTop (𝓝 (↑(Fintype.card Bool))⁻¹)
  refine tendsto_iff_dist_tendsto_zero.2 (squeeze_zero' (by simp)
    ((eventually_gt_atTop 0).mono fun N pos => ?_) tendsto_one_div_atTop_nhds_zero_nat)
  --> N : ℕ;  pos : 0 < N
  --> ⊢ dist (↑{i | decide (↑i < N / 2) = s}.card / ↑N) (↑(Fintype.card Bool))⁻¹ ≤ 1 / ↑N
  have up := Fin.card_filter_val_lt (n := N) (m := N / 2)
  --> up : {i | ↑i < N / 2}.card = min N (N / 2)
  have both := Finset.card_filter_add_card_filter_not (s := .univ) fun i : Fin N => i.val < N / 2
  --> both : {i | ↑i < N / 2}.card + {a | ¬↑a < N / 2}.card = Finset.univ.card
  set M := Finset.card {i : Fin N | decide (i.val < N / 2) = s} with hM
  --> ⊢ dist (↑M / ↑N) (↑(Fintype.card Bool))⁻¹ ≤ 1 / ↑N
  have near : N ≤ 2 * M + 1 ∧ 2 * M ≤ N + 1 := by cases s <;> simp at hM both <;> omega
  rw [Real.dist_eq, div_sub' (by positivity), abs_div, N.abs_cast, Fintype.card_bool]
  --> ⊢ |↑M - ↑N * (↑2)⁻¹| / ↑N ≤ 1 / ↑N
  gcongr
  --> ⊢ |↑M - ↑N * (↑2)⁻¹| ≤ 1
  rify at near
  --> near : ↑N ≤ 2 * ↑M + 1 ∧ 2 * ↑M ≤ ↑N + 1
  exact abs_le.2 (by constructor <;> push_cast <;> linarith)

end Jellium.Sea

end Sea.HartreeFock

/-! # The bounds for our system -/

open Jellium Numerics

theorem cell_volume_eq : cell_volume = cellVolume edge := by
  rw [cellVolume, Matrix.det_fin_two]
  rfl

theorem main : Facts → Claim (-0.0255759) ∧ ¬Claim (-0.0205969) := by
  rintro ⟨volumes1, rungs1, rungs2, rungs3, rungs4, knots1, knots2, knots3, knots4, knots5,
    operators1, operators2, operators3, operators4, operators5, shells1, shells2, shells3, shells4,
    shells5, gains1, gains2, ascent1, ascent2, positive, spins, dim, room, lower, upper, -⟩
  --> volumes1 : 2 ≤ ball_dim;  rungs1 : ∀ i < rung_size + 1, 0 < rung_rate i
  --> rungs2 : ∀ c < rung_count, rung_share c ≤ 1
  --> rungs3 : ∀ kind < 4, ∀ row < sign_rows kind, ∀ j < rung_size, 0 < sign_beta kind row j
  --> rungs4 : ∀ c < rung_count, ∀ kind < 4, sign_holds kind c 100 0 sign_reach = 1 ∧ sign_size kind c 0 sign_reach < sign_constant kind c
  --> knots1 : ∀ i < core_count, ∀ n < rung_size, 0 ≤ core_height i n
  --> knots2 : knot_wave 0 = 0 ∧ ∀ j < knot_last, 0 ≤ knot_wave j ∧ knot_wave j < knot_wave (j + 1)
  --> knots3 : 1 ≤ part_decay rung_size * knot_square knot_last
  --> knots4 : ∀ j < knot_last, ∀ t < part_count, ∀ c < knot_cuts, 0 ≤ knot_slack t j c
  --> knots5 : ∀ t < part_count, knot_under t knot_last ≤ ∑ n ∈ Finset.range rung_size, knot_tail t n
  --> operators1 : psd (modes * modes) fun r s => frame_filled (r / modes) (r % modes) (s / modes) (s % modes)
  --> operators2 : psd (modes * modes) fun r s => frame_attraction (r / modes) (r % modes) (s / modes) (s % modes)
  --> operators3 : ∀ i < core_count, ∀ sign < 2, psd (modes * modes) fun r s => core_entry sign i (r / modes) (r % modes) (s / modes) (s % modes)
  --> operators4 : ∀ i < core_count, psd (modes * modes) fun r s => core_slack i (r / modes) (r % modes) (s / modes) (s % modes)
  --> operators5 : ∀ j < knot_last + 1, psd (modes * modes) fun r s => kernel_slack j (r / modes) (r % modes) (s / modes) (s % modes)
  --> shells1 : ∀ a < shell_count, 0 < shell_radius a ∧ ∀ b < a, shell_radius b ≤ shell_radius a
  --> shells2 : 0 ≤ shell_tail ∧ ∀ a < shell_count + 1, ∀ b < shell_count + 1, shell_form knot_last a b ≤ shell_tail
  --> shells3 : piece_cut 0 = 0 ∧ ∀ i < piece_count, 0 ≤ piece_cut i ∧ piece_cut i ≤ piece_cut (i + 1)
  --> shells4 : ∀ i < piece_count, (piece_shell i = shell_count ∨ piece_shell i < shell_count ∧ piece_cut (i + 1) ≤ shell_radius (piece_shell i)) ∧ ∀ b < piece_shell i, shell_radius b ≤ piece_cut i
  --> shells5 : ∀ b < shell_count, ∀ j < knot_last + 1, shell_radius b + knot_wave j ≤ piece_cut piece_count
  --> gains1 : 0 ≤ gain_fermi ∧ 0 < gain_volume
  --> gains2 : ∀ j < gain_shells, 0 ≤ gain_radius j ∧ gain_radius j ≤ gain_radius (j + 1)
  --> ascent1 : 0 ≤ piece_cut piece_count ∧ sea_depth shell_count ≤ piece_cut piece_count ^ 2 / 2
  --> ascent2 : 0 < rung_count ∧ ∀ c < rung_count, ∀ j < rung_size, rung_after c j = ascent_height (c + 1) j
  --> positive : 0 < cell_volume;  spins : sea_spins = 2;  dim : ball_dim = 2
  --> room : cell_volume < gain_volume
  --> lower : -255759e-7 < gain_bound (ascent_energy rung_count) cell_volume
  --> upper : fock_bound 1 cell_volume < -205969e-7
  rw [cell_volume_eq] at positive room lower upper
  --> positive : 0 < cellVolume edge;  room : cellVolume edge < gain_volume
  --> lower : -255759e-7 < gain_bound (ascent_energy rung_count) (cellVolume edge)
  --> upper : fock_bound 1 (cellVolume edge) < -205969e-7
  constructor
  --> ⊢ Claim (-255759e-7)
  · exact Band.AscentFacts.energyAtLeast (up := (· / 2))
      ⟨⟨⟨⟨⟨volumes1, rungs1, rungs2, rungs3, rungs4⟩,
      knots1, knots2, knots3, knots4, knots5⟩,
      operators1, operators2, operators3, operators4, operators5⟩,
      shells1, shells2, shells3, shells4, shells5⟩,
      gains1, gains2, ascent1, ascent2⟩
      (fun _ => SumRule.separates_bool) spins dim positive room lower
  --> ⊢ ¬Claim (-205969e-7)
  · rw [Sea.fock_bound_eq dim positive (by simp)] at upper
    --> upper : Sea.hartreeFock 2 (Sea.fermiRadius edge 1) < -205969e-7
    exact (Sea.energyBelow_polarised (up := (· / 2)) (by simp) positive upper).not_energyAtLeast
```
